# Energy of the molecule C₄H₁₀O (SMILES CCCOC): bounds proved in Lean

## Problem

I want rigorous lower and upper bounds on the ground-state energy of the molecule C₄H₁₀O (SMILES CCCOC), in hartree. It has 42 electrons, whose total spin is free. The Hamiltonian is the nonrelativistic Coulomb one, with fixed point nuclei, and the energy includes their repulsion. The Lean file below gives their positions in bohr.

## Result

The exact value is between -240.3044 and -232.829. The bounds differ by 3.1% of the size of the lower one.

## The claim in Lean 4

```lean
import Mathlib

open MeasureTheory

abbrev Space := EuclideanSpace ℝ (Fin 3)

/-- `N` quantum particles: their masses, their potential energy, and a condition on their wave function. -/
structure Particles (N : ℕ) where
  mass : Fin N → ℝ
  potential : (Fin N → Space) → ℝ
  Allowed : ((Fin N → Space) → ℝ) → Prop

def Particles.IsState {N : ℕ} (S : Particles N) (ψ : (Fin N → Space) → ℝ) : Prop :=
  ContDiff ℝ (⊤ : ℕ∞) ψ ∧ HasCompactSupport ψ ∧ S.Allowed ψ ∧ ∫ x, ψ x ^ 2 = 1

noncomputable def kinetic {N : ℕ} (mass : Fin N → ℝ) (ψ : (Fin N → Space) → ℝ)
    (x : Fin N → Space) : ℝ :=
  ∑ i, ∑ k, fderiv ℝ ψ x (Pi.single i (EuclideanSpace.single k 1)) ^ 2 / (2 * mass i)

noncomputable def Particles.energy {N : ℕ} (S : Particles N) (ψ : (Fin N → Space) → ℝ) : ℝ :=
  ∫ x, (kinetic S.mass ψ x + S.potential x * ψ x ^ 2)

noncomputable def Particles.groundEnergy {N : ℕ} (S : Particles N) : ℝ :=
  sInf (S.energy '' {ψ | S.IsState ψ})

/-- The Pauli principle for electrons, of which the first `up` have spin up and the rest spin down. -/
def Pauli {N : ℕ} (up : ℕ) (ψ : (Fin N → Space) → ℝ) : Prop :=
  ∀ i j : Fin N, i ≠ j → (i.val < up ↔ j.val < up) → ∀ x, ψ (x ∘ Equiv.swap i j) = -ψ x

/-- The Coulomb energy of electrons at `x`, among nuclei given as (charge, position). -/
noncomputable def coulomb {N : ℕ} (nuclei : List (ℝ × Space)) (x : Fin N → Space) : ℝ :=
  ∑ i, ((∑ j ∈ Finset.Iio i, 1 / ‖x i - x j‖) - (nuclei.map fun n => n.1 / ‖x i - n.2‖).sum)

/-- The Coulomb repulsion of the nuclei, with each pair counted once. -/
noncomputable def nuclearRepulsion : List (ℝ × Space) → ℝ
  | [] => 0
  | n :: rest => (rest.map fun m => n.1 * m.1 / ‖n.2 - m.2‖).sum + nuclearRepulsion rest

/-- `N` electrons, `up` of them with spin up, among fixed nuclei. -/
noncomputable def molecule (N up : ℕ) (nuclei : List (ℝ × Space)) : Particles N where
  mass _ := 1
  potential x := coulomb nuclei x + nuclearRepulsion nuclei
  Allowed := Pauli up

/-- The same particles, with a further condition on their wave function. -/
def Particles.restrict {N : ℕ} (S : Particles N) (P : ((Fin N → Space) → ℝ) → Prop) : Particles N :=
  { S with Allowed := fun ψ => S.Allowed ψ ∧ P ψ }

/-- The same particles, with `V` added to their potential energy. -/
def Particles.perturb {N : ℕ} (S : Particles N) (V : (Fin N → Space) → ℝ) : Particles N :=
  { S with potential := fun x => S.potential x + V x }

/-- The energy levels, by the min-max principle. They are counted from 0, with multiplicity. -/
noncomputable def Particles.level {N : ℕ} (S : Particles N) (k : ℕ) : ℝ :=
  sInf {E | ∃ ψ : Fin (k + 1) → (Fin N → Space) → ℝ, ∀ c : Fin (k + 1) → ℝ, ∑ a, c a ^ 2 = 1 →
    S.IsState (∑ a, c a • ψ a) ∧ S.energy (∑ a, c a • ψ a) ≤ E}

noncomputable def mean {N : ℕ} (f ψ : (Fin N → Space) → ℝ) : ℝ :=
  ∫ x, f x * ψ x ^ 2

/-- The value of `A` in the ground state, or its least value if there are several: the lower limit of
`A ψ` as the energy of `ψ` tends to the lowest. -/
noncomputable def Particles.groundValue {N : ℕ} (S : Particles N) (A : ((Fin N → Space) → ℝ) → ℝ) : ℝ :=
  sSup {a | ∃ ε > 0, ∀ ψ, S.IsState ψ → S.energy ψ ≤ S.groundEnergy + ε → a ≤ A ψ}

noncomputable def nuclei : List (ℝ × Space) :=
  [(6, !₂[-0.003, -0.549, -4.657]), (6, !₂[0.005, 1.029, -2.251]), (6, !₂[0.001, -0.624, 0.107]),
   (8, !₂[-0.007, 0.948, 2.259]), (6, !₂[0.002, -0.406, 4.535]), (1, !₂[-1.677, -1.74, -4.737]),
   (1, !₂[1.657, -1.76, -4.734]), (1, !₂[0.006, 0.671, -6.31]), (1, !₂[1.674, 2.238, -2.198]),
   (1, !₂[-1.655, 2.249, -2.194]), (1, !₂[1.686, -1.85, 0.129]), (1, !₂[-1.678, -1.857, 0.119]),
   (1, !₂[-0.008, 0.984, 6.05]), (1, !₂[-1.674, -1.619, 4.701]), (1, !₂[1.694, -1.595, 4.7])]

noncomputable def quantity : ℝ :=
  (molecule 42 21 nuclei).groundEnergy

def Claim (bound : ℝ) : Prop :=
  bound ≤ quantity
```

## Numerical facts

These assertions were checked in ball arithmetic. The proof assumes them, as the proposition `Facts` about exact real numbers, with their definitions in the namespace `Numerics`. A body of `...` stands for an array in the certificate.

```python
bits = 96

# ---------- Common tools ----------
def dim(k: Nat) -> Nat: ...
def par(k: Nat) -> Real: ...

def n32(t: Real) -> Real:
    return t * sqrt(t)
def sq3(x: Real, y: Real, z: Real) -> Real:
    return x * x + y * y + z * z
def ovl(a: Real, b: Real, t: Real) -> Real:
    return exp(-(a * b / (a + b)) * t) * n32(pi / (a + b))

# Unordered pairs are numbered by ts, and decoded by ta and tb.
def tri(a: Nat) -> Nat:
    return a * (a + 1) // 2
def ts(a: Nat, b: Nat) -> Nat:
    return tri(a) + b if b <= a else tri(b) + a
@table(dim(0))
def ta(t: Nat) -> Nat:
    return 0 if t == 0 else (ta(t - 1) + 1 if tri(ta(t - 1) + 1) <= t else ta(t - 1))
@table(dim(0))
def tb(t: Nat) -> Nat:
    return t - tri(ta(t))
@table(30000)
def tm(t: Nat) -> Real:
    return real(1) if ta(t) == tb(t) else real(2)

def sel(k: Nat, a: Real, b: Real, c: Real, d: Real) -> Real:
    return a if k == 0 else b if k == 1 else c if k == 2 else d
# Charge and position of each nucleus. Number 15 is the origin.
@table(16, 4)
def nuc(i: Nat, k: Nat) -> Real:
    return (sel(k, 6, -0.003, -0.549, -4.657) if i == 0 else sel(k, 6, 0.005, 1.029, -2.251) if i == 1 else
            sel(k, 6, 0.001, -0.624, 0.107) if i == 2 else sel(k, 8, -0.007, 0.948, 2.259) if i == 3 else
            sel(k, 6, 0.002, -0.406, 4.535) if i == 4 else sel(k, 1, -1.677, -1.74, -4.737) if i == 5 else
            sel(k, 1, 1.657, -1.76, -4.734) if i == 6 else sel(k, 1, 0.006, 0.671, -6.31) if i == 7 else
            sel(k, 1, 1.674, 2.238, -2.198) if i == 8 else sel(k, 1, -1.655, 2.249, -2.194) if i == 9 else
            sel(k, 1, 1.686, -1.85, 0.129) if i == 10 else sel(k, 1, -1.678, -1.857, 0.119) if i == 11 else
            sel(k, 1, -0.008, 0.984, 6.05) if i == 12 else sel(k, 1, -1.674, -1.619, 4.701) if i == 13 else
            sel(k, 1, 1.694, -1.595, 4.7) if i == 14 else real(0))
enn = sum(nuc(j, 0) * nuc(i, 0) / sqrt(sq3(nuc(j, 1) - nuc(i, 1), nuc(j, 2) - nuc(i, 2), nuc(j, 3) - nuc(i, 3))) for i in range(15) for j in range(i))

# Primitive Gaussians: the logarithm of the exponent, and the centre relative to a nucleus.
def prim(i: Nat, k: Nat) -> Real: ...
def anch(i: Nat) -> Nat: ...
@table(dim(1))
def pa(i: Nat) -> Real:
    return exp(prim(i, 0))
@table(dim(1), 4)
def pc(i: Nat, k: Nat) -> Real:
    return nuc(anch(i), k) + prim(i, k)
def pdist(i: Nat, j: Nat) -> Real:
    return sq3(pc(i, 1) - pc(j, 1), pc(i, 2) - pc(j, 2), pc(i, 3) - pc(j, 3))
def pov(i: Nat, j: Nat) -> Real:
    return ovl(pa(i), pa(j), pdist(i, j))
def pkin(i: Nat, j: Nat) -> Real:
    return pov(i, j) * (pa(i) * pa(j) / (pa(i) + pa(j)) * (3 - 2 * (pa(i) * pa(j) / (pa(i) + pa(j))) * pdist(i, j)))
# The product of two primitives: width, centre and weight.
def pd(i: Nat, j: Nat, k: Nat) -> Real:
    return 1 / (pa(i) + pa(j)) if k == 0 else pov(i, j) if k == 4 else pa(i) / (pa(i) + pa(j)) * pc(i, k) + pa(j) / (pa(i) + pa(j)) * pc(j, k)
def smear(b: Real, s: Real, t: Real) -> Real:
    u = 1 + b * s
    return exp(-(b / u) * t) / n32(u)
def boys0(x: Real) -> Real:
    return sqrt(pi) / 2 * erf(sqrt(x)) / sqrt(x) if 0.000001 < x else boys(0, x)
def coulx(t: Real, s: Real) -> Real:
    return 2 / sqrt(pi * s) * boys0(t / s)

# A fast Boys function, with a relative error of 2e-12. The argument k is only a hint.
@table(1940)
def bx(k: Nat) -> Real:
    return (real(k) + 0.5) / 64
@table(1940, 5)
def bt(k: Nat, m: Nat) -> Real:
    return boys(m, bx(k)) / factorial(m)
hrp = sqrt(pi) / 2
def fa(x: Real, k: Nat) -> Real:
    def near(d: Real) -> Real:
        return bt(k, 0) + d * (bt(k, 1) + d * (bt(k, 2) + d * (bt(k, 3) + d * bt(k, 4)))) if abs(d) < 0.01 else boys0(x)
    return near(bx(k) - x) if k < 1940 else hrp / sqrt(x) if 30 < x else boys0(x)
assert 1 <= (1 + 0.000000000002) * erf(sqrt(30))
# These two compute hints, about which nothing is proved.
def flo(x: Real, n: Nat, b: Nat) -> Nat:
    return b if n == 0 else flo(x, n - 1, b if x < b + 2 ** (n - 1) else b + 2 ** (n - 1))
def nsqd(a: Nat, b: Nat) -> Nat:
    return (a - b + (b - a)) * (a - b + (b - a))
def hint(v: Real, k: Nat) -> Nat:
    return flo(v * 17179869184 + 0.3141, 40, 0) if k == 0 else flo((v + 128) * 1048576 + 0.3141, 28, 0)

# Functions are sparse combinations of primitives, over shared index lists.
def llen(l: Nat) -> Nat: ...
def loff(l: Nat) -> Nat: ...
def lflat(k: Nat) -> Nat: ...
def li(m: Nat) -> Nat: ...
def coff(m: Nat) -> Nat: ...
def cflat(k: Nat) -> Real: ...
def lx(l: Nat, k: Nat) -> Nat:
    return lflat(loff(l) + k)
def craw(m: Nat, k: Nat) -> Real:
    return cflat(coff(m) + k)

# ---------- Splitting 1/r >= w(r) + 1/Rad(r) ----------
k0 = par(0)
k1 = par(1)
k2 = par(2)
k3 = par(3)
nW = dim(2)
def wl(t: Nat) -> Real: ...
def wc(t: Nat) -> Real: ...
@table(nW)
def wa(t: Nat) -> Real:
    return exp(wl(t))
nE = dim(3)
@table(nE + 1)
def egrid(i: Nat) -> Real:
    return par(4) * (real(i) / nE) + par(5) * (real(i) / nE) ** 150
assert 0 < k0 and 0.25 < k1 and 0 < k2 and 0 < k3 and all(0 < wc(t) for t in range(nW))
assert all(sum(wc(t) * exp(-wa(t) * egrid(i) ** 2) for t in range(nW)) * (1 / (k1 + k0 * egrid(i) + k2 * egrid(i) ** 2 + k3 * egrid(i) ** 4) + egrid(i + 1)) <= 1 and 0 <= egrid(i) for i in range(nE)) and 3 <= egrid(nE) and sum(2 * wc(t) * exp(-wa(t) * egrid(nE) ** 2 / 2) / wa(t) for t in range(nW)) <= 1

# ---------- The short-range part: fragments, in mirror pairs ----------
nF = dim(4)
nN = dim(5)
nI = dim(6)
nM = dim(7)
def fpart(A: Nat, k: Nat) -> Real: ...
def fprim(A: Nat, a: Nat) -> Nat: ...
def fnorm(A: Nat, a: Nat) -> Real: ...
def fcon(A: Nat, p: Nat, a: Nat) -> Real: ...
def sgn(B: Nat) -> Real:
    return real(1) if B % 2 == 0 else -1
# exp(l - g |r - C|^2) = exp(c - g r^2 + 2 m.r). These are g, m and c.
def quad(g: Real, x: Real, y: Real, z: Real, l: Real, k: Nat) -> Real:
    return l - g * sq3(x, y, z) if k == 4 else sel(k, g, g * x, g * y, g * z)
@table(2 * nF, 5)
def qpart(B: Nat, k: Nat) -> Real:
    return quad(fpart(B // 2, 0), sgn(B) * fpart(B // 2, 1), fpart(B // 2, 2), fpart(B // 2, 3), fpart(B // 2, 4), k)
@table(nF, nN, 5)
def qprim(A: Nat, a: Nat, k: Nat) -> Real:
    return quad(pa(fprim(A, a)), pc(fprim(A, a), 1), pc(fprim(A, a), 2), pc(fprim(A, a), 3), 0, k)
def qsum(A: Nat, t: Nat, B: Nat, k: Nat) -> Real:
    return qprim(A, ta(t), k) + qprim(A, tb(t), k) + qpart(B, k) - qpart(2 * A, k)
@table(nF, tri(nN), 2 * nF, 5)
def fq(A: Nat, t: Nat, B: Nat, k: Nat) -> Real:
    p = qsum(A, t, B, 0)
    return 1 / p if k == 0 else fnorm(A, ta(t)) * fnorm(A, tb(t)) * (exp(qsum(A, t, B, 4) + sq3(qsum(A, t, B, 1), qsum(A, t, B, 2), qsum(A, t, B, 3)) / p) * n32(pi / p)) if k == 4 else qsum(A, t, B, k) / p
def fsize(A: Nat, t: Nat, B: Nat) -> Real:
    return fq(A, t, B, 4) * (1 + (2 * sq3(fq(A, t, B, 1) - fpart(A, 1), fq(A, t, B, 2) - fpart(A, 2), fq(A, t, B, 3) - fpart(A, 3)) + 4 * fq(A, t, B, 0))) ** 3
@table(nF, tri(nN), 2 * nF, 5)
def fh(A: Nat, t: Nat, B: Nat, k: Nat) -> Nat:
    return flo(39.999 - log(fsize(A, t, B)) / log(2), 7, 0) if k == 4 else hint(fq(A, t, B, k), k)
assert all(0 < qsum(A, t, B, 0) and 0 <= fq(A, t, B, 4) and fsize(A, t, B) * real(2) ** fh(A, t, B, 4) <= real(2) ** 40 for A in range(nF) for t in range(tri(nN)) for B in range(2 * nF))
def radv(t: Real, s: Real, k: Nat) -> Real:
    x = t / s
    return s * (((2.0 * x + 1.0 + k0 * s * ((2.0 * x + 6.0) * x + 1.5)) * fa(x, k) + (1.0 + k0 * s * (x + 2.5)) * exp(-x)) / sqrt(pi * s) + k1 * (x + 1.5) + s * (k2 * ((x + 5.0) * x + 3.75) + s * k3 * (((x + 10.5) * x + 26.25) * x + 13.125)))
def fterm(A: Nat, t: Nat, u: Nat, B: Nat) -> Real:
    return real(0) if 117 <= fh(A, t, B, 4) + fh(A, u, B, 4) else fq(A, t, B, 4) * fq(A, u, B, 4) * radv(
        sq3(fq(A, t, B, 1) - fq(A, u, B, 1), fq(A, t, B, 2) - fq(A, u, B, 2), fq(A, t, B, 3) - fq(A, u, B, 3)), fq(A, t, B, 0) + fq(A, u, B, 0),
        (nsqd(fh(A, t, B, 1), fh(A, u, B, 1)) + nsqd(fh(A, t, B, 2), fh(A, u, B, 2)) + nsqd(fh(A, t, B, 3), fh(A, u, B, 3))) // (fh(A, t, B, 0) + fh(A, u, B, 0)))
@table(nF, tri(tri(nN)))
def r0(A: Nat, v: Nat) -> Real:
    return sum(fterm(A, ta(v), tb(v), B) for B in range(2 * nF))
ftol = (1 + k0 + k1 + k2 + k3) / real(2) ** 37
@table(nF, nN, nN)
def rerr(A: Nat, a: Nat, b: Nat) -> Real:
    return sum(0.000000000003 * r0(A, ts(ts(a, c), ts(b, d))) + 2 * nF * ftol for c in range(nN) for d in range(nN))
def r0e(A: Nat, t: Nat, b: Nat, d: Nat) -> Real:
    return r0(A, ts(t, ts(b, d))) + rerr(A, ta(t), b) if b == d and ta(t) == tb(t) else r0(A, ts(t, ts(b, d)))
@table(nF, tri(nN), nI, nN)
def r1(A: Nat, t: Nat, s: Nat, b: Nat) -> Real:
    return sum(fcon(A, s, d) * r0e(A, t, b, d) for d in range(nN))
@table(nF, tri(nI), tri(nN))
def r2(A: Nat, u: Nat, t: Nat) -> Real:
    return sum(fcon(A, ta(u), b) * r1(A, t, tb(u), b) for b in range(nN))
@table(nF, tri(nI), nI, nN)
def r3(A: Nat, u: Nat, r: Nat, a: Nat) -> Real:
    return sum(fcon(A, r, c) * r2(A, u, ts(a, c)) for c in range(nN))
@table(nF, tri(nI), tri(nI))
def r4(A: Nat, u: Nat, t: Nat) -> Real:
    return sum(fcon(A, ta(t), a) * r3(A, u, tb(t), a) for a in range(nN))

# Sums of squares of one-body operators: singlet (c = 0) and triplet (c = 1).
def grank(A: Nat, c: Nat) -> Nat: ...
def goff(A: Nat, c: Nat) -> Nat: ...
def glo(k: Nat, p: Nat, r: Nat) -> Nat: ...
def ghi(k: Nat, p: Nat, r: Nat) -> Nat: ...
def gstep(k: Nat) -> Nat: ...
def gscale(A: Nat, c: Nat, i: Nat) -> Real: ...
def gconst(A: Nat, k: Nat) -> Real: ...
def gdiag(A: Nat, p: Nat, r: Nat) -> Real: ...
# The factors are scaled integers, stored with an offset of 2^26.
@table(nF, 2, nM * nM, dim(22))
def gint(A: Nat, c: Nat, i: Nat, k: Nat) -> Nat:
    def dec(z: Nat) -> Nat:
        return 67108864 + z // 2 * gstep(goff(A, c) + k) if z % 2 == 0 else 67108864 - (z + 1) // 2 * gstep(goff(A, c) + k)
    return dec(glo(goff(A, c) + k, i // nM, i % nM) + 256 * ghi(goff(A, c) + k, i // nM, i % nM)) if k < grank(A, c) else 0
@table(nF, 2, nM * nM)
def gsum(A: Nat, c: Nat, i: Nat) -> Nat:
    return sum(gint(A, c, i, k) for k in range(grank(A, c)))
def gl(A: Nat, c: Nat, p: Nat, r: Nat, k: Nat) -> Real:
    return gscale(A, c, p * nM + r) * (real(gint(A, c, p * nM + r, k)) - 67108864)
@table(nF, 2, tri(nM * nM))
def gdot(A: Nat, c: Nat, t: Nat) -> Nat:
    i = ta(t)
    j = tb(t)
    return sum(gint(A, c, i, k) * gint(A, c, j, k) for k in range(grank(A, c)))
def gy(A: Nat, c: Nat, p: Nat, r: Nat, s: Nat, q: Nat) -> Real:
    i = p * nM + r
    j = s * nM + q
    return gscale(A, c, i) * gscale(A, c, j) * (real(gdot(A, c, ts(i, j)) + grank(A, c) * 4503599627370496) - real(67108864 * (gsum(A, c, i) + gsum(A, c, j))))
def gbas(A: Nat, u: Nat, p: Nat) -> Real: ...
@table(nF, tri(nM), nM)
def gb1(A: Nat, t: Nat, u: Nat) -> Real:
    return gbas(A, u, ta(t)) * gbas(A, u, tb(t))
@table(nF, tri(nM), nM)
def gb2(A: Nat, t: Nat, u: Nat) -> Real:
    return sum(gdiag(A, u, v) ** 2 * gb1(A, t, v) for v in range(nM))
@table(nF, tri(nM), tri(nM))
def gb3(A: Nat, t: Nat, w: Nat) -> Real:
    return sum(gb1(A, t, u) * gb2(A, w, u) for u in range(nM))
def gt(A: Nat, p: Nat, r: Nat, s: Nat, q: Nat) -> Real:
    return gy(A, 1, p, r, s, q) + gb3(A, ts(p, s), ts(r, q))
def gw(A: Nat, p: Nat, q: Nat, r: Nat, s: Nat) -> Real:
    return gy(A, 0, p, r, s, q) - gt(A, p, r, s, q) - 2 * gt(A, p, s, r, q)
def go(A: Nat, p: Nat, q: Nat, r: Nat, s: Nat) -> Real:
    return (gw(A, p, q, r, s) + gw(A, q, p, s, r)) / 2
@table(nF, tri(tri(nM)), 2)
def got(A: Nat, v: Nat, x: Nat) -> Real:
    return go(A, ta(ta(v)), tb(ta(v)), ta(tb(v)), tb(tb(v))) if x == 0 else go(A, ta(ta(v)), tb(ta(v)), tb(tb(v)), ta(tb(v)))
# The symmetric (e = 0) and antisymmetric (e = 1) blocks.
@table(nF, 2, tri(nM), tri(nM))
def bo(A: Nat, e: Nat, t: Nat, u: Nat) -> Real:
    return (got(A, ts(t, u), 0) + sgn(e) * got(A, ts(t, u), 1)) / 2
@table(nF, 2, tri(nI), tri(nI))
def br(A: Nat, e: Nat, t: Nat, u: Nat) -> Real:
    return tm(t) * tm(u) * ((r4(A, ts(tb(t), tb(u)), ts(ta(t), ta(u))) + r4(A, ts(ta(t), ta(u)), ts(tb(t), tb(u))) +
        sgn(e) * (r4(A, ts(tb(t), ta(u)), ts(ta(t), tb(u))) + r4(A, ts(ta(t), tb(u)), ts(tb(t), ta(u))))) / 4) + (0.000000001 if t == u else 0)
@table(nF, 2, tri(nM), tri(nI))
def bor(A: Nat, e: Nat, t: Nat, u: Nat) -> Real:
    return sum(bo(A, e, t, v) * br(A, e, u, v) for v in range(tri(nI)))
@table(nF, 2, tri(nI), tri(nI))
def bro(A: Nat, e: Nat, u: Nat, t: Nat) -> Real:
    return bor(A, e, t, u)
def bz(A: Nat, e: Nat, t: Nat, u: Nat) -> Real:
    return ((br(A, e, t, u) + br(A, e, u, t)) / 2 - sum(br(A, e, t, v) * bro(A, e, u, v) for v in range(tri(nI))) if t < tri(nI) else
            -bor(A, e, t, u) if u < tri(nI) else (real(1) if t == u and e == 1 and ta(t) == tb(t) else 0) - bo(A, e, t, u))
assert nI <= nM and all(psd(tri(nM), lambda t, u: 2 * bz(A, e, t, u) if u < t else bz(A, e, t, u) if u == t else 0) for A in range(nF) for e in range(2))
fconst = sum(gconst(B // 2, k) * gconst(B // 2, k) for B in range(2 * nF) for k in range(grank(B // 2, 0)))

# ---------- The long-range part: a mean field, and collective modes in groups ----------
nG = dim(8)
nH = dim(9)
def zo(g: Nat) -> Nat: ...
def zn(g: Nat) -> Nat: ...
def grp(z: Nat) -> Nat: ...
def iu(z: Nat) -> Nat: ...
def ie(g: Nat) -> Nat: ...
def ipot(z: Nat) -> Nat: ...
def ife(z: Nat) -> Nat: ...
def ifu(g: Nat) -> Nat: ...
def jl(J: Nat, k: Nat) -> Nat: ...
def jw(J: Nat) -> Real: ...
def ptype(i: Nat) -> Nat: ...
def beta(t: Nat) -> Real: ...
def hq(A: Nat, k: Nat) -> Real: ...
def hs(A: Nat, k: Nat) -> Real: ...
def ht(k: Nat) -> Nat: ...
nZ = zo(nG)
assert zo(0) == 0 and all(zo(g + 1) == zo(g) + zn(g) and li(ie(g)) == jl(2 * g + 1, 1) and li(ifu(g)) == jl(2 * g, 2) and 0 < jw(2 * g) and 0 < jw(2 * g + 1) and
    all(grp(zo(g) + m) == g and li(ipot(zo(g) + m)) == jl(2 * g, 0) and li(ipot(zo(g) + m)) == jl(2 * g + 1, 0) and li(iu(zo(g) + m)) == jl(2 * g, 1) and li(ife(zo(g) + m)) == jl(2 * g + 1, 2) for m in range(zn(g))) for g in range(nG))
assert all(ptype(lx(li(ipot(z)), j)) < nW and prim(lx(li(ipot(z)), j), 0) == wl(ptype(lx(li(ipot(z)), j))) for z in range(nZ) for j in range(llen(li(ipot(z))))) and all(ht(k) < nW and 0 <= hs(A, k) for A in range(15) for k in range(nH))
@table(nZ, dim(1))
def kf(z: Nat, i: Nat) -> Real:
    return sum(craw(ipot(z), j) * (exp(-pa(i) * pdist(i, lx(li(ipot(z)), j))) / wc(ptype(i)) if ptype(i) == ptype(lx(li(ipot(z)), j)) else 0) for j in range(llen(li(ipot(z)))))
@table(nZ, nZ)
def kk(y: Nat, z: Nat) -> Real:
    return sum(craw(ipot(y), j) * kf(z, lx(li(ipot(y)), j)) for j in range(llen(li(ipot(y)))))
assert psd(nZ + nZ, lambda i, j: (((real(1) if i == j else 0) - beta(ts(i, j)) - kk(i, j) if j < nZ else kk(i, j - nZ)) if i < nZ else
    (kk(i - nZ, j) if j < nZ else beta(ts(i - nZ, j - nZ)) - kk(i - nZ, j - nZ))))
hconst = sum(hq(A, k) * hq(B, l) * (wc(ht(k)) * smear(wa(ht(k)), hs(A, k) + hs(B, l), sq3(nuc(A, 1) - nuc(B, 1), nuc(A, 2) - nuc(B, 2), nuc(A, 3) - nuc(B, 3))) if ht(k) == ht(l) else 0)
    for A in range(15) for k in range(nH) for B in range(15) for l in range(nH))

nP = dim(10)
@table(dim(11), dim(11))
def sp(i: Nat, j: Nat) -> Real:
    return pov(i, j)
def sfp(m: Nat, i: Nat) -> Real:
    return sum(craw(m, k) * sp(i, lx(li(m), k)) for k in range(llen(li(m))))
def sff(m: Nat, n: Nat) -> Real:
    return sum(craw(m, k) * sfp(n, lx(li(m), k)) for k in range(llen(li(m))))
@table(nZ, dim(11))
def szp(z: Nat, i: Nat) -> Real:
    return sfp(iu(z), i)
def szz(y: Nat, z: Nat) -> Real:
    return sum(craw(iu(y), k) * szp(z, lx(li(iu(y)), k)) for k in range(llen(li(iu(y)))))
@table(nG, nG)
def see(g: Nat, h: Nat) -> Real:
    return sff(ie(g), ie(h))

# Products of a potential and a function are replaced by fits. These are the squared errors.
def jn(J: Nat) -> Nat:
    return 1 if J % 2 == 0 else zn(J // 2)
def jf(J: Nat, m: Nat) -> Nat:
    return ifu(J // 2) if J % 2 == 0 else ife(zo(J // 2) + m)
@table(2 * nG, dim(12), dim(13), dim(14))
def jc(J: Nat, j: Nat, a: Nat, m: Nat) -> Real:
    return sum(craw(ipot(zo(J // 2) + r), j) * craw(iu(zo(J // 2) + r), a) for r in range(zn(J // 2))) if J % 2 == 0 else craw(ipot(zo(J // 2) + m), j) * craw(ie(J // 2), a)
@table(2 * nG, 2, tri(dim(13)), 5)
def jp(J: Nat, c: Nat, t: Nat, k: Nat) -> Real:
    return pd(lx(jl(J, c), ta(t)), lx(jl(J, c), tb(t)), k)
@table(2 * nG, dim(12), dim(13), 5)
def jq(J: Nat, j: Nat, a: Nat, k: Nat) -> Real:
    return pd(lx(jl(J, 0), j), lx(jl(J, 1), a), k)
def ndv(s: Real, t: Real) -> Real:
    return exp(-(t / s)) / n32(pi * s)
def jyy(J: Nat) -> Real:
    return sum(tm(t) * (jp(J, 0, t, 4) * sum(tm(u) * (jp(J, 1, u, 4) * sum(jc(J, ta(t), ta(u), m) * jc(J, tb(t), tb(u), m) + jc(J, ta(t), tb(u), m) * jc(J, tb(t), ta(u), m) for m in range(jn(J))) *
        ndv(jp(J, 0, t, 0) + jp(J, 1, u, 0), sq3(jp(J, 0, t, 1) - jp(J, 1, u, 1), jp(J, 0, t, 2) - jp(J, 1, u, 2), jp(J, 0, t, 3) - jp(J, 1, u, 3))))
        for u in range(tri(llen(jl(J, 1)))))) for t in range(tri(llen(jl(J, 0)))))
def jo(J: Nat, j: Nat, a: Nat, i: Nat) -> Real:
    return jq(J, j, a, 4) * smear(pa(i), jq(J, j, a, 0), sq3(jq(J, j, a, 1) - pc(i, 1), jq(J, j, a, 2) - pc(i, 2), jq(J, j, a, 3) - pc(i, 3)))
def jres(J: Nat) -> Real:
    return jyy(J) / 2 - 2 * sum(sum(jc(J, j, a, m) * craw(jf(J, m), k) for m in range(jn(J))) * jo(J, j, a, lx(jl(J, 2), k))
        for j in range(llen(jl(J, 0))) for a in range(llen(jl(J, 1))) for k in range(llen(jl(J, 2)))) + sum(sff(jf(J, m), jf(J, m)) for m in range(jn(J)))
uconst = 42 * sum(wc(t) for t in range(nW)) + hconst + show(sum(2 * jres(2 * g) / jw(2 * g) + 2 * jres(2 * g + 1) / jw(2 * g + 1) for g in range(nG)))
@table(nZ, nZ)
def muu(y: Nat, z: Nat) -> Real:
    return (2 * see(grp(y), grp(y)) + jw(2 * grp(y) + 1) if y == z else 0) - beta(ts(y, z)) * see(grp(y), grp(z))
@table(nG, nG)
def mee(g: Nat, h: Nat) -> Real:
    return (jw(2 * g) if g == h else 0) + sum(beta(ts(zo(g) + m, zo(h) + n)) * szz(zo(g) + m, zo(h) + n) for m in range(zn(g)) for n in range(zn(h)))

# ---------- The one-electron potential is bounded below by Gaussians ----------
nC = dim(15)
def cv(c: Nat) -> Nat: ...
def cb(c: Nat) -> Real: ...
def crad(e: Nat, c: Nat) -> Real: ...
def vo(A: Nat) -> Nat: ...
def vn(A: Nat) -> Nat: ...
def vv(j: Nat) -> Real: ...
def vlam(j: Nat) -> Real: ...
def veta(A: Nat) -> Real: ...
def vdel(A: Nat) -> Real: ...
def sgrid(i: Nat) -> Real: ...
nV = vo(15)
nS = dim(16)
assert vo(0) == 0 and nV <= nC and all(0 < vlam(j) for j in range(nV)) and all(0 < cb(c) for c in range(nC)) and all(vo(A + 1) == vo(A) + vn(A) and
    all(anch(cv(vo(A) + k)) == A and prim(cv(vo(A) + k), 1) == 0 and prim(cv(vo(A) + k), 2) == 0 and prim(cv(vo(A) + k), 3) == 0 for k in range(vn(A))) for A in range(15))
@table(15, nH + 30)
def rc(A: Nat, k: Nat) -> Real:
    return hq(A, k) * wc(ht(k)) / n32(1 + wa(ht(k)) * hs(A, k)) if k < nH else -vv(vo(A) + (k - nH))
@table(15, nH + 30)
def ra(A: Nat, k: Nat) -> Real:
    return wa(ht(k)) / (1 + wa(ht(k)) * hs(A, k)) if k < nH else pa(cv(vo(A) + (k - nH)))
def rlow(A: Nat, s: Real, h: Real, d: Real) -> Real:
    return (vdel(A) + veta(A) / s * (1 - d / s) - nuc(A, 0) / sqrt(s) * (1 - d / s / 2 + (h / s) ** 2) +
        sum(exp(-ra(A, k) * s) * (rc(A, k) * (1 - ra(A, k) * d) - abs(rc(A, k)) * (ra(A, k) * h) ** 2) for k in range(nH + vn(A))))
assert all(0 < sgrid(i) for i in range(nS + 1)) and all(0 <= veta(A) and 0 <= vdel(A) and 0 <= nuc(A, 0) and all(0 <= ra(A, k) for k in range(nH + vn(A))) and
    sum(abs(rc(A, k)) for k in range(nH + vn(A))) * sgrid(0) + nuc(A, 0) * sqrt(sgrid(0)) <= veta(A) and
    nuc(A, 0) / sqrt(sgrid(nS)) + sum(abs(rc(A, k)) * exp(-ra(A, k) * sgrid(nS)) for k in range(nH + vn(A))) <= vdel(A) and
    all(0 <= rlow(A, sgrid(i), sgrid(i + 1) - sgrid(i), 0) and 0 <= rlow(A, sgrid(i), sgrid(i + 1) - sgrid(i), sgrid(i + 1) - sgrid(i)) for i in range(nS)) for A in range(15))
kap = par(7)
eps = par(8)
tau = 1 - 8 * sum(veta(A) for A in range(15))
kpr = kap - sum(vdel(A) for A in range(15))
rho = tau - eps

# ---------- A cover by Gaussians, for Poincare's inequality: two pointwise bounds, by bisection ----------
@table(2, nC)
def cc(e: Nat, c: Nat) -> Real:
    return cb(c) + (vv(c) - vlam(c) if c < nV else 0) if e == 0 else -(cb(c) / pa(cv(c)))
@table(2, nC)
def cneg(e: Nat, c: Nat) -> Nat:
    return 1 if cc(e, c) < 0 else 0
@table(2, nC)
def cfar(e: Nat, c: Nat) -> Real:
    return min(cc(e, c), 0) * exp(-pa(cv(c)) * crad(e, c) ** 2)
# Boxes have integer coordinates, in units of 2^-30 from -256.
def coord(X: Nat) -> Real:
    return X / 1073741824 - 256
def clo(e: Nat, c: Nat, k: Nat) -> Nat: ...
def cup(e: Nat, c: Nat, k: Nat) -> Nat: ...
def apart(e: Nat, c: Nat, k: Nat, X: Nat, W: Nat) -> Nat:
    return 1 if cup(e, c, k) <= X or X + W <= clo(e, c, k) else 0
def cube(e: Nat, k: Real, X: Nat, Y: Nat, Z: Nat, W: Nat) -> Nat:
    h = W / 2147483648
    x = coord(X) + h
    y = coord(Y) + h
    z = coord(Z) + h
    r = 1.7321 * h
    def dd(c: Nat) -> Real:
        return sq3(x - pc(cv(c), 1), y - pc(cv(c), 2), z - pc(cv(c), 3))
    s = h / 3
    def steep(a: Real) -> Real:
        return a * (1 + a * s ** 2 / 2 + 1.3 * (a * s ** 2) ** 2)
    @table(nC)
    def md(c: Nat) -> Nat:
        return 0 if apart(e, c, 2, Z, W) == 1 or apart(e, c, 1, Y, W) == 1 or apart(e, c, 0, X, W) == 1 or (r + crad(e, c)) ** 2 < dd(c) else 2 if pa(cv(c)) * s ** 2 < (1.0 if cneg(e, c) == 1 else 0.4) else 1
    base = k + sum(cfar(e, c) if md(c) == 0 else min(cc(e, c), 0) * exp(-pa(cv(c)) * max(sqrt(dd(c)) - r, 0) ** 2) if md(c) == 1 else 0 for c in range(nC))
    @table(3, 7, nC)
    def gv(a: Nat, i: Nat, c: Nat) -> Real:
        def val(d: Real) -> Real:
            return exp(pa(cv(c)) * s ** 2 / 4 - pa(cv(c)) * d ** 2) if cneg(e, c) == 1 else exp(-steep(pa(cv(c))) * d ** 2)
        return (cc(e, c) if a == 0 else 1) * val(coord(X if a == 0 else Y if a == 1 else Z) + i * s - pc(cv(c), a + 1)) if md(c) == 2 else 0
    @table(nC // 24 + 1)
    def busy(b: Nat) -> Nat:
        return sum(1 if b * 24 + j < nC and md(b * 24 + j) == 2 else 0 for j in range(24))
    def node(u: Nat, v: Nat, w: Nat) -> Real:
        return base + sum(real(0) if busy(b) == 0 else sum(gv(0, u, b * 24 + j) * gv(1, v, b * 24 + j) * gv(2, w, b * 24 + j) if b * 24 + j < nC and md(b * 24 + j) == 2 else 0 for j in range(24)) for b in range(nC // 24 + 1))
    return prod(1 if 0 < node(u, v, w) else 0 for u in range(7) for v in range(7) for w in range(7))
def bisect(e: Nat, k: Real, d: Nat, X: Nat, Y: Nat, Z: Nat) -> Nat:
    return 1 if cube(e, k, X, Y, Z, 2 ** d) != 0 else 0 if d == 0 else prod(bisect(e, k, d - 1, X + i % 2 * 2 ** (d - 1), Y + i // 2 % 2 * 2 ** (d - 1), Z + i // 4 * 2 ** (d - 1)) for i in range(8))
assert all(0 <= crad(e, c) and all(coord(clo(e, c, k)) + crad(e, c) <= pc(cv(c), k + 1) and pc(cv(c), k + 1) + crad(e, c) <= coord(cup(e, c, k)) and cup(e, c, k) <= 2 ** 39 for k in range(3)) for e in range(2) for c in range(nC))
assert 0 <= kpr + sum(cfar(0, c) for c in range(nC)) and bisect(0, kpr, 39, 0, 0, 0) != 0
assert 0 <= eps + sum(cfar(1, c) for c in range(nC)) and bisect(1, eps, 39, 0, 0, 0) != 0

# ---------- The one-electron operator is nonnegative ----------
# Functions 0 .. nU-1 span the low states. The next nU approximate the potential times those.
nU = dim(17)
nA = dim(18)
def vl(j: Nat) -> Nat: ...
def vr(j: Nat) -> Nat: ...
def vf(j: Nat) -> Nat: ...
def vmo(j: Nat) -> Nat: ...
def vmix(r: Nat, i: Nat) -> Real: ...
def vpos(j: Nat, p: Nat) -> Nat: ...
assert 0 < rho and nU + nU <= nA and all(li(i) == 0 and li(nU + i) == 1 for i in range(nU)) and all(lx(1, k) == k for k in range(llen(1))) and all(
    all(li(vf(j) + r) == vl(j) for r in range(vr(j))) and all(lx(vl(j), k) < llen(1) and vpos(j, lx(vl(j), k)) == k and pa(cv(j)) < 2 * pa(lx(vl(j), k)) for k in range(llen(vl(j)))) for j in range(nV))
@table(nU, llen(1))
def yco(i: Nat, p: Nat) -> Real:
    return sum(vv(j) * sum(vmix(vmo(j) + r, i) * craw(vf(j) + r, vpos(j, p)) for r in range(vr(j))) if vpos(j, p) < llen(vl(j)) and lx(vl(j), vpos(j, p)) == p else 0 for j in range(nV))
# The functions of fragment B come next.
def ith(B: Nat, p: Nat) -> Nat:
    return nU + nU + (B * nI + p)
@table(2 * nF * nI, llen(1))
def thco(m: Nat, a: Nat) -> Real:
    return fcon(m // nI // 2, m % nI, a) * fnorm(m // nI // 2, a)
nT = nU + nU + 2 * nF * nI
@table(nA + nC, llen(1))
def cf(m: Nat, k: Nat) -> Real:
    return craw(m, k) if m < nU or nT <= m else yco(m - nU, k) if m < nU + nU else thco(m - (nU + nU), k)
@table(nP, llen(0))
def sb(p: Nat, k: Nat) -> Real:
    return pov(p, lx(0, k))
@table(nU, nP)
def sup(i: Nat, p: Nat) -> Real:
    return sum(craw(i, k) * sb(p, k) for k in range(llen(0)))
@table(nU, nA + nC)
def su(i: Nat, m: Nat) -> Real:
    return sum(cf(m, k) * sup(i, lx(li(m), k)) for k in range(llen(li(m))))
def cd(i: Nat, m: Nat) -> Real: ...
def cpre(i: Nat, h: Nat) -> Real: ...
@table(nU, nU)
def cmat(i: Nat, j: Nat) -> Real:
    return (real(1) if i == j else 0) - eps * sum(cd(j, m) * su(i, m) for m in range(nA))
assert psd(nU, lambda i, j: sum(cpre(i, h) * cmat(h, j) for h in range(nU)) - (0.01 if i == j else 0))
def three(i: Nat, j: Nat, b: Real, c: Nat) -> Real:
    return pd(i, j, 4) * smear(b, pd(i, j, 0), sq3(pd(i, j, 1) - pc(c, 1), pd(i, j, 2) - pc(c, 2), pd(i, j, 3) - pc(c, 3)))
@table(nV)
def vm(j: Nat) -> Real:
    return vv(j) ** 2 / vlam(j)
@table(tri(llen(0)))
def hb(t: Nat) -> Real:
    @table(5)
    def q(k: Nat) -> Real:
        return pd(lx(0, ta(t)), lx(0, tb(t)), k)
    return rho ** 2 * sum((vv(j) - vm(j)) * (q(4) * smear(pa(cv(j)), q(0), sq3(q(1) - pc(cv(j), 1), q(2) - pc(cv(j), 2), q(3) - pc(cv(j), 3)))) for j in range(nV)) - tau * eps * rho * pkin(lx(0, ta(t)), lx(0, tb(t)))
@table(nU, llen(0))
def hbu(i: Nat, k: Nat) -> Real:
    return sum(craw(i, l) * hb(ts(k, l)) for l in range(llen(0)))
def vwho(n: Nat) -> Nat: ...
def vko(j: Nat) -> Nat: ...
assert all(vwho(vko(j) + k) == j for j in range(nV) for k in range(llen(vl(j))))
@table(dim(19), dim(20))
def vs(n: Nat, l: Nat) -> Real:
    return three(lx(vl(vwho(n)), n - vko(vwho(n))), lx(vl(vwho(n)), l), -pa(cv(vwho(n))), cv(vwho(n))) if l < llen(vl(vwho(n))) else 0
@table(dim(19), dim(21))
def vsf(n: Nat, r: Nat) -> Real:
    return sum(craw(vf(vwho(n)) + r, l) * vs(n, l) for l in range(llen(vl(vwho(n))))) if r < vr(vwho(n)) else 0
@table(nV, dim(21), dim(21))
def vff(j: Nat, r: Nat, s: Nat) -> Real:
    return sum(craw(vf(j) + r, k) * vsf(vko(j) + k, s) for k in range(llen(vl(j)))) if r < vr(j) else 0
@table(nV, dim(21), nU)
def vfu(j: Nat, r: Nat, i: Nat) -> Real:
    return 2 * sum(craw(vf(j) + r, k) * sup(i, lx(vl(j), k)) for k in range(llen(vl(j)))) - sum(vmix(vmo(j) + s, i) * vff(j, r, s) for s in range(vr(j))) if r < vr(j) else 0
@table(nU, nU)
def auu(i: Nat, h: Nat) -> Real:
    return (sum(craw(i, k) * hbu(h, k) for k in range(llen(0))) + rho ** 2 * sum(vm(j) * sum(vmix(vmo(j) + r, i) * vfu(j, r, h) for r in range(vr(j))) for j in range(nV)) +
        kpr * (rho ** 2 - 2 * rho * tau) * su(h, i) - 2 * rho * tau * su(h, nU + i))

# The Gram matrix for the inverse of the kinetic energy.
@table(nP)
def pmass(p: Nat) -> Real:
    return n32(pi / pa(p))
@table(tri(nP))
def gp0(t: Nat) -> Real:
    return pmass(ta(t)) * pmass(tb(t)) * coulx(pdist(ta(t), tb(t)), 1 / pa(ta(t)) + 1 / pa(tb(t))) / (2 * pi) / rho
@table(nP, nP)
def gp(p: Nat, q: Nat) -> Real:
    return gp0(ts(p, q))
@table(nP, nA + nC)
def gpf(p: Nat, m: Nat) -> Real:
    o = loff(li(m))
    return sum(cf(m, k) * gp(p, lflat(o + k)) for k in range(llen(li(m))))
def gff(m: Nat, n: Nat) -> Real:
    return sum(cf(m, k) * gpf(lx(li(m), k), n) for k in range(llen(li(m))))
@table(tri(nA + nC))
def gg0(t: Nat) -> Real:
    return gff(ta(t), tb(t)) if llen(li(ta(t))) < llen(li(tb(t))) else gff(tb(t), ta(t))
def gdel(m: Nat) -> Real: ...
@table(nA + nC, nA + nC)
def gg(m: Nat, n: Nat) -> Real:
    return gg0(ts(m, n)) + (0.00000001 + gdel(m) ** 2 if m == n and m < nA else 0)
@table(nA, nA)
def gaa(a: Nat, m: Nat) -> Real:
    return gg(a, m)
@table(nA, nU)
def gu(a: Nat, i: Nat) -> Real:
    return sum(cd(i, m) * gaa(a, m) for m in range(nA))
@table(nA, nU)
def sut(m: Nat, i: Nat) -> Real:
    return su(i, m)
@table(nA, nA)
def gph(a: Nat, m: Nat) -> Real:
    return gg(a, m) - eps * sum(sut(m, i) * gu(a, i) for i in range(nU))

# Each fragment also has combinations of the low states.
def fpm(B: Nat, a: Nat) -> Nat: ...
def fref(B: Nat, p: Nat, i: Nat) -> Real: ...
assert nT <= nA and all(all(llen(li(ith(B, p))) == nN and all(lx(li(ith(B, p)), a) == fpm(B, a) for a in range(nN)) for p in range(nI)) and
    all(prim(fpm(B, a), 0) == prim(fprim(B // 2, a), 0) and pc(fpm(B, a), 1) == sgn(B) * pc(fprim(B // 2, a), 1) and
        pc(fpm(B, a), 2) == pc(fprim(B // 2, a), 2) and pc(fpm(B, a), 3) == pc(fprim(B // 2, a), 3) for a in range(nN)) for B in range(2 * nF))
@table(2 * nF, nI, nN)
def sta(B: Nat, q: Nat, a: Nat) -> Real:
    return sum(cf(ith(B, q), b) * pov(fpm(B, a), fpm(B, b)) for b in range(nN))
@table(2 * nF, nM, nM)
def stt(B: Nat, r: Nat, q: Nat) -> Real:
    return ((sum(cf(ith(B, r), a) * sta(B, q, a) for a in range(nN)) if q < nI else sum(fref(B, q - nI, i) * su(i, ith(B, r)) for i in range(nU))) if r < nI else
        sum(fref(B, r - nI, i) * (su(i, ith(B, q)) if q < nI else sum(fref(B, q - nI, j) * su(i, j) for j in range(nU))) for i in range(nU)))
def gft(A: Nat, p: Nat, s: Nat, r: Nat, q: Nat) -> Real:
    return gy(A, 0, p, r, s, q) + 3 * gt(A, p, r, s, q)
@table(2 * nF, nM, nM)
def gf(B: Nat, p: Nat, s: Nat) -> Real:
    return sum(gft(B // 2, p, s, r, q) * stt(B, r, q) for r in range(nM) for q in range(nM)) + 2 * sum(gconst(B // 2, k) * gl(B // 2, 0, p, s, k) for k in range(grank(B // 2, 0)))
@table(nA, 2 * nF, nM)
def tv(a: Nat, B: Nat, p: Nat) -> Real:
    return gph(a, ith(B, p)) if p < nI else sum(fref(B, p - nI, i) * gph(a, i) for i in range(nU))
@table(nA, 2 * nF, nM)
def tw(a: Nat, B: Nat, p: Nat) -> Real:
    return sum((gf(B, p, s) + gf(B, s, p)) * tv(a, B, s) for s in range(nM)) / 2
assert all(nT <= iu(z) and iu(z) < nA and nT <= ife(z) and ife(z) < nA for z in range(nZ)) and all(nT <= ie(g) and ie(g) < nA and nT <= ifu(g) and ifu(g) < nA for g in range(nG))
@table(nA, nZ)
def wu(a: Nat, z: Nat) -> Real:
    return sum(muu(z, y) * gph(a, iu(y)) for y in range(nZ)) + 2 * gph(a, ife(z))
@table(nA, nG)
def we(a: Nat, g: Nat) -> Real:
    return sum(mee(g, h) * gph(a, ie(h)) for h in range(nG)) + -2 * gph(a, ifu(g))
@table(nA, nU)
def wk(a: Nat, i: Nat) -> Real:
    return sum(auu(i, h) * gu(a, h) for h in range(nU)) + 2 * rho * (gg(a, nU + i) + kpr * gg(a, i))
# The Pauli principle is applied to these combinations.
nO = dim(23)
def zc(m: Nat, i: Nat) -> Real: ...
@table(nA, nO)
def zv(a: Nat, m: Nat) -> Real:
    return sum(zc(m, i) * gph(a, i) for i in range(nU))
pconst = sum(2 * sum(zc(m, i) * zc(m, j) * su(i, j) for i in range(nU) for j in range(nU)) for m in range(nO))
def maa(a: Nat, b: Nat) -> Real:
    return gg(a, b) + sum(gu(a, i) * wk(b, i) + gu(b, i) * wk(a, i) for i in range(nU)) / 2 + -0.5 * (
        sum(tv(a, B, p) * tw(b, B, p) for B in range(2 * nF) for p in range(nM)) +
        (sum(gph(a, iu(z)) * wu(b, z) + gph(b, iu(z)) * wu(a, z) for z in range(nZ)) / 2 + sum(gph(a, ie(g)) * we(b, g) + gph(b, ie(g)) * we(a, g) for g in range(nG)) / 2) +
        -1 * (sum(zv(a, m) * zv(b, m) + zv(b, m) * zv(a, m) for m in range(nO)) / 2))
nY = dim(24)
def yi(c: Nat, k: Nat) -> Nat: ...
def yc(c: Nat, k: Nat) -> Real: ...
assert all(llen(li(nA + c)) == 1 and lx(li(nA + c), 0) == cv(c) and craw(nA + c, 0) == 1 and all(yi(c, k) < nA for k in range(nY)) for c in range(nC))
@table(nC, nA + nC)
def gyy(c: Nat, m: Nat) -> Real:
    return gg(nA + c, m) - sum(yc(c, k) * gg(yi(c, k), m) for k in range(nY))
def mca(c: Nat, a: Nat) -> Real:
    return gg(a, nA + c) - tau * sum(su(i, nA + c) * gu(a, i) for i in range(nU))
def mcc(c: Nat, d: Nat) -> Real:
    return (pmass(cv(c)) / cb(c) if c == d else 0) - (gyy(c, nA + d) - sum(yc(d, k) * gyy(c, yi(d, k)) for k in range(nY)))
lower = show(enn - (fconst + uconst + pconst + 2 * kap * 42) / 2)
assert psd(nA + nC, lambda i, j: (((2 * maa(i, j) if j < i else maa(i, j) if j == i else 0) if j < nA else 0) if i < nA else
    (-2 * mca(i - nA, j) if j < nA else mcc(i - nA, j - nA))))

# ---------- The upper bound: a determinant plus opposite-spin double excitations ----------
nB = dim(25)
nD = dim(26)
nX = dim(27)
nQ = dim(28)
def hp(a: Nat) -> Nat: ...
def hraw(i: Nat, a: Nat) -> Real: ...
def pivot(l: Nat) -> Nat: ...
def pivc(j: Nat, l: Nat) -> Real: ...
def dlen(i: Nat) -> Nat: ...
def dlist(i: Nat, l: Nat) -> Nat: ...
def xraw(i: Nat, m: Nat, l: Nat) -> Real: ...
def dm(i: Nat, l: Nat) -> Nat:
    return pivot(l) if l < 21 else dlist(i, l)
def dn(i: Nat) -> Nat:
    return 21 + dlen(i)
nL = dim(29)
@table(tri(dim(30)), 5)
def hd(t: Nat, k: Nat) -> Real:
    return pd(hp(ta(t)), hp(tb(t)), k)
@table(nB, nB)
def hov(a: Nat, b: Nat) -> Real:
    return pov(hp(a), hp(b))
@table(nB, nB)
def hcore(a: Nat, b: Nat) -> Real:
    t = ts(a, b)
    return pkin(hp(a), hp(b)) - sum(nuc(A, 0) * (hd(t, 4) * coulx(sq3(hd(t, 1) - nuc(A, 1), hd(t, 2) - nuc(A, 2), hd(t, 3) - nuc(A, 3)), hd(t, 0))) for A in range(15))

# Gram-Schmidt makes the occupied orbitals exactly orthonormal.
@table(21, 21)
def gma(i: Nat, j: Nat) -> Real:
    return sum(hraw(i, a) * sum(hraw(j, b) * hov(a, b) for b in range(nD)) for a in range(nD))
@table(21, 21)
def gsa(i: Nat, m: Nat) -> Real:
    return (real(1) if i == m else 0) - sum(sum(gsa(j, n) * gma(i, n) for n in range(21)) / sum(gsa(j, n) * sum(gsa(j, l) * gma(n, l) for l in range(21)) for n in range(21)) * gsa(j, m) for j in range(i))
@table(21)
def gna(j: Nat) -> Real:
    return sum(gsa(j, n) * sum(gsa(j, l) * gma(n, l) for l in range(21)) for n in range(21))
@table(21, nD)
def oc(i: Nat, a: Nat) -> Real:
    return sum(gsa(i, m) / sqrt(gna(i)) * hraw(m, a) for m in range(21))
@table(21, nB)
def oov(j: Nat, a: Nat) -> Real:
    return sum(oc(j, b) * hov(b, a) for b in range(nD))
# A second run inverts a matrix, to make the virtual orbitals exactly orthogonal to them.
@table(21, 21)
def pvn(k: Nat, j: Nat) -> Real:
    return sum(pivc(j, l) * oov(k, pivot(l)) for l in range(21))
@table(21, 21)
def gmb(i: Nat, k: Nat) -> Real:
    return sum(pvn(i, j) * pvn(k, j) for j in range(21))
@table(21, 21)
def gsb(i: Nat, m: Nat) -> Real:
    return (real(1) if i == m else 0) - sum(sum(gsb(j, n) * gmb(i, n) for n in range(21)) / sum(gsb(j, n) * sum(gsb(j, l) * gmb(n, l) for l in range(21)) for n in range(21)) * gsb(j, m) for j in range(i))
@table(21)
def gnb(j: Nat) -> Real:
    return sum(gsb(j, n) * sum(gsb(j, l) * gmb(n, l) for l in range(21)) for n in range(21))
assert all(0 < gna(j) for j in range(21)) and all(0 < gnb(j) for j in range(21))
@table(21, 21)
def pvd(k: Nat, l: Nat) -> Real:
    return sum(sum(sum(gsb(r, i) / sqrt(gnb(r)) * (gsb(r, k) / sqrt(gnb(r))) for r in range(21)) * pvn(i, j) for i in range(21)) * pivc(j, l) for j in range(21))
@table(21, nX, nL)
def xc(i: Nat, m: Nat, l: Nat) -> Real:
    return xraw(i, m, l) - (sum(sum(xraw(i, m, r) * oov(k, dm(i, r)) for r in range(dn(i))) * pvd(k, l) for k in range(21)) if l < 21 else 0)
@table(21, nX, nB)
def xov(i: Nat, m: Nat, a: Nat) -> Real:
    return sum(xc(i, m, l) * hov(a, dm(i, l)) for l in range(dn(i)))
@table(21, nX, 21, nX)
def sx(i: Nat, m: Nat, j: Nat, n: Nat) -> Real:
    return sum(xc(i, m, l) * xov(j, n, dm(i, l)) for l in range(dn(i)))
def hxx(i: Nat, m: Nat, n: Nat) -> Real:
    return sum(xc(i, m, l) * sum(xc(i, n, r) * hcore(dm(i, l), dm(i, r)) for r in range(dn(i))) for l in range(dn(i)))
@table(21, 21)
def hoo(i: Nat, j: Nat) -> Real:
    return sum(oc(i, a) * sum(oc(j, b) * hcore(a, b) for b in range(nD)) for a in range(nD))
def xlam(i: Nat, m: Nat) -> Real: ...
@table(21, nX)
def xkap(i: Nat, m: Nat) -> Real:
    return exp(xlam(i, m)) * sx(i, m, i, m) + 2 / exp(xlam(i, m)) * sum(xc(i, m, l) * sum(xc(i, m, r) * pkin(hp(dm(i, l)), hp(dm(i, r))) for r in range(dn(i))) for l in range(dn(i)))
def xnrm(i: Nat, m: Nat, j: Nat, n: Nat) -> Real:
    return sqrt(min(xkap(i, m) * sx(j, n, j, n), xkap(j, n) * sx(i, m, i, m)))

# The amplitudes, and their contractions.
def close(t: Nat) -> Nat: ...
def amp(t: Nat) -> Real: ...
def tt(i: Nat, m: Nat, j: Nat, n: Nat) -> Real:
    return real(0) if close(ts(i, j)) == 0 else amp(ts(i * nX + m, j * nX + n))
@table(21, nX, 21, 21, nX)
def tu(i: Nat, m: Nat, j: Nat, k: Nat, r: Nat) -> Real:
    return sum(tt(i, m, j, n) * sx(j, n, k, r) for n in range(nX))
@table(21, nX, 21, nX)
def pp(i: Nat, m: Nat, k: Nat, n: Nat) -> Real:
    return sum(tu(i, m, j, j, r) * tt(k, n, j, r) for j in range(21) for r in range(nX))
@table(21, 21, 21, nX, nX)
def ww(j: Nat, k: Nat, i: Nat, m: Nat, n: Nat) -> Real:
    return sum(tu(i, m, j, k, r) * tt(i, n, k, r) for r in range(nX))
@table(21, 21)
def hole(i: Nat, k: Nat) -> Real:
    return sum(pp(i, m, k, n) * sx(i, m, k, n) for m in range(nX) for n in range(nX))
@table(21, 21, 21, 21)
def oo(i: Nat, k: Nat, j: Nat, l: Nat) -> Real:
    return sum(tu(i, m, j, l, n) * tu(l, n, k, i, m) for m in range(nX) for n in range(nX)) - (4 * hole(i, k) if j == l else 0) + (2 * hole(k, l) if i == j else 0)

# Density fitting. Its errors have a known sign, or are bounded.
def qi(q: Nat) -> Nat: ...
def flen(j: Nat, p: Nat) -> Nat: ...
def foff(j: Nat, p: Nat) -> Nat: ...
def fidx(k: Nat) -> Nat: ...
def fval(k: Nat) -> Real: ...
def ftot(q: Nat) -> Real: ...
def focc(t: Nat, q: Nat) -> Real: ...
def eri(t: Nat, u: Nat) -> Real:
    return hd(t, 4) * hd(u, 4) * coulx(sq3(hd(t, 1) - hd(u, 1), hd(t, 2) - hd(u, 2), hd(t, 3) - hd(u, 3)), hd(t, 0) + hd(u, 0))
@table(nQ, tri(nB))
def iq(q: Nat, t: Nat) -> Real:
    return eri(qi(q), t)
@table(nQ, nQ)
def iqq(q: Nat, r: Nat) -> Real:
    return eri(qi(q), qi(r))
@table(nQ, nB, 21)
def iqo(q: Nat, a: Nat, j: Nat) -> Real:
    return sum(oc(j, b) * iq(q, ts(a, b)) for b in range(nD))
@table(nQ, 21, 21)
def ioo(q: Nat, i: Nat, j: Nat) -> Real:
    return sum(oc(i, a) * iqo(q, a, j) for a in range(nD))
@table(21, 21, nQ)
def goo(i: Nat, j: Nat, q: Nat) -> Real:
    return ioo(q, i, j) - sum(focc(ts(i, j), r) * iqq(q, r) for r in range(nQ)) / 2
def roo(i: Nat, k: Nat, j: Nat, l: Nat) -> Real:
    return sum(focc(ts(i, k), q) * goo(j, l, q) for q in range(nQ)) + sum(focc(ts(j, l), q) * goo(i, k, q) for q in range(nQ))
@table(nQ, 21, nX, 21)
def gxo(q: Nat, i: Nat, m: Nat, j: Nat) -> Real:
    return sum(xc(i, m, l) * iqo(q, dm(i, l), j) for l in range(dn(i))) - sum(fval(foff(j, i * nX + m) + k) * iqq(q, fidx(foff(j, i * nX + m) + k)) for k in range(flen(j, i * nX + m))) / 2
def rxh(i: Nat, m: Nat, j: Nat, h: Nat, n: Nat, l: Nat) -> Real:
    return sum(fval(foff(j, i * nX + m) + k) * gxo(fidx(foff(j, i * nX + m) + k), h, n, l) for k in range(flen(j, i * nX + m)))
@table(nQ, 21, nX, nL)
def iqx(q: Nat, i: Nat, n: Nat, l: Nat) -> Real:
    return sum(xc(i, n, r) * iq(q, ts(dm(i, l), dm(i, r))) for r in range(dn(i))) if l < dn(i) else 0
@table(21, nX, nX, nQ)
def ixx(i: Nat, m: Nat, n: Nat, q: Nat) -> Real:
    return sum(xc(i, m, l) * iqx(q, i, n, l) for l in range(dn(i)))
@table(tri(nB), nQ)
def iqt(t: Nat, q: Nat) -> Real:
    return iq(q, t)
@table(21, 21, nL, nL)
def vpot(i: Nat, k: Nat, l: Nat, r: Nat) -> Real:
    p = ts(i, k)
    t = ts(dm(i, l), dm(k, r))
    return sum(focc(p, q) * iqt(t, q) for q in range(nQ)) if k <= i and l < dn(i) and r < dn(k) else 0
@table(21, 21, nX, nL)
def vpx(i: Nat, k: Nat, n: Nat, l: Nat) -> Real:
    return sum(xc(k, n, r) * (vpot(i, k, l, r) if k <= i else vpot(k, i, r, l)) for r in range(dn(k)))
def gov(i: Nat, m: Nat, k: Nat, n: Nat) -> Real:
    return -tt(i, m, k, n) - (real(0) if i == k else pp(i, m, k, n))
assert psd(21 * nX, lambda x, y: gov(x // nX, x % nX, y // nX, y % nX)) and all(psd(nX, lambda m, n: pp(i, m, i, n)) for i in range(21))
wJ = par(9)
wK = par(10)
wO = par(11)
assert 0 < wJ and 0 < wK and 0 <= wO and all(sum(abs(oo(i, k, j, l)) + abs(oo(j, l, i, k)) for j in range(21) for l in range(21)) <= 2 * wO for i in range(21) for k in range(21))
eone = show(2 * sum(pp(i, m, i, n) * hxx(i, m, n) for i in range(21) for m in range(nX) for n in range(nX)) - 2 * sum(hole(i, k) * hoo(k, i) for i in range(21) for k in range(21)))
eov = show(sum(gov(i, m, k, n) * (rxh(i, m, i, k, n, k) + rxh(k, n, k, i, m, i)) for i in range(21) for m in range(nX) for k in range(21) for n in range(nX)))
eex = show(sum(real(0) if j == i else sum(pp(i, m, i, n) * (rxh(i, m, j, i, n, j) + rxh(i, n, j, i, m, j)) for m in range(nX) for n in range(nX)) for i in range(21) for j in range(21)))
emf = show(4 * sum(pp(i, m, i, n) * sum(ftot(q) * ixx(i, m, n, q) for q in range(nQ)) for i in range(21) for m in range(nX) for n in range(nX)) +
    (4 * sum(abs(pp(i, m, i, n)) * xnrm(i, m, i, n) for i in range(21) for m in range(nX) for n in range(nX))) ** 2 / (4 * wJ))
eph = show(sum(-2 * (sum(pp(j, m, k, n) * sum(xc(j, m, l) * vpx(j, k, n, l) for l in range(dn(j))) for m in range(nX) for n in range(nX)) +
        sum(ww(j, k, i, m, n) * sum(focc(ts(j, k), q) * ixx(i, m, n, q) for q in range(nQ)) for i in range(21) for m in range(nX) for n in range(nX))) +
    (-2 * (sum(abs(pp(j, m, k, n)) * xnrm(j, m, k, n) for m in range(nX) for n in range(nX)) +
        sum(abs(ww(j, k, i, m, n)) * xnrm(i, m, i, n) for i in range(21) for m in range(nX) for n in range(nX)))) ** 2 / (4 * wK) for j in range(21) for k in range(21)))
ehh = show(sum(oo(i, k, j, l) * roo(i, k, j, l) for i in range(21) for k in range(21) for j in range(21) for l in range(21)))
jfit = show(2 * sum(ftot(q) * (sum(ioo(q, j, j) for j in range(21)) - sum(ftot(r) * iqq(q, r) for r in range(nQ)) / 2) for q in range(nQ)))
kfit = show(sum(roo(j, k, j, k) for j in range(21) for k in range(21)))
tnorm = show(1 + sum(hole(i, i) for i in range(21)))

# Sums over four indices. Small terms are replaced by a bound.
@table(tri(nB))
def hz(t: Nat) -> Real:
    return hd(t, 4) * sqrt(2 / sqrt(pi * hd(t, 0)))
@table(tri(nB), 4)
def hh(t: Nat, k: Nat) -> Nat:
    return hint(hd(t, k), k)
def eub(c: Real, t: Nat, u: Nat) -> Real:
    s = hd(t, 0) + hd(u, 0)
    return (c + 0.000000000003 * abs(c)) * (hd(t, 4) * hd(u, 4) * (2.0 / sqrt(pi * s))) * fa(sq3(hd(t, 1) - hd(u, 1), hd(t, 2) - hd(u, 2), hd(t, 3) - hd(u, 3)) / s,
        (nsqd(hh(t, 1), hh(u, 1)) + nsqd(hh(t, 2), hh(u, 2)) + nsqd(hh(t, 3), hh(u, 3))) // (hh(t, 0) + hh(u, 0)))
def level(x: Real) -> Nat:
    return flo(59.99 - 3 * log(x + 1e-40), 8, 0)
def lsc(p: Nat, e: Nat, a: Nat) -> Real: ...
def dsc(a: Nat) -> Real: ...
@table(231, nL, nL)
def lamp(p: Nat, a: Nat, c: Nat) -> Real:
    return real(0) if close(p) == 0 else sum(xc(ta(p), m, a) * sum(tt(ta(p), m, tb(p), n) * xc(tb(p), n, c) for n in range(nX)) for m in range(nX))
@table(21, tri(nL))
def dp(i: Nat, t: Nat) -> Nat:
    return ts(dm(i, ta(t)), dm(i, tb(t)))
@table(231, 2, tri(nL))
def lsz(p: Nat, e: Nat, t: Nat) -> Real:
    return tm(t) * (lsc(p, e, ta(t)) * lsc(p, e, tb(t))) * hz(dp(ta(p) if e == 0 else tb(p), t))
@table(231, 2, tri(nL))
def llv(p: Nat, e: Nat, t: Nat) -> Nat:
    return level(lsz(p, e, t))
cutL = dim(31)
def ladder(p: Nat) -> Real:
    return real(0) if close(p) == 0 else sum(lsz(p, 0, t) * lsz(p, 1, u) if cutL <= llv(p, 0, t) + llv(p, 1, u) else
        eub(tm(t) * tm(u) * (0.5 * (lamp(p, ta(t), ta(u)) * lamp(p, tb(t), tb(u)) + lamp(p, ta(t), tb(u)) * lamp(p, tb(t), ta(u)))), dp(ta(p), t), dp(tb(p), u))
        for t in range(tri(dn(ta(p)))) for u in range(tri(dn(tb(p)))))
epp = show(sum(tm(p) * ladder(p) for p in range(tri(21))))
@table(nD, nD)
def dmat(a: Nat, b: Nat) -> Real:
    return sum(oc(j, a) * oc(j, b) for j in range(21))
assert 0 < tnorm and all(abs(dmat(a, b)) <= dsc(a) * dsc(b) for a in range(nD) for b in range(nD)) and all(abs(lamp(p, a, c)) <= lsc(p, 0, a) * lsc(p, 1, c) for p in range(tri(21)) for a in range(dn(ta(p))) for c in range(dn(tb(p))))
cJ = 2 + wJ / tnorm
cK = ((wK + wO) / tnorm - 1) / 2
@table(tri(nD))
def dsz(t: Nat) -> Real:
    return tm(t) * (sqrt(abs(cJ) + 2 * abs(cK)) * (dsc(ta(t)) * dsc(tb(t)))) * hz(t)
@table(tri(nD))
def dlv(t: Nat) -> Nat:
    return level(dsz(t))
cutH = dim(32)
def hterm(t: Nat, u: Nat) -> Real:
    return dsz(t) * dsz(u) if cutH <= dlv(t) + dlv(u) else eub(tm(t) * tm(u) * (cJ * (dmat(ta(t), tb(t)) * dmat(ta(u), tb(u))) +
        cK * (dmat(ta(t), ta(u)) * dmat(tb(t), tb(u)) + dmat(ta(t), tb(u)) * dmat(tb(t), ta(u)))), t, u)
ehf = show(sum(2 * sum(hterm(t, u) for u in range(t)) + hterm(t, t) for t in range(tri(nD))))
upper = show(enn + 2 * sum(hoo(i, i) for i in range(21)) + ehf + (eone - 2 * eov - 2 * eex + emf + eph + ehh + epp - wJ * jfit - (wK + wO) * kfit) / tnorm)

assert -240.3044 <= lower and upper < -232.829
```

## Proof

Comments that start with `-->` or `/->` are Lean's own output: what is new in the first goal and its hypotheses before the next tactic, apart from very long entries. In them, … is a subterm that hasn't changed since that goal or hypothesis was last shown.

```lean
/-
Bounds on the ground-state energy of C4H10O.

Lower bound. Write 1/r >= w(r) + 1/Rad(r).
* The smooth, positive definite part w is bounded by a mean field plus an uncertainty principle for collective modes.
* The rest is split into fragments by a partition of unity. Each is bounded by a finite-rank operator (inner projection),
  and that by a one-body operator, with a sum of squares (the D and G conditions).
* The resulting one-body operator is shown to be nonnegative on all Schwartz functions, with Hardy's inequality, Gaussian
  Poincare inequalities and the duality between kinetic and Coulomb energy.
Upper bound. A determinant plus opposite-spin double excitations, cut off smoothly.
-/
set_option maxHeartbeats 2000000
noncomputable section
namespace Pf
open MeasureTheory Real Finset

def HasInt {X : Type*} [MeasureSpace X] (f : X → ℝ) (v : ℝ) : Prop := Integrable f ∧ ∫ x, f x = v

section
variable {X : Type*} [MeasureSpace X] {f g : X → ℝ} {u v : ℝ}
lemma HasInt.add (h : HasInt f u) (k : HasInt g v) : HasInt (fun x => f x + g x) (u + v) :=
  ⟨h.1.add k.1, by rw [integral_add h.1 k.1, h.2, k.2]⟩
lemma HasInt.sub (h : HasInt f u) (k : HasInt g v) : HasInt (fun x => f x - g x) (u - v) :=
  ⟨h.1.sub k.1, by rw [integral_sub h.1 k.1, h.2, k.2]⟩
lemma HasInt.cmul (h : HasInt f u) (c : ℝ) : HasInt (fun x => c * f x) (c * u) :=
  ⟨h.1.const_mul c, by rw [integral_const_mul, h.2]⟩
lemma HasInt.congr (h : HasInt f u) (e : ∀ x, g x = f x) (e' : v = u) : HasInt g v := by
  rwa [funext e, e']
lemma HasInt.sum {ι : Type*} (s : Finset ι) {f : ι → X → ℝ} {u : ι → ℝ}
    (h : ∀ i ∈ s, HasInt (f i) (u i)) : HasInt (fun x => ∑ i ∈ s, f i x) (∑ i ∈ s, u i) := …  -- left out, as it's much like another proof
lemma HasInt.le (h : HasInt f u) (k : HasInt g v) (e : ∀ x, f x ≤ g x) : u ≤ v := by
  rw [← h.2, ← k.2]; exact integral_mono h.1 k.1 e
lemma HasInt.le_ae (h : HasInt f u) (k : HasInt g v) (e : ∀ᵐ x, f x ≤ g x) : u ≤ v := by
  rw [← h.2, ← k.2]; exact integral_mono_ae h.1 k.1 e
lemma HasInt.nonneg (h : HasInt f u) (e : ∀ x, 0 ≤ f x) : 0 ≤ u := by
  rw [← h.2]; exact integral_nonneg e
lemma hasInt (h : Integrable f) : HasInt f (∫ x, f x) := ⟨h, rfl⟩
end

def gs (a : ℝ) (A x : Space) : ℝ := exp (-a * ‖x - A‖ ^ 2)
def p32 (t : ℝ) : ℝ := t * √t
def nd (s : ℝ) (P x : Space) : ℝ := gs (1 / s) P x / p32 (π * s)
def mid (a : ℝ) (A : Space) (b : ℝ) (B : Space) : Space := (a / (a + b)) • A + (b / (a + b)) • B
def F (n : ℕ) (x : ℝ) : ℝ := … (left out)

lemma p32_pos {t : ℝ} (h : 0 < t) : 0 < p32 t := by unfold p32; positivity
lemma p32_mul {s : ℝ} (h : 0 ≤ s) (t : ℝ) : p32 (s * t) = p32 s * p32 t := by
  unfold p32; rw [sqrt_mul h]; ring
lemma p32_div {s : ℝ} (h : 0 ≤ s) (t : ℝ) : p32 (s / t) = p32 s / p32 t := by
  unfold p32; rw [sqrt_div h]; ring
lemma gs_pos (a A x) : 0 < gs a A x := exp_pos _
lemma gs_comm (a A x) : gs a A x = gs a x A := by simp [gs, norm_sub_rev]
lemma gs_le {a : ℝ} (h : 0 ≤ a) (A x) : gs a A x ≤ 1 := by
  rw [gs, exp_le_one_iff]; nlinarith [sq_nonneg ‖x - A‖]
lemma nd_pos {s : ℝ} (h : 0 < s) (P x) : 0 < nd s P x := div_pos (gs_pos ..) (p32_pos (by positivity))
@[fun_prop] lemma gs_cont (a A) : Continuous (gs a A) := by unfold gs; fun_prop
@[fun_prop] lemma nd_cont (a A) : Continuous (nd a A) := by unfold nd; /-> ⊢ Continuous fun x => gs (1 / a) A x / p32 (π * a) -/ fun_prop
lemma nsq (x : Space) : ‖x‖ ^ 2 = x 0 ^ 2 + x 1 ^ 2 + x 2 ^ 2 := by
  simp [EuclideanSpace.norm_sq_eq, Fin.sum_univ_three]

lemma gs_mul {a b : ℝ} (h : a + b ≠ 0) (A B x : Space) :
    gs a A x * gs b B x = gs (a * b / (a + b)) B A * gs (a + b) (mid a A b B) x := …  -- left out, as it's much like another proof

lemma int_gs {a : ℝ} (h : 0 < a) (A : Space) : HasInt (gs a A) (p32 (π / a)) := by
  have e : ∫ x, gs a A x = p32 (π / a) := by
    unfold gs
    rw [integral_sub_right_eq_self (fun x : Space => exp (-a * ‖x‖ ^ 2)), GaussianFourier.integral_rexp_neg_mul_sq_norm h,
      p32, sqrt_eq_rpow, ← rpow_one_add' (by positivity) (by norm_num)]
    norm_num
  exact ⟨Integrable.of_integral_ne_zero (e ▸ (p32_pos (by positivity)).ne'), e⟩

lemma gs_nd {a : ℝ} (h : 0 < a) (A x) : gs a A x = p32 (π / a) * nd (1 / a) A x := by
  have := p32_pos (div_pos pi_pos h)
  --> this : 0 < p32 (π / a)
  rw [nd, one_div_one_div, mul_one_div]; /-> ⊢ gs a A x = p32 (π / a) * (gs a A x / p32 (π / a)) -/ field_simp

lemma int_nd_gs {s b : ℝ} (hs : 0 < s) (hb : 0 < 1 + b * s) (P B : Space) :
    HasInt (fun x => nd s P x * gs b B x) (gs (b / (1 + b * s)) B P / p32 (1 + b * s)) := by
  have e : 1 / s + b = (1 + b * s) / s := by field_simp
  have h : 0 < 1 / s + b := by rw [e]; /-> ⊢ 0 < (1 + b * s) / s -/ positivity
  have := p32_pos (mul_pos pi_pos hs)
  --> this : 0 < p32 (π * s)
  refine ((int_gs h (mid (1 / s) P b B)).cmul (gs (1 / s * b / (1 / s + b)) B P / p32 (π * s))).congr (fun x => ?_) ?_
  --> x : Space
  --> ⊢ nd s P x * gs b B x = gs (1 / s * b / (1 / s + b)) B P / p32 (π * s) * gs (1 / s + b) (mid (1 / s) P b B) x
  · rw [nd, div_mul_eq_mul_div, gs_mul h.ne']; /-> ⊢ gs (1 / s * b / (1 / s + b)) B P * … / p32 (π * s) = gs (1 / s * b / (1 / s + b)) B P / p32 (π * s) * gs (1 / s + b) (mid (1 / s) P b B) x -/ ring
  --> ⊢ gs (b / (1 + b * s)) B P / p32 (1 + b * s) = gs (1 / s * b / (1 / s + b)) B P / p32 (π * s) * p32 (π / (1 / s + b))
  · rw [e, div_div_eq_mul_div π, p32_div (by positivity), show 1 / s * b / ((1 + b * s) / s) = b / (1 + b * s) by field_simp]
    --> ⊢ … = gs (b / (1 + b * s)) B P / p32 (π * s) * (p32 (π * s) / p32 (1 + b * s))
    rw [div_mul_div_cancel₀ this.ne']

lemma int_nd {s : ℝ} (hs : 0 < s) (P : Space) : HasInt (nd s P) 1 := by
  simpa [gs, p32] using int_nd_gs (b := 0) hs (by simp) P 0

lemma int_nd_nd {s t : ℝ} (hs : 0 < s) (ht : 0 < t) (P Q : Space) :
    HasInt (fun x => nd s P x * nd t Q x) (nd (s + t) Q P) := by
  refine ((int_nd_gs (b := 1 / t) hs (by positivity) P Q).cmul (1 / p32 (π * t))).congr (fun x => by unfold nd; ring) ?_
  --> ⊢ nd (s + t) Q P = 1 / p32 (π * t) * (gs (1 / t / (1 + 1 / t * s)) Q P / p32 (1 + 1 / t * s))
  rw [nd, show π * (s + t) = π * t * (1 + 1 / t * s) by field_simp; ring, p32_mul (by positivity),
    show 1 / t / (1 + 1 / t * s) = 1 / (s + t) by field_simp; /-> ⊢ s + t = t + s -/ ring]
  --> ⊢ gs (1 / (s + t)) Q P / (p32 (π * t) * p32 (1 + 1 / t * s)) = 1 / p32 (π * t) * (gs (1 / (s + t)) Q P / p32 (1 + 1 / t * s))
  ring

lemma tonelli {X Y : Type*} [MeasurableSpace X] [MeasurableSpace Y] {μ : Measure X} {ν : Measure Y} [SFinite μ] [SFinite ν]
    {f : X × Y → ℝ} {g : X → ℝ} (hm : Measurable f)
    (h : ∀ᵐ x ∂μ, (∀ y, 0 ≤ f (x, y)) ∧ Integrable (fun y => f (x, y)) ν ∧ ∫ y, f (x, y) ∂ν = g x) (hg : Integrable g μ) :
    Integrable f (μ.prod ν) ∧ ∫ z, f z ∂(μ.prod ν) = ∫ x, g x ∂μ := by
  have : Integrable f (μ.prod ν) := by
    refine (integrable_prod_iff hm.aestronglyMeasurable).2 ⟨h.mono fun x h => h.2.1, hg.congr (h.mono fun x h => ?_)⟩
    simp only [← h.2.2, norm_of_nonneg (h.1 _)]
  exact ⟨this, by rw [integral_prod _ this]; exact integral_congr_ae (h.mono fun x h => h.2.2)⟩

lemma int_conv {s t v : ℝ} (hs : 0 < s) (ht : 0 < t) (P Q : Space) {f : Space → ℝ} (hm : Measurable f) (h0 : ∀ x, 0 ≤ f x)
    (h : HasInt (fun r => nd (s + t) (P - Q) r * f r) v) :
    HasInt (fun z : Space × Space => nd s P z.1 * nd t Q z.2 * f (z.1 - z.2)) v := by
  have k := tonelli (μ := volume) (ν := volume) (f := fun z : Space × Space => nd s P (z.1 + z.2) * nd t Q z.2 * f z.1)
    (by fun_prop) (.of_forall fun r => ⟨fun y => mul_nonneg (mul_pos (nd_pos hs ..) (nd_pos ht ..)).le (h0 _),
      ((int_nd_nd hs ht (P - r) Q).cmul (f r)).congr (fun y => by
        --> r y : Space
        --> ⊢ nd s P ((r, y).1 + (r, y).2) * nd t Q (r, y).2 * f (r, y).1 = f r * (nd s (P - r) y * nd t Q y)
        simp only [nd, gs, show r + y - P = y - (P - r) by abel]; ring) (by
        --> r : Space  ⊢ nd (s + t) (P - Q) r * f r = f r * nd (s + t) Q (P - r)
        simp only [nd, gs, show P - r - Q = -(r - (P - Q)) by abel, norm_neg]; ring)⟩) h.1
  --> k : Integrable (fun z => nd s P (z.1 + z.2) * nd t Q z.2 * f z.1) (volume.prod volume) ∧ ∫ (z : Space × Space), nd s P (z.1 + z.2) * nd t Q z.2 * f z.1 ∂volume.prod volume = ∫ (x : Space), nd (s + t) (P - Q) x * f x
  have m := measurePreserving_sub_prod (volume : Measure Space) volume
  --> m : MeasurePreserving (fun z => (z.1 - z.2, z.2)) (volume.prod volume) (volume.prod volume)
  refine ⟨by simpa [Function.comp_def] using! m.integrable_comp_of_integrable k.1, ?_⟩
  --> ⊢ ∫ (x : Space × Space), (fun z => nd s P z.1 * nd t Q z.2 * f (z.1 - z.2)) x = v
  rw [← h.2, ← k.2, ← m.map_eq, integral_map m.aemeasurable (Measurable.aestronglyMeasurable (by fun_prop))]
  --> ⊢ … = ∫ (x : Space × Space), nd s P ((x.1 - x.2, x.2).1 + (x.1 - x.2, x.2).2) * nd t Q (x.1 - x.2, x.2).2 * f (x.1 - x.2, x.2).1 ∂volume.prod volume
  simp; /-> ⊢ ∫ (x : Space × Space), nd s P x.1 * nd t Q x.2 * f (x.1 - x.2) = ∫ (x : Space × Space), nd s P x.1 * nd t Q x.2 * f (x.1 - x.2) ∂volume.prod volume -/ rfl

def Mo : ℕ → ℝ → ℝ → ℝ
  | 0, _, _ => 1
  | 1, t, s => t + 3 / 2 * s
  | 2, t, s => t * t + 5 * t * s + 15 / 4 * s * s
  | _, t, s => t * t * t + 21 / 2 * t * t * s + 105 / 4 * t * s * s + 105 / 8 * s * s * s

open ProbabilityTheory in
lemma int_mom {s : ℝ} (hs : 0 < s) (P : Space) (n : ℕ) (hn : n ≤ 3) : ∀ b : ℝ, 0 < 1 - b * s →
    HasInt (fun x => nd s P x * ((‖x‖ ^ 2) ^ n * exp (b * ‖x‖ ^ 2)))
      (exp (b * (1 - b * s)⁻¹ * ‖P‖ ^ 2) * p32 (1 - b * s)⁻¹ * Mo n (‖P‖ ^ 2 * (1 - b * s)⁻¹ ^ 2) (s * (1 - b * s)⁻¹)) := by
  let μ : Measure Space := volume.withDensity fun x => (nd s P x).toNNReal
  have hm : Measurable fun x => (nd s P x).toNNReal := by fun_prop
  have I (g : Space → ℝ) : Integrable g μ ↔ Integrable fun x => nd s P x * g x := by
    simp [μ, integrable_withDensity_iff_integrable_smul hm, NNReal.smul_def, (nd_pos hs P _).le]
  have J (g : Space → ℝ) : ∫ x, g x ∂μ = ∫ x, nd s P x * g x := by
    simp [μ, integral_withDensity_eq_integral_smul hm, NNReal.smul_def, (nd_pos hs P _).le]
  have o : IsOpen {b : ℝ | 0 < 1 - b * s} := isOpen_lt (by fun_prop) (by fun_prop)
  have K : {b : ℝ | 0 < 1 - b * s} ⊆ interior (integrableExpSet (fun x : Space => ‖x‖ ^ 2) μ) :=
    interior_maximal (fun b hb => (I _).2 (by
      --> b : ℝ;  hb : b ∈ {b | 0 < 1 - b * s}
      --> ⊢ Integrable (fun x => nd s P x * rexp (b * (fun x => ‖x‖ ^ 2) x)) ℙ
      simpa [gs] using (int_nd_gs (b := -b) hs (by simpa using hb) P 0).1)) o
  induction n with
  | zero =>
    --> hn : 0 ≤ 3
    --> ⊢ ∀ (b : ℝ), 0 < 1 - b * s → HasInt (fun x => nd s P x * ((‖x‖ ^ 2) ^ 0 * rexp (b * ‖x‖ ^ 2))) (… * Mo 0 (‖P‖ ^ 2 * (1 - b * s)⁻¹ ^ 2) (s * (1 - b * s)⁻¹))
    intro b hb
    --> b : ℝ;  hb : 0 < 1 - b * s
    refine (int_nd_gs (b := -b) hs (by simpa using hb) P 0).congr (by simp [gs]) ?_
    --> ⊢ … * … = gs (-b / (1 + -b * s)) 0 P / p32 (1 + -b * s)
    simp [Mo, gs, p32, div_eq_mul_inv, sub_eq_add_neg]; /-> ⊢ (1 + -(b * s))⁻¹ * (√(1 + -(b * s)))⁻¹ = (√(1 + -(b * s)))⁻¹ * (1 + -(b * s))⁻¹ -/ ring
  | succ n ih =>
    --> ih : n ≤ 3 → ∀ (b : ℝ), 0 < 1 - b * s → HasInt (fun x => nd s P x * ((‖x‖ ^ 2) ^ n * rexp (b * ‖x‖ ^ 2))) (rexp (b * (1 - b * s)⁻¹ * ‖P‖ ^ 2) * p32 (1 - b * s)⁻¹ * Mo n (‖P‖ ^ 2 * (1 - b * s)⁻¹ ^ 2) (s * (1 - b * s)⁻¹))
    --> hn : n + 1 ≤ 3
    --> ⊢ ∀ (b : ℝ), 0 < 1 - b * s → HasInt (fun x => nd s P x * ((‖x‖ ^ 2) ^ (n + 1) * rexp (b * ‖x‖ ^ 2))) (… * Mo (n + 1) (‖P‖ ^ 2 * (1 - b * s)⁻¹ ^ 2) (s * (1 - b * s)⁻¹))
    intro b hb
    --> b : ℝ;  hb : 0 < 1 - b * s
    refine ⟨(I _).1 (integrable_pow_mul_exp_of_mem_interior_integrableExpSet (K hb) _), ?_⟩
    --> ⊢ ∫ (x : Space), … x = … * …
    rw [← J]
    --> ⊢ ∫ (x : Space), (‖x‖ ^ 2) ^ (n + 1) * rexp (b * ‖x‖ ^ 2) ∂μ = …
    generalize ‖P‖ ^ 2 = t at *
    --> t : ℝ
    --> ih : n ≤ 3 → ∀ (b : ℝ), 0 < 1 - b * s → HasInt … (rexp (b * (1 - b * s)⁻¹ * t) * p32 (1 - b * s)⁻¹ * Mo n (t * (1 - b * s)⁻¹ ^ 2) (s * (1 - b * s)⁻¹))
    --> ⊢ … = rexp (b * (1 - b * s)⁻¹ * t) * p32 (1 - b * s)⁻¹ * Mo (n + 1) (t * (1 - b * s)⁻¹ ^ 2) (s * (1 - b * s)⁻¹)
    have d1 := (hasDerivAt_integral_pow_mul_exp_real (K hb) n).congr_of_eventuallyEq
      (Filter.eventually_of_mem (o.mem_nhds hb) fun c hc => ((J _).trans (ih (by omega) c hc).2).symm)
    --> d1 : HasDerivAt (fun c => rexp (c * (1 - c * s)⁻¹ * t) * p32 (1 - c * s)⁻¹ * Mo n (t * (1 - c * s)⁻¹ ^ 2) (s * (1 - c * s)⁻¹)) (∫ (x : Space), (fun ω => (‖ω‖ ^ 2) ^ (n + 1) * rexp (b * ‖ω‖ ^ 2)) x ∂μ) b
    have du : HasDerivAt (fun b => (1 - b * s)⁻¹) (s * (1 - b * s)⁻¹ ^ 2) b :=
      ((((hasDerivAt_id' b).mul_const s).const_sub 1).inv hb.ne').congr_deriv (by field_simp)
    have dM (u : ℝ) : ∃ d, HasDerivAt (fun u => Mo n (t * u ^ 2) (s * u)) d u ∧
        Mo (n + 1) (t * u ^ 2) (s * u) = (t * u ^ 2 + 3 / 2 * s * u) * Mo n (t * u ^ 2) (s * u) + d * s * u ^ 2 := by
      have a := (hasDerivAt_pow 2 u).const_mul t
      --> a : HasDerivAt (fun y => t * y ^ 2) (t * (↑2 * u ^ (2 - 1))) u
      have c := (hasDerivAt_id' u).const_mul s
      --> c : HasDerivAt (fun y => s * y) (s * 1) u
      obtain rfl | rfl | rfl : n = 0 ∨ n = 1 ∨ n = 2 := by omega
      --> ⊢ ∃ d, HasDerivAt (fun u => Mo 0 (t * u ^ 2) (s * u)) d u ∧ Mo (0 + 1) (t * u ^ 2) (s * u) = (t * u ^ 2 + 3 / 2 * s * u) * Mo 0 (t * u ^ 2) (s * u) + d * s * u ^ 2
      · exact ⟨_, hasDerivAt_const u (1 : ℝ), by simp only [Mo]; /-> ⊢ t * u ^ 2 + 3 / 2 * (s * u) = (t * u ^ 2 + 3 / 2 * s * u) * 1 + 0 * s * u ^ 2 -/ ring⟩
      --> ⊢ ∃ d, HasDerivAt (fun u => Mo 1 (t * u ^ 2) (s * u)) d u ∧ Mo (1 + 1) (t * u ^ 2) (s * u) = (t * u ^ 2 + 3 / 2 * s * u) * Mo 1 (t * u ^ 2) (s * u) + d * s * u ^ 2
      · exact ⟨_, a.add (c.const_mul _), by simp [Mo]; /-> ⊢ t * u ^ 2 * (t * u ^ 2) + 5 * (t * u ^ 2) * (s * u) + 15 / 4 * (s * u) * (s * u) = (t * u ^ 2 + 3 / 2 * s * u) * (t * u ^ 2 + 3 / 2 * (s * u)) + (t * (2 * u) + 3 / 2 * s) * s * u ^ 2 -/ ring⟩
      --> ⊢ ∃ d, HasDerivAt (fun u => Mo 2 (t * u ^ 2) (s * u)) d u ∧ Mo (2 + 1) (t * u ^ 2) (s * u) = (t * u ^ 2 + 3 / 2 * s * u) * Mo 2 (t * u ^ 2) (s * u) + d * s * u ^ 2
      · exact ⟨_, ((a.mul a).add ((a.const_mul _).mul c)).add ((c.const_mul _).mul c), by simp [Mo]; ring⟩
    obtain ⟨d, hd, e⟩ := dM (1 - b * s)⁻¹
    --> d : ℝ;  hd : HasDerivAt (fun u => Mo n (t * u ^ 2) (s * u)) d (1 - b * s)⁻¹
    --> e : Mo (n + 1) (t * (1 - b * s)⁻¹ ^ 2) (s * (1 - b * s)⁻¹) = (t * (1 - b * s)⁻¹ ^ 2 + 3 / 2 * s * (1 - b * s)⁻¹) * Mo n (t * (1 - b * s)⁻¹ ^ 2) (s * (1 - b * s)⁻¹) + d * s * (1 - b * s)⁻¹ ^ 2
    have hu := inv_pos.2 hb
    --> hu : 0 < (1 - b * s)⁻¹
    have e2 : (1 - b * s)⁻¹ * (1 - b * s) = 1 := inv_mul_cancel₀ hb.ne'
    refine (d1.unique (((((hasDerivAt_id' b).fun_mul du).mul_const t).exp.fun_mul (du.fun_mul (du.sqrt hu.ne'))).fun_mul (by exact hd.comp b du : HasDerivAt (fun c => Mo n (t * (1 - c * s)⁻¹ ^ 2) (s * (1 - c * s)⁻¹)) (d * (s * (1 - b * s)⁻¹ ^ 2)) b))).trans ?_
    --> ⊢ (rexp (b * (1 - b * s)⁻¹ * t) * ((1 * (1 - b * s)⁻¹ + b * (s * (1 - b * s)⁻¹ ^ 2)) * t) * ((1 - b * s)⁻¹ * √(1 - b * s)⁻¹) + rexp (b * (1 - b * s)⁻¹ * t) * (s * (1 - b * s)⁻¹ ^ 2 * √(1 - b * s)⁻¹ + (1 - b * s)⁻¹ * (s * (1 - b * s)⁻¹ ^ 2 / (2 * √(1 - b * s)⁻¹)))) * Mo n (t * (1 - b * s)⁻¹ ^ 2) (s * (1 - b * s)⁻¹) + rexp (b * (1 - b * s)⁻¹ * t) * ((1 - b * s)⁻¹ * √(1 - b * s)⁻¹) * (d * (s * (1 - b * s)⁻¹ ^ 2)) = …
    rw [e]; simp only [p32, Function.comp]
    --> ⊢ … = rexp (b * (1 - b * s)⁻¹ * t) * ((1 - b * s)⁻¹ * √(1 - b * s)⁻¹) * ((t * (1 - b * s)⁻¹ ^ 2 + 3 / 2 * s * (1 - b * s)⁻¹) * Mo n (t * (1 - b * s)⁻¹ ^ 2) (s * (1 - b * s)⁻¹) + d * s * (1 - b * s)⁻¹ ^ 2)
    generalize (1 - b * s)⁻¹ = u at *
    --> u : ℝ;  du : HasDerivAt (fun b => (1 - b * s)⁻¹) (s * u ^ 2) b
    --> hd : HasDerivAt (fun u => Mo n (t * u ^ 2) (s * u)) d u
    --> e : Mo (n + 1) (t * u ^ 2) (s * u) = (t * u ^ 2 + 3 / 2 * s * u) * Mo n (t * u ^ 2) (s * u) + d * s * u ^ 2
    --> hu : 0 < u;  e2 : u * (1 - b * s) = 1
    --> ⊢ (rexp (b * u * t) * ((1 * u + b * (s * u ^ 2)) * t) * (u * √u) + rexp (b * u * t) * (s * u ^ 2 * √u + u * (s * u ^ 2 / (2 * √u)))) * Mo n (t * u ^ 2) (s * u) + rexp (b * u * t) * (u * √u) * (d * (s * u ^ 2)) = rexp (b * u * t) * (u * √u) * ((t * u ^ 2 + 3 / 2 * s * u) * Mo n (t * u ^ 2) (s * u) + d * s * u ^ 2)
    rw [show 1 * u + b * (s * u ^ 2) = u ^ 2 by linear_combination (-u) * e2,
      show s * u ^ 2 / (2 * √u) = s * u / 2 * (u / √u) by ring, div_sqrt]
    --> ⊢ (rexp (b * u * t) * (u ^ 2 * t) * (u * √u) + rexp (b * u * t) * (s * u ^ 2 * √u + u * (s * u / 2 * √u))) * Mo n (t * u ^ 2) (s * u) + … = …
    ring

lemma int_even {s : ℝ} (hs : 0 < s) (P : Space) (n : ℕ) (hn : n ≤ 3) :
    HasInt (fun x => nd s P x * (‖x‖ ^ 2) ^ n) (Mo n (‖P‖ ^ 2) s) := by
  simpa [p32] using int_mom hs P n hn 0 (by simp)

lemma inv_rep {s r : ℝ} (hs : 0 < s) (hr : 0 ≤ r) :
    ∫ v in Set.Ioo (0:ℝ) 1, 2 / √(π * s) * p32 (1 - v ^ 2)⁻¹ * exp (-(v ^ 2 / (s * (1 - v ^ 2))) * r ^ 2) = 1 / r := by
  have pos (v : ℝ) (hv : v ∈ Set.Ioo (0:ℝ) 1) : 0 < 1 - v ^ 2 := by nlinarith [hv.1, hv.2]
  have im : (fun v : ℝ => v / √(1 - v ^ 2)) '' Set.Ioo 0 1 = Set.Ioi 0 := by
    ext t; constructor
    --> t : ℝ  ⊢ t ∈ (fun v => v / √(1 - v ^ 2)) '' Set.Ioo 0 1 → t ∈ Set.Ioi 0
    · rintro ⟨v, hv, rfl⟩; /-> v : ℝ;  hv : v ∈ Set.Ioo 0 1  ⊢ (fun v => v / √(1 - v ^ 2)) v ∈ Set.Ioi 0 -/ exact div_pos hv.1 (sqrt_pos.2 (pos v hv))
    --> t : ℝ  ⊢ t ∈ Set.Ioi 0 → t ∈ (fun v => v / √(1 - v ^ 2)) '' Set.Ioo 0 1
    · intro (ht : 0 < t)
      --> ht : 0 < t
      refine ⟨t / √(1 + t ^ 2), ⟨by positivity, (div_lt_one (by positivity)).2 (lt_sqrt_of_sq_lt (by linarith))⟩, ?_⟩
      --> ⊢ (fun v => v / √(1 - v ^ 2)) (t / √(1 + t ^ 2)) = t
      dsimp only
      --> ⊢ t / √(1 + t ^ 2) / √(1 - (t / √(1 + t ^ 2)) ^ 2) = t
      rw [div_pow, sq_sqrt (by positivity), show 1 - t ^ 2 / (1 + t ^ 2) = (1 + t ^ 2)⁻¹ by field_simp; ring, sqrt_inv]
      --> ⊢ t / √(1 + t ^ 2) / (√(1 + t ^ 2))⁻¹ = t
      field_simp
  have := integral_image_eq_integral_abs_deriv_smul (f := fun v : ℝ => v / √(1 - v ^ 2)) (f' := fun v => p32 (1 - v ^ 2)⁻¹)
    (measurableSet_Ioo (a := 0) (b := 1)) (fun v hv => by
      --> v : ℝ;  hv : v ∈ Set.Ioo 0 1
      --> ⊢ HasDerivWithinAt (fun v => v / √(1 - v ^ 2)) (p32 (1 - v ^ 2)⁻¹) (Set.Ioo 0 1) v
      have p := pos v hv
      --> p : 0 < 1 - v ^ 2
      refine (((hasDerivAt_id' v).fun_div (((hasDerivAt_pow 2 v).const_sub 1).sqrt p.ne') (sqrt_pos.2 p).ne').congr_deriv ?_).hasDerivWithinAt
      --> ⊢ (1 * √(1 - v ^ 2) - v * (-(↑2 * v ^ (2 - 1)) / (2 * √(1 - v ^ 2)))) / √(1 - v ^ 2) ^ 2 = p32 (1 - v ^ 2)⁻¹
      rw [p32, sqrt_inv]; field_simp; rw [sq_sqrt p.le]; push_cast; /-> ⊢ (1 - v ^ 2) * ((1 - v ^ 2) * 2 - -(v * 2 * v ^ 1)) = (1 - v ^ 2) * 2 -/ ring)
    (StrictMonoOn.injOn fun a ha b hb h => div_lt_div₀ h (sqrt_le_sqrt (by nlinarith [ha.1])) hb.1.le (sqrt_pos.2 (pos b hb)))
    (fun t => 2 / √(π * s) * exp (-(r ^ 2 / s) * t ^ 2))
  --> this : ∫ (x : ℝ) in (fun v => v / √(1 - v ^ 2)) '' Set.Ioo 0 1, 2 / √(π * s) * rexp (-(r ^ 2 / s) * x ^ 2) = ∫ (x : ℝ) in Set.Ioo 0 1, |p32 (1 - x ^ 2)⁻¹| • (2 / √(π * s) * rexp (-(r ^ 2 / s) * (x / √(1 - x ^ 2)) ^ 2))
  rw [im, integral_const_mul, integral_gaussian_Ioi, div_div_eq_mul_div, sqrt_div (by positivity), sqrt_sq hr] at this
  --> this : 2 / √(π * s) * (√(π * s) / r / 2) = …
  refine Eq.trans (setIntegral_congr_fun measurableSet_Ioo fun v hv => ?_) (this.symm.trans (by field_simp))
  --> v : ℝ;  hv : v ∈ Set.Ioo 0 1
  --> ⊢ … = |p32 (1 - v ^ 2)⁻¹| • (2 / √(π * s) * rexp (-(r ^ 2 / s) * (v / √(1 - v ^ 2)) ^ 2))
  have p := pos v hv
  --> p : 0 < 1 - v ^ 2
  simp only [abs_of_pos (p32_pos (inv_pos.2 p)), smul_eq_mul, div_pow, sq_sqrt p.le]
  --> ⊢ … = p32 (1 - v ^ 2)⁻¹ * (2 / √(π * s) * rexp (-(r ^ 2 / s) * (v ^ 2 / (1 - v ^ 2))))
  rw [show -(r ^ 2 / s) * (v ^ 2 / (1 - v ^ 2)) = -(v ^ 2 / (s * (1 - v ^ 2))) * r ^ 2 by field_simp]; /-> ⊢ … = p32 (1 - v ^ 2)⁻¹ * (2 / √(π * s) * rexp (-(v ^ 2 / (s * (1 - v ^ 2))) * r ^ 2)) -/ ring

lemma int_odd {s : ℝ} (hs : 0 < s) (P : Space) (n : ℕ) (hn : n ≤ 2) :
    HasInt (fun x => nd s P x * ((‖x‖ ^ 2) ^ n / ‖x‖))
      (2 / √(π * s) * ∫ v in (0:ℝ)..1, exp (-(‖P‖ ^ 2 / s) * v ^ 2) * Mo n (‖P‖ ^ 2 * (1 - v ^ 2) ^ 2) (s * (1 - v ^ 2))) := by
  have k := tonelli (μ := volume.restrict (Set.Ioo (0:ℝ) 1)) (ν := volume)
    (f := fun z : ℝ × Space => nd s P z.2 * (‖z.2‖ ^ 2) ^ n * (2 / √(π * s) * p32 (1 - z.1 ^ 2)⁻¹ * exp (-(z.1 ^ 2 / (s * (1 - z.1 ^ 2))) * ‖z.2‖ ^ 2)))
    (g := fun v => 2 / √(π * s) * (exp (-(‖P‖ ^ 2 / s) * v ^ 2) * Mo n (‖P‖ ^ 2 * (1 - v ^ 2) ^ 2) (s * (1 - v ^ 2))))
    (by unfold p32; fun_prop) ((ae_restrict_mem measurableSet_Ioo).mono fun v hv => by
      --> v : ℝ;  hv : v ∈ Set.Ioo 0 1  ⊢ (long)
      have p : 0 < 1 - v ^ 2 := by nlinarith [hv.1, hv.2]
      have e : 1 - -(v ^ 2 / (s * (1 - v ^ 2))) * s = (1 - v ^ 2)⁻¹ := by field_simp; /-> ⊢ 1 - v ^ 2 - -v ^ 2 = 1 -/ ring
      refine ⟨fun y => by have := nd_pos hs P y; have := p32_pos (inv_pos.2 p); dsimp only; positivity, ?_⟩
      --> ⊢ Integrable (fun y => nd s P (v, y).2 * (‖(v, y).2‖ ^ 2) ^ n * (2 / √(π * s) * p32 (1 - (v, y).1 ^ 2)⁻¹ * rexp (-((v, y).1 ^ 2 / (s * (1 - (v, y).1 ^ 2))) * ‖(v, y).2‖ ^ 2))) volume ∧ ∫ (y : Space), nd s P (v, y).2 * (‖(v, y).2‖ ^ 2) ^ n * (2 / √(π * s) * p32 (1 - (v, y).1 ^ 2)⁻¹ * rexp (-((v, y).1 ^ 2 / (s * (1 - (v, y).1 ^ 2))) * ‖(v, y).2‖ ^ 2)) = 2 / √(π * s) * (rexp (-(‖P‖ ^ 2 / s) * v ^ 2) * …)
      refine ((int_mom hs P n (by omega) _ (e ▸ inv_pos.2 p)).cmul (2 / √(π * s) * p32 (1 - v ^ 2)⁻¹)).congr (fun x => by ring) ?_
      --> ⊢ … = 2 / √(π * s) * p32 (1 - v ^ 2)⁻¹ * (rexp (-(v ^ 2 / (s * (1 - v ^ 2))) * (1 - -(v ^ 2 / (s * (1 - v ^ 2))) * s)⁻¹ * ‖P‖ ^ 2) * p32 (1 - -(v ^ 2 / (s * (1 - v ^ 2))) * s)⁻¹ * Mo n (‖P‖ ^ 2 * (1 - -(v ^ 2 / (s * (1 - v ^ 2))) * s)⁻¹ ^ 2) (s * (1 - -(v ^ 2 / (s * (1 - v ^ 2))) * s)⁻¹))
      rw [e, inv_inv, show -(v ^ 2 / (s * (1 - v ^ 2))) * (1 - v ^ 2) * ‖P‖ ^ 2 = -(‖P‖ ^ 2 / s) * v ^ 2 by field_simp]
      --> ⊢ … = 2 / √(π * s) * p32 (1 - v ^ 2)⁻¹ * (rexp (-(‖P‖ ^ 2 / s) * v ^ 2) * p32 (1 - v ^ 2) * Mo n (‖P‖ ^ 2 * (1 - v ^ 2) ^ 2) (s * (1 - v ^ 2)))
      simp only [p32, sqrt_inv]; /-> ⊢ … = 2 / √(π * s) * ((1 - v ^ 2)⁻¹ * (√(1 - v ^ 2))⁻¹) * (rexp (-(‖P‖ ^ 2 / s) * v ^ 2) * ((1 - v ^ 2) * √(1 - v ^ 2)) * …) -/ field_simp)
    ((Continuous.integrableOn_Icc (by interval_cases n <;> simp only [Mo] <;> fun_prop)).mono_set Set.Ioo_subset_Icc_self)
  refine (hasInt k.1.integral_prod_right).congr (fun x => ?_) ?_
  --> x : Space
  --> ⊢ nd s P x * ((‖x‖ ^ 2) ^ n / ‖x‖) = ∫ (x_1 : ℝ) in Set.Ioo 0 1, nd s P (x_1, x).2 * (‖(x_1, x).2‖ ^ 2) ^ n * (2 / √(π * s) * p32 (1 - (x_1, x).1 ^ 2)⁻¹ * rexp (-((x_1, x).1 ^ 2 / (s * (1 - (x_1, x).1 ^ 2))) * ‖(x_1, x).2‖ ^ 2))
  · simp only [integral_const_mul, inv_rep hs (norm_nonneg x)]; /-> ⊢ nd s P x * ((‖x‖ ^ 2) ^ n / ‖x‖) = nd s P x * (‖x‖ ^ 2) ^ n * (1 / ‖x‖) -/ ring
  --> ⊢ 2 / √(π * s) * … = ∫ (x : Space), ∫ (x_1 : ℝ) in Set.Ioo 0 1, nd s P (x_1, x).2 * (‖(x_1, x).2‖ ^ 2) ^ n * (2 / √(π * s) * p32 (1 - (x_1, x).1 ^ 2)⁻¹ * rexp (-((x_1, x).1 ^ 2 / (s * (1 - (x_1, x).1 ^ 2))) * ‖(x_1, x).2‖ ^ 2))
  · rw [← integral_prod_symm _ k.1, k.2, integral_const_mul, intervalIntegral.integral_of_le zero_le_one, integral_Ioc_eq_integral_Ioo]

def coul (t s : ℝ) : ℝ := 2 / √(π * s) * F 0 (t / s)

lemma int_coul {s : ℝ} (hs : 0 < s) (P : Space) : HasInt (fun x => nd s P x * (1 / ‖x‖)) (coul (‖P‖ ^ 2) s) := by
  simpa [Mo, coul, F] using int_odd hs P 0 (by norm_num)

lemma int_nuc {s : ℝ} (hs : 0 < s) (P R : Space) : HasInt (fun x => nd s P x * (1 / ‖x - R‖)) (coul (‖P - R‖ ^ 2) s) := by
  have h := int_coul hs (P - R)
  --> h : HasInt (fun x => nd s (P - R) x * (1 / ‖x‖)) (coul (‖P - R‖ ^ 2) s)
  exact HasInt.congr ⟨h.1.comp_sub_right R, (integral_sub_right_eq_self _ R).trans h.2⟩ (fun x => by simp [nd, gs]) rfl

lemma int_ee {s t : ℝ} (hs : 0 < s) (ht : 0 < t) (P Q : Space) :
    HasInt (fun z : Space × Space => nd s P z.1 * nd t Q z.2 * (1 / ‖z.1 - z.2‖)) (coul (‖P - Q‖ ^ 2) (s + t)) :=
  int_conv (f := fun x => 1 / ‖x‖) hs ht P Q (by fun_prop) (fun x => by positivity) (int_coul (by positivity) _)

lemma boys_red (T c a1 a3 a5 a7 : ℝ) (g : ℝ → ℝ)
    (h : ∀ v, g v = c + (a1 + 3 * a3 * v ^ 2 + 5 * a5 * v ^ 4 + 7 * a7 * v ^ 6) - 2 * T * v * (a1 * v + a3 * v ^ 3 + a5 * v ^ 5 + a7 * v ^ 7)) :
    ∫ v in (0:ℝ)..1, exp (-T * v ^ 2) * g v = c * F 0 T + (a1 + a3 + a5 + a7) * exp (-T) := by
  have hg : Continuous g := by rw [funext h]; /-> ⊢ Continuous fun x => c + (a1 + 3 * a3 * x ^ 2 + 5 * a5 * x ^ 4 + 7 * a7 * x ^ 6) - 2 * T * x * (a1 * x + a3 * x ^ 3 + a5 * x ^ 5 + a7 * x ^ 7) -/ fun_prop
  have := intervalIntegral.integral_eq_sub_of_hasDerivAt (a := 0) (b := 1)
    (f' := fun v => exp (-T * v ^ 2) * g v - c * exp (-T * v ^ 2)) (fun v _ =>
      (((hasDerivAt_pow 2 v).const_mul (-T)).exp.fun_mul (((((hasDerivAt_id' v).const_mul a1).fun_add ((hasDerivAt_pow 3 v).const_mul a3)).fun_add
        ((hasDerivAt_pow 5 v).const_mul a5)).fun_add ((hasDerivAt_pow 7 v).const_mul a7))).congr_deriv (by rw [h]; simp; /-> v : ℝ;  x✝ : v ∈ Set.uIcc 0 1  ⊢ -(rexp (-(T * v ^ 2)) * (T * (2 * v)) * (a1 * v + a3 * v ^ 3 + a5 * v ^ 5 + a7 * v ^ 7)) + rexp (-(T * v ^ 2)) * (a1 + a3 * (3 * v ^ 2) + a5 * (5 * v ^ 4) + a7 * (7 * v ^ 6)) = rexp (-(T * v ^ 2)) * (c + (a1 + 3 * a3 * v ^ 2 + 5 * a5 * v ^ 4 + 7 * a7 * v ^ 6) - 2 * T * v * (a1 * v + a3 * v ^ 3 + a5 * v ^ 5 + a7 * v ^ 7)) - c * rexp (-(T * v ^ 2)) -/ ring))
    (Continuous.intervalIntegrable (by fun_prop) _ _)
  --> this : ∫ (y : ℝ) in 0..1, rexp (-T * y ^ 2) * g y - c * rexp (-T * y ^ 2) = rexp (-T * 1 ^ 2) * (a1 * 1 + a3 * 1 ^ 3 + a5 * 1 ^ 5 + a7 * 1 ^ 7) - rexp (-T * 0 ^ 2) * (a1 * 0 + a3 * 0 ^ 3 + a5 * 0 ^ 5 + a7 * 0 ^ 7)
  rw [intervalIntegral.integral_sub (Continuous.intervalIntegrable (by fun_prop) _ _) (Continuous.intervalIntegrable (by fun_prop) _ _)] at this
  --> this : (∫ (x : ℝ) in 0..1, rexp (-T * x ^ 2) * g x) - ∫ (x : ℝ) in 0..1, c * rexp (-T * x ^ 2) = …
  simp [F] at this ⊢
  --> this : (∫ (x : ℝ) in 0..1, rexp (-(T * x ^ 2)) * g x) - c * ∫ (x : ℝ) in 0..1, rexp (-(T * x ^ 2)) = rexp (-T) * (a1 + a3 + a5 + a7)
  --> ⊢ ∫ (v : ℝ) in 0..1, rexp (-(T * v ^ 2)) * g v = (c * ∫ (t : ℝ) in 0..1, rexp (-(T * t ^ 2))) + (a1 + a3 + a5 + a7) * rexp (-T)
  linarith

def Rad (k0 k1 k2 k3 r : ℝ) : ℝ := r + k0 * r ^ 3 + k1 * r ^ 2 + k2 * r ^ 4 + k3 * r ^ 6
def RA (k0 t s : ℝ) : ℝ := (2 * t + s + k0 * (2 * t * t + 6 * t * s + 3 / 2 * s * s)) / √(π * s)
def RB (k0 k1 k2 k3 t s : ℝ) : ℝ :=
  s * (1 + k0 * (t + 5 / 2 * s)) * exp (-(t / s)) / √(π * s) + k1 * Mo 1 t s + k2 * Mo 2 t s + k3 * Mo 3 t s

lemma int_Rad1 {s : ℝ} (hs : 0 < s) (P : Space) (k0 k1 k2 k3 : ℝ) :
    HasInt (fun x => nd s P x * Rad k0 k1 k2 k3 ‖x‖) (RA k0 (‖P‖ ^ 2) s * F 0 (‖P‖ ^ 2 / s) + RB k0 k1 k2 k3 (‖P‖ ^ 2) s) := by
  refine (((((int_odd hs P 1 (by norm_num)).add ((int_odd hs P 2 le_rfl).cmul k0)).add ((int_even hs P 1 (by norm_num)).cmul k1)).add
    ((int_even hs P 2 (by norm_num)).cmul k2)).add ((int_even hs P 3 le_rfl).cmul k3)).congr (fun x => ?_) ?_
  --> x : Space
  --> ⊢ nd s P x * Rad k0 k1 k2 k3 ‖x‖ = nd s P x * ((‖x‖ ^ 2) ^ 1 / ‖x‖) + k0 * (nd s P x * ((‖x‖ ^ 2) ^ 2 / ‖x‖)) + k1 * (nd s P x * (‖x‖ ^ 2) ^ 1) + k2 * (nd s P x * (‖x‖ ^ 2) ^ 2) + k3 * (nd s P x * (‖x‖ ^ 2) ^ 3)
  · unfold Rad; by_cases h : ‖x‖ = 0
    --> h : ‖x‖ = 0  ⊢ nd s P x * (‖x‖ + k0 * ‖x‖ ^ 3 + k1 * ‖x‖ ^ 2 + k2 * ‖x‖ ^ 4 + k3 * ‖x‖ ^ 6) = …
    · simp [h]
    --> h : ¬‖x‖ = 0  ⊢ nd s P x * (‖x‖ + k0 * ‖x‖ ^ 3 + k1 * ‖x‖ ^ 2 + k2 * ‖x‖ ^ 4 + k3 * ‖x‖ ^ 6) = …
    · field_simp
  --> ⊢ … + RB k0 k1 k2 k3 (‖P‖ ^ 2) s = (2 / √(π * s) * ∫ (v : ℝ) in 0..1, rexp (-(‖P‖ ^ 2 / s) * v ^ 2) * Mo 1 (‖P‖ ^ 2 * (1 - v ^ 2) ^ 2) (s * (1 - v ^ 2))) + k0 * (2 / √(π * s) * ∫ (v : ℝ) in 0..1, rexp (-(‖P‖ ^ 2 / s) * v ^ 2) * Mo 2 (‖P‖ ^ 2 * (1 - v ^ 2) ^ 2) (s * (1 - v ^ 2))) + k1 * Mo 1 (‖P‖ ^ 2) s + k2 * Mo 2 (‖P‖ ^ 2) s + k3 * Mo 3 (‖P‖ ^ 2) s
  · obtain ⟨T, e⟩ : ∃ T, ‖P‖ ^ 2 = T * s := ⟨‖P‖ ^ 2 / s, by field_simp⟩
    rw [RA, RB, e, mul_div_cancel_right₀ _ hs.ne', boys_red T (s * (T + 1 / 2)) s (-s / 2) 0 0 _ (fun v => by simp only [Mo]; /-> v : ℝ  ⊢ T * s * (1 - v ^ 2) ^ 2 + 3 / 2 * (s * (1 - v ^ 2)) = s * (T + 1 / 2) + (s + 3 * (-s / 2) * v ^ 2 + 5 * 0 * v ^ 4 + 7 * 0 * v ^ 6) - 2 * T * v * (s * v + -s / 2 * v ^ 3 + 0 * v ^ 5 + 0 * v ^ 7) -/ ring),
      boys_red T (s ^ 2 * (T ^ 2 + 3 * T + 3 / 4)) (s ^ 2 * (2 * T + 3)) (s ^ 2 * (-3 * T - 5 / 2)) (s ^ 2 * (2 * T + 3 / 4)) (s ^ 2 * (-T / 2)) _
        (fun v => by simp only [Mo]; /-> v : ℝ  ⊢ (long) -/ ring)]
    ring

lemma int_Rad {s t k0 k1 k2 k3 : ℝ} (hs : 0 < s) (ht : 0 < t) (P Q : Space) (h0 : 0 ≤ k0) (h1 : 0 ≤ k1) (h2 : 0 ≤ k2) (h3 : 0 ≤ k3) :
    HasInt (fun z : Space × Space => nd s P z.1 * nd t Q z.2 * Rad k0 k1 k2 k3 ‖z.1 - z.2‖)
      (RA k0 (‖P - Q‖ ^ 2) (s + t) * F 0 (‖P - Q‖ ^ 2 / (s + t)) + RB k0 k1 k2 k3 (‖P - Q‖ ^ 2) (s + t)) :=
  int_conv (f := fun x => Rad k0 k1 k2 k3 ‖x‖) hs ht P Q (by unfold Rad; fun_prop) (fun x => by unfold Rad; positivity) (int_Rad1 (by positivity) ..)

end Pf
end
noncomputable section
namespace Pf
open MeasureTheory Real Finset
section
open Function
variable {N : ℕ}
abbrev Cfg (N : ℕ) := Fin N → Space

def Slicing {Y : Type} [MeasureSpace Y] (σ : Cfg N → Y → Cfg N) : Prop :=
  ∀ f g : Cfg N → ENNReal, Measurable f → Measurable g → (∀ x, ∫⁻ y, f (σ x y) ≤ ∫⁻ y, g (σ x y)) → ∫⁻ x, f x ≤ ∫⁻ x, g x

def s1 (i : Fin N) (x : Cfg N) (y : Space) : Cfg N := update x i y
def s2 (i j : Fin N) (x : Cfg N) (y : Space × Space) : Cfg N := update (update x i y.1) j y.2

lemma slicing1 (i : Fin N) : Slicing (s1 i) := fun f g hf hg h =>
  lintegral_le_of_lmarginal_le {i} hf hg (by simp only [lmarginal_singleton]; /-> ⊢ (fun x => ∫⁻ (xᵢ : Space), f (update x i xᵢ)) ≤ fun x => ∫⁻ (xᵢ : Space), g (update x i xᵢ) -/ exact h)

lemma slicing2 {i j : Fin N} (hij : i ≠ j) : Slicing (s2 i j) := fun f g hf hg h => by
  --> ⊢ ∫⁻ (x : Cfg N), f x ≤ ∫⁻ (x : Cfg N), g x
  refine lintegral_le_of_lmarginal_le {i, j} hf hg fun x => ?_
  --> x : Fin N → Space  ⊢ (∫⋯∫⁻_{i, j}, f) x ≤ (∫⋯∫⁻_{i, j}, g) x
  have m : Measurable (s2 i j x) := Continuous.measurable (by unfold s2; /-> ⊢ Continuous fun y => update (update x i y.1) j y.2 -/ fun_prop)
  rw [lmarginal_insert _ hf (by simpa), lmarginal_insert _ hg (by simpa), lmarginal_singleton, lmarginal_singleton]
  --> ⊢ ∫⁻ (xᵢ : Space), (fun x => ∫⁻ (xᵢ : Space), f (update x j xᵢ) ∂volume) (update x i xᵢ) ∂volume ≤ ∫⁻ (xᵢ : Space), (fun x => ∫⁻ (xᵢ : Space), g (update x j xᵢ) ∂volume) (update x i xᵢ) ∂volume
  exact (lintegral_prod _ (hf.comp m).aemeasurable).ge.trans ((h x).trans (lintegral_prod _ (hg.comp m).aemeasurable).le)

variable {Y : Type} [MeasureSpace Y] {σ : Cfg N → Y → Cfg N}

def Sl (σ : Cfg N → Y → Cfg N) (q : Cfg N → ℝ) (v : ℝ) : Prop :=
  ∃ Φ, Measurable Φ ∧ HasInt Φ v ∧ ∀ x, HasInt (fun y => Φ (σ x y)) (q x)

lemma Sl.add {p q : Cfg N → ℝ} {u v} : Sl σ p u → Sl σ q v → Sl σ (fun x => p x + q x) (u + v)
  | ⟨_, a, b, c⟩, ⟨_, a', b', c'⟩ => ⟨_, a.add a', b.add b', fun x => (c x).add (c' x)⟩
lemma Sl.sub {p q : Cfg N → ℝ} {u v} : Sl σ p u → Sl σ q v → Sl σ (fun x => p x - q x) (u - v)
  | ⟨_, a, b, c⟩, ⟨_, a', b', c'⟩ => ⟨_, a.sub a', b.sub b', fun x => (c x).sub (c' x)⟩
lemma Sl.cmul {p : Cfg N → ℝ} {u} : Sl σ p u → ∀ t : ℝ, Sl σ (fun x => t * p x) (t * u)
  | ⟨_, a, b, c⟩, t => ⟨_, a.const_mul t, b.cmul t, fun x => (c x).cmul t⟩
lemma Sl.zero : Sl σ (fun _ => 0) 0 := ⟨0, measurable_const, by simp [HasInt], by simp [HasInt]⟩
lemma Sl.sum {ι : Type*} (s : Finset ι) {f : ι → Cfg N → ℝ} {u : ι → ℝ}
    (h : ∀ i, Sl σ (f i) (u i)) : Sl σ (fun x => ∑ i ∈ s, f i x) (∑ i ∈ s, u i) := by
  induction s using Finset.cons_induction with
  --> ⊢ Sl σ (fun x => ∑ i ∈ ∅, f i x) (∑ i ∈ ∅, u i)
  | empty => exact Sl.zero
  --> a : ι;  h✝ : a ∉ s;  ih : Sl σ (fun x => ∑ i ∈ s, f i x) (∑ i ∈ s, u i)
  --> ⊢ Sl σ (fun x => ∑ i ∈ cons a s h✝, f i x) (∑ i ∈ cons a s h✝, u i)
  | cons a s _ ih => simp only [sum_cons]; /-> ⊢ Sl σ (fun x => f a x + ∑ i ∈ s, f i x) (u a + ∑ i ∈ s, u i) -/ exact (h a).add ih

lemma int_nonneg_iff {X : Type} [MeasureSpace X] {f : X → ℝ} {v} (h : HasInt f v) :
    0 ≤ v ↔ ∫⁻ x, ENNReal.ofReal (-f x) ≤ ∫⁻ x, ENNReal.ofReal (f x) := by
  rw [← h.2, integral_eq_lintegral_pos_part_sub_lintegral_neg_part h.1, sub_nonneg]
  --> ⊢ (∫⁻ (a : X), ENNReal.ofReal (-f a)).toReal ≤ (∫⁻ (a : X), ENNReal.ofReal (f a)).toReal ↔ …
  exact ENNReal.toReal_le_toReal h.1.neg.lintegral_lt_top.ne h.1.lintegral_lt_top.ne

lemma Sl.nonneg (hσ : Slicing σ) {p : Cfg N → ℝ} {u} : Sl σ p u → (∀ x, 0 ≤ p x) → 0 ≤ u
  | ⟨_, a, b, c⟩, h => (int_nonneg_iff b).2 (hσ _ _ (by fun_prop) (by fun_prop) fun x => (int_nonneg_iff (c x)).1 (h x))

lemma Sl.le (hσ : Slicing σ) {p q : Cfg N → ℝ} {u v} (a : Sl σ p u) (b : Sl σ q v) (h : ∀ x, p x ≤ q x) : u ≤ v :=
  sub_nonneg.1 ((b.sub a).nonneg hσ fun x => sub_nonneg.2 (h x))

lemma slice_prod (hσ : Slicing σ) {f g r : Cfg N → ℝ} {a ν : Y → ℝ} {u v : ℝ} (mf : Measurable f) (mg : Measurable g)
    (ha : HasInt a u) (hν : HasInt ν 1) (pν : ∀ y, 0 ≤ ν y) (hg : HasInt g v)
    (ef : ∀ x y, f (σ x y) = r x * a y) (eg : ∀ x y, g (σ x y) = r x * ν y) : HasInt f (u * v) := by
  have I : Integrable f := by
    refine ⟨mf.aestronglyMeasurable, lt_of_le_of_lt (hσ _ _ (by fun_prop) (by fun_prop) fun x => ?_) (hg.1.const_mul (∫ y, ‖a y‖)).2⟩
    --> x : Cfg N  ⊢ ∫⁻ (y : Y), ‖f (σ x y)‖ₑ ≤ ∫⁻ (y : Y), ‖(fun x => (∫ (y : Y), ‖a y‖) * g x) (σ x y)‖ₑ
    simp only [ef, eg]
    --> ⊢ ∫⁻ (y : Y), ‖r x * a y‖ₑ ≤ ∫⁻ (y : Y), ‖(∫ (y : Y), ‖a y‖) * (r x * ν y)‖ₑ
    rw [← ofReal_integral_norm_eq_lintegral_enorm (ha.1.const_mul _), ← ofReal_integral_norm_eq_lintegral_enorm ((hν.1.const_mul _).const_mul _)]
    --> ⊢ ENNReal.ofReal (∫ (x_1 : Y), ‖r x * a x_1‖) ≤ ENNReal.ofReal (∫ (x_1 : Y), ‖(∫ (y : Y), ‖a y‖) * (r x * ν x_1)‖)
    simp only [norm_mul, integral_const_mul, norm_of_nonneg (pν _), hν.2, mul_one, norm_of_nonneg (integral_nonneg fun y => norm_nonneg (a y))]
    --> ⊢ ENNReal.ofReal (‖r x‖ * ∫ (a_1 : Y), ‖a a_1‖) ≤ ENNReal.ofReal ((∫ (x : Y), ‖a x‖) * ‖r x‖)
    rw [mul_comm]
  have A : Sl σ (fun x => r x * u) _ := ⟨f, mf, hasInt I, fun x => (ha.cmul (r x)).congr (ef x) rfl⟩
  --> A : Sl σ (fun x => r x * u) (∫ (x : Cfg N), f x)
  have B : Sl σ (fun x => r x * 1) _ := ⟨g, mg, hg, fun x => (hν.cmul (r x)).congr (eg x) rfl⟩
  --> B : Sl σ (fun x => r x * 1) v
  exact ⟨I, le_antisymm (A.le hσ (B.cmul u) fun x => by linarith) ((B.cmul u).le hσ A fun x => by linarith)⟩

lemma int_prod {f : Fin N → Space → ℝ} {v : Fin N → ℝ} (h : ∀ k, HasInt (f k) (v k)) :
    HasInt (fun x : Cfg N => ∏ k, f k (x k)) (∏ k, v k) :=
  ⟨Integrable.fintype_prod fun k => (h k).1, by rw [integral_fintype_prod_volume_eq_prod]; simp [(h _).2]⟩

lemma HasInt.prod {f g : Space → ℝ} {u v} (a : HasInt f u) (b : HasInt g v) : HasInt (fun z : Space × Space => f z.1 * g z.2) (u * v) :=
  ⟨a.1.mul_prod b.1, by rw [← a.2, ← b.2]; exact integral_prod_mul f g⟩

lemma int_prod1 {f : Fin N → Space → ℝ} {v : Fin N → ℝ} (h : ∀ k, HasInt (f k) (v k)) (i : Fin N) {a : Space → ℝ} {u} (ha : HasInt a u) :
    HasInt (fun x : Cfg N => a (x i) * ∏ k ∈ univ.erase i, f k (x k)) (u * ∏ k ∈ univ.erase i, v k) := by
  refine (int_prod (f := fun k => if k = i then a else f k) (v := fun k => if k = i then u else v k)
    fun k => by split_ifs; exacts [ha, h k]).congr (fun x => ?_) ?_ <;>
  · rw [← mul_prod_erase univ _ (mem_univ i)]; congr 1
    · simp
    · exact prod_congr rfl fun k hk => by simp [ne_of_mem_erase hk]

lemma prod_two {i j : Fin N} (hij : i ≠ j) (f : Fin N → ℝ) : ∏ k, f k = f i * f j * ∏ k ∈ (univ.erase i).erase j, f k := by
  rw [mul_assoc, mul_prod_erase _ _ (by simp [hij.symm]), mul_prod_erase _ _ (mem_univ _)]

lemma int_prod2 {f : Fin N → Space → ℝ} {v : Fin N → ℝ} (h : ∀ k, HasInt (f k) (v k)) (mf : ∀ k, Measurable (f k)) {i j : Fin N} (hij : i ≠ j)
    {a : Space × Space → ℝ} {u} (ha : HasInt a u) (ma : Measurable a) :
    HasInt (fun x : Cfg N => a (x i, x j) * ∏ k ∈ (univ.erase i).erase j, f k (x k)) (u * ∏ k ∈ (univ.erase i).erase j, v k) := by
  have n := int_nd one_pos 0
  --> n : HasInt (nd 1 0) 1
  have e (x y) : ∏ k ∈ (univ.erase i).erase j, f k (s2 i j x y k) = ∏ k ∈ (univ.erase i).erase j, f k (x k) :=
    prod_congr rfl fun k hk => by simp at hk; /-> x : Cfg N;  y : Space × Space;  k : Fin N;  hk : ¬k = j ∧ ¬k = i  ⊢ f k (s2 i j x y k) = f k (x k) -/ simp [s2, hk]
  refine slice_prod (slicing2 hij) (g := fun x => nd 1 0 (x i) * nd 1 0 (x j) * ∏ k ∈ (univ.erase i).erase j, f k (x k))
    (r := fun x => ∏ k ∈ (univ.erase i).erase j, f k (x k)) (by fun_prop) (by fun_prop) ha ((n.prod n).congr (fun _ => rfl) (by simp))
    (fun y => (mul_pos (nd_pos one_pos ..) (nd_pos one_pos ..)).le) ?_ (fun x y => by rw [e]; simp [s2, hij, mul_comm]) (fun x y => by rw [e]; /-> x : Cfg N;  y : Space × Space  ⊢ nd 1 0 (s2 i j x y i) * nd 1 0 (s2 i j x y j) * … = (∏ k ∈ (univ.erase i).erase j, f k (x k)) * (nd 1 0 y.1 * nd 1 0 y.2) -/ simp [s2, hij, mul_comm])
  --> ⊢ HasInt (fun x => nd 1 0 (x i) * nd 1 0 (x j) * …) (∏ k ∈ (univ.erase i).erase j, v k)
  refine (int_prod (f := fun k => if k = i ∨ k = j then nd 1 0 else f k) (v := fun k => if k = i ∨ k = j then 1 else v k)
    fun k => by split_ifs; exacts [n, h k]).congr (fun x => ?_) ?_ <;>
  · rw [prod_two hij]; simp only [true_or, or_true, if_true, one_mul]
    try refine congrArg (HMul.hMul _) ?_
    exact prod_congr rfl fun k hk => by simp at hk; simp [hk]

lemma int_compact {X : Type} [MeasureSpace X] [TopologicalSpace X] [OpensMeasurableSpace X] {g V Ψ : X → ℝ}
    (h : Integrable fun x => g x * V x) (hg : Continuous g) (g0 : ∀ x, g x ≠ 0) (c : Continuous Ψ) (s : HasCompactSupport Ψ) :
    Integrable fun x => V x * Ψ x ^ 2 := by
  have c' : Continuous fun x => Ψ x * (Ψ x / g x) := c.mul (c.div hg g0)
  obtain ⟨C, hC⟩ := c'.bounded_above_of_compact_support s.mul_right
  --> C : ℝ;  hC : ∀ (x : X), ‖Ψ x * (Ψ x / g x)‖ ≤ C
  exact (h.bdd_mul c'.aestronglyMeasurable (.of_forall hC)).congr (.of_forall fun x => by have := g0 x; dsimp only; /-> x : X;  this : g x ≠ 0  ⊢ Ψ x * (Ψ x / g x) * (g x * V x) = V x * Ψ x ^ 2 -/ field_simp)

lemma int_ee_N {ψ : Cfg N → ℝ} (c : Continuous ψ) (s : HasCompactSupport ψ) {i j : Fin N} (hij : i ≠ j) :
    Integrable fun x => 1 / ‖x i - x j‖ * ψ x ^ 2 :=
  int_compact (g := fun x => ∏ k, nd 1 0 (x k))
    ((int_prod2 (fun _ => int_nd one_pos 0) (by fun_prop) hij (int_ee one_pos one_pos 0 0) (by fun_prop)).congr
      (fun x => by rw [prod_two hij]; ring) rfl).1 (by fun_prop) (fun x => (prod_pos fun k _ => nd_pos one_pos ..).ne') c s

lemma int_nuc_N {ψ : Cfg N → ℝ} (c : Continuous ψ) (s : HasCompactSupport ψ) (i : Fin N) (R : Space) :
    Integrable fun x => 1 / ‖x i - R‖ * ψ x ^ 2 :=
  int_compact (g := fun x => ∏ k, nd 1 0 (x k))
    ((int_prod1 (fun _ => int_nd one_pos 0) i (int_nuc one_pos 0 R)).congr
      (fun x => by rw [← mul_prod_erase univ _ (mem_univ i)]; ring) rfl).1 (by fun_prop) (fun x => (prod_pos fun k _ => nd_pos one_pos ..).ne') c s

lemma int_ee_2 {Ψ : Space × Space → ℝ} (c : Continuous Ψ) (s : HasCompactSupport Ψ) :
    Integrable fun z => 1 / ‖z.1 - z.2‖ * Ψ z ^ 2 :=
  int_compact (int_ee one_pos one_pos 0 0).1 (by fun_prop) (fun x => (mul_pos (nd_pos one_pos ..) (nd_pos one_pos ..)).ne') c s

lemma cs1 {ψ : Cfg N → ℝ} (s : HasCompactSupport ψ) (i x) : HasCompactSupport fun y => ψ (s1 i x y) :=
  s.comp_isClosedEmbedding (isClosedEmbedding_update x i)

lemma cs2 {ψ : Cfg N → ℝ} (s : HasCompactSupport ψ) {i j : Fin N} (hij : i ≠ j) (x) : HasCompactSupport fun y => ψ (s2 i j x y) :=
  s.comp_isClosedEmbedding (LeftInverse.isClosedEmbedding (f := fun x : Cfg N => (x i, x j)) (fun y => by simp [s2, hij]) (by fun_prop) (by unfold s2; fun_prop))
end

end Pf
end
noncomputable section
namespace Pf
open MeasureTheory Real Finset
abbrev Sw := SchwartzMap Space ℝ

lemma gs_contDiff (a : ℝ) (A : Space) : ContDiff ℝ (⊤ : ℕ∞) (gs a A) :=
  (contDiff_const.mul ((contDiff_id.sub contDiff_const).norm_sq ℝ)).exp

def gS0 {a : ℝ} (h : 0 < a) (A : Space) : Sw where
  toFun := gs a A
  smooth' := gs_contDiff a A
  decay' k n := by
    --> ⊢ ∃ C, ∀ (x : Space), ‖x‖ ^ k * ‖iteratedFDeriv ℝ n (gs a A) x‖ ≤ C
    have q : Function.HasTemperateGrowth fun x : Space => -a * ‖x - A‖ ^ 2 :=
      (Function.HasTemperateGrowth.const _).mul ((Function.hasTemperateGrowth_norm_sq Space).comp (f := fun x => x - A) (by fun_prop))
    obtain ⟨l, C, C0, hC⟩ := q.norm_iteratedFDeriv_le_uniform n
    --> l : ℕ;  C : ℝ;  C0 : 0 ≤ C
    --> hC : ∀ N ≤ n, ∀ (x : Space), ‖iteratedFDeriv ℝ N (fun x => -a * ‖x - A‖ ^ 2) x‖ ≤ C * (1 + ‖x‖) ^ l
    set m : ℕ := k + l * n with hm
    refine ⟨n.factorial * (C + 1) ^ n * exp (m * ‖A‖ + m ^ 2 / (4 * a)), fun x => ?_⟩
    --> x : Space
    --> ⊢ ‖x‖ ^ k * ‖iteratedFDeriv ℝ n (gs a A) x‖ ≤ ↑n.factorial * (C + 1) ^ n * rexp (↑m * ‖A‖ + ↑m ^ 2 / (4 * a))
    have e1 : 1 + ‖x‖ ≤ exp ‖x‖ := by linarith [add_one_le_exp ‖x‖]
    have D1 : 1 ≤ (C + 1) * exp ‖x‖ ^ l := one_le_mul_of_one_le_of_one_le (by linarith) (one_le_pow₀ (by simp))
    have b := norm_iteratedFDeriv_comp_le (g := exp) (n := n) (N := (⊤ : ℕ∞)) contDiff_exp q.1 (by exact_mod_cast le_top) x
      (C := gs a A x) (D := (C + 1) * exp ‖x‖ ^ l)
      (fun i _ => by rw [norm_iteratedFDeriv_eq_norm_iteratedDeriv, iteratedDeriv_eq_iterate, iter_deriv_exp]; /-> i : ℕ;  x✝ : i ≤ n  ⊢ ‖rexp (-a * ‖x - A‖ ^ 2)‖ ≤ gs a A x -/ simp [gs])
      (fun i h1 h2 => (hC i h2 x).trans (le_trans (by gcongr; linarith) (le_self_pow₀ D1 (by omega))))
    --> b : ‖iteratedFDeriv ℝ n (rexp ∘ fun x => -a * ‖x - A‖ ^ 2) x‖ ≤ ↑n.factorial * gs a A x * ((C + 1) * rexp ‖x‖ ^ l) ^ n
    calc _ ≤ exp ‖x‖ ^ k * (n.factorial * gs a A x * ((C + 1) * exp ‖x‖ ^ l) ^ n) :=
          mul_le_mul (by gcongr; linarith) b (norm_nonneg _) (by positivity)
      _ = n.factorial * (C + 1) ^ n * exp (m * ‖x‖ + -a * ‖x - A‖ ^ 2) := by rw [exp_add, exp_nat_mul, gs, hm, mul_pow]; /-> ⊢ rexp ‖x‖ ^ k * (↑n.factorial * rexp (-a * ‖x - A‖ ^ 2) * ((C + 1) ^ n * (rexp ‖x‖ ^ l) ^ n)) = ↑n.factorial * (C + 1) ^ n * (rexp ‖x‖ ^ (k + l * n) * rexp (-a * ‖x - A‖ ^ 2)) -/ ring
      _ ≤ _ := by
        gcongr _ * exp ?_
        --> ⊢ ↑m * ‖x‖ + -a * ‖x - A‖ ^ 2 ≤ ↑m * ‖A‖ + ↑m ^ 2 / (4 * a)
        have : m * ‖x - A‖ - a * ‖x - A‖ ^ 2 ≤ m ^ 2 / (4 * a) := by
          rw [le_div_iff₀ (by positivity)]; /-> ⊢ (↑m * ‖x - A‖ - a * ‖x - A‖ ^ 2) * (4 * a) ≤ ↑m ^ 2 -/ nlinarith [sq_nonneg (m - 2 * a * ‖x - A‖)]
        nlinarith [mul_le_mul_of_nonneg_left (norm_sub_norm_le x A) (Nat.cast_nonneg m)]

def gS (a : ℝ) (A : Space) : Sw := if h : 0 < a then gS0 h A else 0
lemma gS_apply {a : ℝ} (h : 0 < a) (A x) : gS a A x = gs a A x := by rw [gS, dif_pos h]; /-> ⊢ (gS0 h A) x = gs a A x -/ rfl

def mulS (f g : Sw) : Sw := SchwartzMap.pairing (ContinuousLinearMap.mul ℝ ℝ) f g
@[simp] lemma mulS_apply (f g : Sw) (x) : mulS f g x = f x * g x := rfl
lemma sumS {ι : Type*} (s : Finset ι) (f : ι → Sw) (x) : (∑ i ∈ s, f i) x = ∑ i ∈ s, f i x := by simp
lemma smulS (c : ℝ) (f : Sw) (x) : (c • f) x = c * f x := rfl
lemma addS (f g : Sw) (x) : (f + g) x = f x + g x := rfl
lemma subS (f g : Sw) (x) : (f - g) x = f x - g x := rfl

lemma int_mulS (f g : Sw) : Integrable fun x => f x * g x := (mulS f g).integrable

def ip : Sw →ₗ[ℝ] Sw →ₗ[ℝ] ℝ := LinearMap.mk₂ ℝ (fun f g => ∫ x, f x * g x)
  (fun a b c => by simp only [addS, add_mul]; exact integral_add (int_mulS ..) (int_mulS ..))
  (fun a b c => by simp only [smulS, mul_assoc]; exact integral_const_mul ..)
  (fun a b c => by simp only [addS, mul_add]; exact integral_add (int_mulS ..) (int_mulS ..))
  (fun a b c => by simp only [smulS, mul_left_comm _ a]; exact integral_const_mul ..)

lemma has_ip (f g : Sw) : HasInt (fun x => f x * g x) (ip f g) := ⟨int_mulS f g, rfl⟩
lemma ip_eq {f g : Sw} {v} (h : HasInt (fun x => f x * g x) v) : ip f g = v := h.2
lemma ip_comm (f g : Sw) : ip f g = ip g f := ip_eq ((has_ip g f).congr (fun _ => mul_comm ..) rfl)
lemma ip_nonneg (f : Sw) : 0 ≤ ip f f := (has_ip f f).nonneg fun _ => mul_self_nonneg _

def ek (k : Fin 3) : Space := EuclideanSpace.single k 1
def dS (k : Fin 3) : Sw →ₗ[ℝ] Sw := (LineDeriv.lineDerivOpCLM ℝ Sw (ek k)).toLinearMap
lemma dS_apply (k) (f : Sw) (x) : dS k f x = fderiv ℝ f x (ek k) := rfl

lemma ip_dS (k) (f g : Sw) : ip f (dS k g) = -ip (dS k f) g :=
  integral_mul_fderiv_eq_neg_fderiv_mul_of_integrable (int_mulS (dS k f) g) (int_mulS f (dS k g)) (int_mulS f g)
    (fun _ _ => f.differentiableAt) (fun _ _ => g.differentiableAt)

def kin : Sw →ₗ[ℝ] Sw →ₗ[ℝ] ℝ := (1 / 2 : ℝ) • ∑ k, ip.compl₁₂ (dS k) (dS k)
lemma kin_apply (f g : Sw) : kin f g = 1 / 2 * ∑ k, ip (dS k f) (dS k g) := by simp [kin]
lemma kin_comm (f g : Sw) : kin f g = kin g f := by simp only [kin_apply, ip_comm (dS _ f)]
lemma kin_nonneg (f : Sw) : 0 ≤ kin f f := by
  rw [kin_apply]; /-> ⊢ 0 ≤ 1 / 2 * ∑ k, (ip ((dS k) f)) ((dS k) f) -/ exact mul_nonneg (by norm_num) (sum_nonneg fun _ _ => ip_nonneg _)
lemma has_kin (f g : Sw) : HasInt (fun x => 1 / 2 * ∑ k, dS k f x * dS k g x) (kin f g) :=
  kin_apply f g ▸ (HasInt.sum _ fun k _ => has_ip _ _).cmul _

lemma d_nsq (A x : Space) : ∃ L : Space →L[ℝ] ℝ, HasFDerivAt (fun x => ‖x - A‖ ^ 2) L x ∧ ∀ k, L (ek k) = 2 * (x k - A k) :=
  ⟨_, ((hasFDerivAt_id x).sub_const A).norm_sq, fun k => by simp [ek, EuclideanSpace.inner_single_right, mul_sub]⟩

lemma dS_gS {a : ℝ} (h : 0 < a) (A x k) : dS k (gS a A) x = -2 * a * (x k - A k) * gs a A x := by
  obtain ⟨L, d, e⟩ := d_nsq A x
  --> L : Space →L[ℝ] ℝ;  d : HasFDerivAt (fun x => ‖x - A‖ ^ 2) L x
  --> e : ∀ (k : Fin 3), L (ek k) = 2 * (x.ofLp k - A.ofLp k)
  rw [dS_apply, funext (gS_apply h A)]; unfold gs
  --> ⊢ (fderiv ℝ (fun x => rexp (-a * ‖x - A‖ ^ 2)) x) (ek k) = -2 * a * (x.ofLp k - A.ofLp k) * rexp (-a * ‖x - A‖ ^ 2)
  rw [(d.const_mul (-a)).exp.fderiv]; simp [e]; /-> ⊢ rexp (-(a * ‖x - A‖ ^ 2)) * (a * (2 * (x.ofLp k - A.ofLp k))) = 2 * a * (x.ofLp k - A.ofLp k) * rexp (-(a * ‖x - A‖ ^ 2)) -/ ring

def ov (a b t : ℝ) : ℝ := exp (-(a * b / (a + b)) * t) * p32 (π / (a + b))

lemma gs_gs {a b : ℝ} (h : 0 < a + b) (A B x) : gs a A x * gs b B x = ov a b (‖A - B‖ ^ 2) * nd (1 / (a + b)) (mid a A b B) x := by
  rw [gs_mul h.ne', gs_nd h, ov, gs]; /-> ⊢ rexp (-(a * b / (a + b)) * ‖A - B‖ ^ 2) * (p32 (π / (a + b)) * nd (1 / (a + b)) (mid a A b B) x) = rexp (-(a * b / (a + b)) * ‖A - B‖ ^ 2) * p32 (π / (a + b)) * nd (1 / (a + b)) (mid a A b B) x -/ ring

lemma ip_gS {a b : ℝ} (ha : 0 < a) (hb : 0 < b) (A B) : ip (gS a A) (gS b B) = ov a b (‖A - B‖ ^ 2) :=
  ip_eq (((int_nd (s := 1 / (a + b)) (by positivity) (mid a A b B)).cmul _).congr
    (fun x => by rw [gS_apply ha, gS_apply hb, gs_gs (add_pos ha hb)]) (mul_one _).symm)

lemma int_sq {s : ℝ} (hs : 0 < s) (P R : Space) : HasInt (fun x => nd s P x * ‖x - R‖ ^ 2) (‖P - R‖ ^ 2 + 3 / 2 * s) := by
  have h := int_even hs (P - R) 1 (by norm_num)
  --> h : HasInt (fun x => nd s (P - R) x * (‖x‖ ^ 2) ^ 1) (Mo 1 (‖P - R‖ ^ 2) s)
  exact HasInt.congr ⟨h.1.comp_sub_right R, (integral_sub_right_eq_self _ R).trans h.2⟩ (fun x => by simp [nd, gs]) rfl

lemma kin_gS {a b : ℝ} (ha : 0 < a) (hb : 0 < b) (A B) :
    kin (gS a A) (gS b B) = ov a b (‖A - B‖ ^ 2) * (a * b / (a + b) * (3 - 2 * (a * b / (a + b)) * ‖A - B‖ ^ 2)) := by
  have hs : 0 < 1 / (a + b) := by positivity
  rw [← (has_kin _ _).2]
  --> ⊢ ∫ (x : Space), (fun x => 1 / 2 * ∑ k, ((dS k) (gS a A)) x * ((dS k) (gS b B)) x) x = …
  refine (((((int_sq hs (mid a A b B) A).add (int_sq hs (mid a A b B) B)).sub ((int_nd hs (mid a A b B)).cmul (‖A - B‖ ^ 2))).cmul
    (a * b * ov a b (‖A - B‖ ^ 2))).congr (fun x => ?_) ?_).2
  --> x : Space
  --> ⊢ … = a * b * ov a b (‖A - B‖ ^ 2) * (nd (1 / (a + b)) (mid a A b B) x * ‖x - A‖ ^ 2 + nd (1 / (a + b)) (mid a A b B) x * ‖x - B‖ ^ 2 - ‖A - B‖ ^ 2 * nd (1 / (a + b)) (mid a A b B) x)
  · have e := gs_gs (add_pos ha hb) A B x
    --> e : gs a A x * gs b B x = ov a b (‖A - B‖ ^ 2) * nd (1 / (a + b)) (mid a A b B) x
    have : ‖x - A‖ ^ 2 + ‖x - B‖ ^ 2 - ‖A - B‖ ^ 2 = 2 * ∑ k, (x k - A k) * (x k - B k) := by
      simp only [nsq, Fin.sum_univ_three, PiLp.sub_apply]; /-> ⊢ (x.ofLp 0 - A.ofLp 0) ^ 2 + (x.ofLp 1 - A.ofLp 1) ^ 2 + (x.ofLp 2 - A.ofLp 2) ^ 2 + ((x.ofLp 0 - B.ofLp 0) ^ 2 + (x.ofLp 1 - B.ofLp 1) ^ 2 + (x.ofLp 2 - B.ofLp 2) ^ 2) - ((A.ofLp 0 - B.ofLp 0) ^ 2 + (A.ofLp 1 - B.ofLp 1) ^ 2 + (A.ofLp 2 - B.ofLp 2) ^ 2) = 2 * ((x.ofLp 0 - A.ofLp 0) * (x.ofLp 0 - B.ofLp 0) + (x.ofLp 1 - A.ofLp 1) * (x.ofLp 1 - B.ofLp 1) + (x.ofLp 2 - A.ofLp 2) * (x.ofLp 2 - B.ofLp 2)) -/ ring
    simp only [dS_gS ha, dS_gS hb, Fin.sum_univ_three] at this ⊢
    --> this : … = 2 * ((x.ofLp 0 - A.ofLp 0) * (x.ofLp 0 - B.ofLp 0) + (x.ofLp 1 - A.ofLp 1) * (x.ofLp 1 - B.ofLp 1) + (x.ofLp 2 - A.ofLp 2) * (x.ofLp 2 - B.ofLp 2))
    --> ⊢ 1 / 2 * (-2 * a * (x.ofLp 0 - A.ofLp 0) * gs a A x * (-2 * b * (x.ofLp 0 - B.ofLp 0) * gs b B x) + -2 * a * (x.ofLp 1 - A.ofLp 1) * gs a A x * (-2 * b * (x.ofLp 1 - B.ofLp 1) * gs b B x) + -2 * a * (x.ofLp 2 - A.ofLp 2) * gs a A x * (-2 * b * (x.ofLp 2 - B.ofLp 2) * gs b B x)) = …
    linear_combination a * b * (‖x - A‖ ^ 2 + ‖x - B‖ ^ 2 - ‖A - B‖ ^ 2) * e - a * b * gs a A x * gs b B x * this
  --> ⊢ … = a * b * ov a b (‖A - B‖ ^ 2) * (‖mid a A b B - A‖ ^ 2 + 3 / 2 * (1 / (a + b)) + (‖mid a A b B - B‖ ^ 2 + 3 / 2 * (1 / (a + b))) - ‖A - B‖ ^ 2 * 1)
  · generalize ov a b _ = o
    --> o : ℝ  ⊢ o * … = a * b * o * …
    simp only [nsq, mid, PiLp.sub_apply, PiLp.add_apply, PiLp.smul_apply, smul_eq_mul]; field_simp; ring

lemma hardy_reg (f : Sw) (R : Space) {a : ℝ} (ha : 0 < a) :
    ∃ v ≤ 8 * kin f f, HasInt (fun x => (‖x - R‖ ^ 2 + a)⁻¹ * (f x * f x)) v := by
  set u : Space → ℝ := fun x => (‖x - R‖ ^ 2 + a)⁻¹ with hu
  have p (x : Space) : 0 < ‖x - R‖ ^ 2 + a := by positivity
  have cu : Continuous u := Continuous.inv₀ (by fun_prop) fun x => (p x).ne'
  have u0 (x) : 0 < u x := inv_pos.2 (p x)
  have u1 (x) : u x ≤ a⁻¹ := inv_anti₀ ha (by simp)
  have u2 (x) : ‖x - R‖ ^ 2 * u x ≤ 1 := (div_le_one (p x)).2 (by linarith)
  have u3 (x : Space) (k) : (x k - R k) ^ 2 * u x ≤ 1 := le_trans (mul_le_mul_of_nonneg_right
    (sq_le_sq.2 (by simpa using PiLp.norm_apply_le (x - R) k)) (u0 x).le) (u2 x)
  have I {g : Space → ℝ} (C) (c : Continuous g) (b : ∀ x, |g x| ≤ C) (f : Sw) : Integrable fun x => g x * f x :=
    f.integrable.bdd_mul c.aestronglyMeasurable (.of_forall b)
  have K (k : Fin 3) : HasInt (fun x => (x k - R k) * u x * (2 * f x * dS k f x) + (u x - 2 * (x k - R k) ^ 2 * u x ^ 2) * (f x * f x)) 0 := by
    have b1 (x : Space) : |(x k - R k) * u x| ≤ 1 + a⁻¹ := by
      rw [abs_le]; /-> ⊢ -(1 + a⁻¹) ≤ (x.ofLp k - R.ofLp k) * u x ∧ (x.ofLp k - R.ofLp k) * u x ≤ 1 + a⁻¹ -/ constructor <;> nlinarith [u0 x, u1 x, u3 x k, mul_nonneg (sq_nonneg (x k - R k + 1)) (u0 x).le, mul_nonneg (sq_nonneg (x k - R k - 1)) (u0 x).le]
    have b2 (x : Space) : |u x - 2 * (x k - R k) ^ 2 * u x ^ 2| ≤ a⁻¹ := by
      rw [abs_le]; /-> ⊢ -a⁻¹ ≤ u x - 2 * (x.ofLp k - R.ofLp k) ^ 2 * u x ^ 2 ∧ u x - 2 * (x.ofLp k - R.ofLp k) ^ 2 * u x ^ 2 ≤ a⁻¹ -/ constructor <;> nlinarith [u1 x, mul_le_mul_of_nonneg_left (u3 x k) (u0 x).le, sq_nonneg ((x k - R k) * u x)]
    have d (x : Space) : DifferentiableAt ℝ (fun x : Space => (x k - R k) * u x) x ∧
        fderiv ℝ (fun x : Space => (x k - R k) * u x) x (ek k) = u x - 2 * (x k - R k) ^ 2 * u x ^ 2 := by
      obtain ⟨L, d, e⟩ := d_nsq R x
      --> L : Space →L[ℝ] ℝ;  d : HasFDerivAt (fun x => ‖x - R‖ ^ 2) L x
      --> e : ∀ (k : Fin 3), L (ek k) = 2 * (x.ofLp k - R.ofLp k)
      have : HasFDerivAt (fun x : Space => (x k - R k) * u x) _ x :=
        ((EuclideanSpace.proj (𝕜 := ℝ) k).hasFDerivAt.sub_const (R k)).mul ((hasDerivAt_inv (p x).ne').comp_hasFDerivAt x (d.add_const a))
      --> this : HasFDerivAt (fun x => (x.ofLp k - R.ofLp k) * u x) (((EuclideanSpace.proj k) x - R.ofLp k) • -((‖x - R‖ ^ 2 + a) ^ 2)⁻¹ • L + u x • EuclideanSpace.proj k) x
      refine ⟨this.differentiableAt, ?_⟩
      --> ⊢ (fderiv ℝ (fun x => (x.ofLp k - R.ofLp k) * u x) x) (ek k) = u x - 2 * (x.ofLp k - R.ofLp k) ^ 2 * u x ^ 2
      rw [this.fderiv]; simp [e, hu]; simp [ek]; /-> ⊢ -((x.ofLp k - R.ofLp k) * (((‖x - R‖ ^ 2 + a) ^ 2)⁻¹ * (2 * (x.ofLp k - R.ofLp k)))) + (‖x - R‖ ^ 2 + a)⁻¹ = (‖x - R‖ ^ 2 + a)⁻¹ - 2 * (x.ofLp k - R.ofLp k) ^ 2 * ((‖x - R‖ ^ 2 + a) ^ 2)⁻¹ -/ ring
    have i1 := I _ (by fun_prop) b1
    --> i1 : ∀ (f : Sw), Integrable (fun x => (x.ofLp k - R.ofLp k) * u x * f x) volume
    have i2 := I _ (by fun_prop) b2 (mulS f f)
    --> i2 : Integrable (fun x => (u x - 2 * (x.ofLp k - R.ofLp k) ^ 2 * u x ^ 2) * (mulS f f) x) volume
    have := integral_mul_fderiv_eq_neg_fderiv_mul_of_integrable (v := ek k) (f := fun x : Space => (x k - R k) * u x) (g := mulS f f)
      (by simp only [(d _).2]; exact i2) (i1 (dS k (mulS f f))) (i1 _) (fun x _ => (d x).1) (fun _ _ => (mulS f f).differentiableAt)
    --> this : ∫ (x : Space), (x.ofLp k - R.ofLp k) * u x * (fderiv ℝ (⇑(mulS f f)) x) (ek k) ∂volume = -∫ (x : Space), (fderiv ℝ (fun x => (x.ofLp k - R.ofLp k) * u x) x) (ek k) * (mulS f f) x ∂volume
    simp only [(d _).2, ← dS_apply] at this
    --> this : ∫ (x : Space), (x.ofLp k - R.ofLp k) * u x * ((dS k) (mulS f f)) x ∂volume = -∫ (x : Space), (u x - 2 * (x.ofLp k - R.ofLp k) ^ 2 * u x ^ 2) * (mulS f f) x ∂volume
    refine ((hasInt (i1 (dS k (mulS f f)))).add (hasInt i2)).congr (fun x => ?_) (by linarith)
    --> x : Space
    --> ⊢ … = (x.ofLp k - R.ofLp k) * u x * ((dS k) (mulS f f)) x + (u x - 2 * (x.ofLp k - R.ofLp k) ^ 2 * u x ^ 2) * (mulS f f) x
    congr 2
    --> ⊢ 2 * f x * ((dS k) f) x = ((dS k) (mulS f f)) x
    rw [dS_apply, dS_apply, show ⇑(mulS f f) = fun x => f x * f x from rfl, fderiv_fun_mul f.differentiableAt f.differentiableAt]
    --> ⊢ 2 * f x * (fderiv ℝ (⇑f) x) (ek k) = (f x • fderiv ℝ (⇑f) x + f x • fderiv ℝ (⇑f) x) (ek k)
    simp; /-> ⊢ 2 * f x * (fderiv ℝ (⇑f) x) (ek k) = f x * (fderiv ℝ (⇑f) x) (ek k) + f x * (fderiv ℝ (⇑f) x) (ek k) -/ ring
  have J := hasInt (I _ cu (fun x => (abs_of_pos (u0 x)).le.trans (u1 x)) (mulS f f))
  --> J : HasInt (fun x => u x * (mulS f f) x) (∫ (x : Space), u x * (mulS f f) x)
  refine ⟨_, (J.le (((has_kin f f).cmul 8).add ((HasInt.sum univ fun k _ => K k).cmul 2)) fun x => ?_).trans (by simp), J⟩
  --> x : Space
  --> ⊢ u x * (mulS f f) x ≤ 8 * (1 / 2 * ∑ k, ((dS k) f) x * ((dS k) f) x) + 2 * ∑ i, ((x.ofLp i - R.ofLp i) * u x * (2 * f x * ((dS i) f) x) + (u x - 2 * (x.ofLp i - R.ofLp i) ^ 2 * u x ^ 2) * (f x * f x))
  have := mul_le_mul_of_nonneg_left (u2 x) (mul_nonneg (u0 x).le (mul_self_nonneg (f x)))
  --> this : u x * (f x * f x) * (‖x - R‖ ^ 2 * u x) ≤ u x * (f x * f x) * 1
  simp only [nsq, PiLp.sub_apply, Fin.sum_univ_three, mulS_apply] at this ⊢
  --> this : u x * (f x * f x) * (((x.ofLp 0 - R.ofLp 0) ^ 2 + (x.ofLp 1 - R.ofLp 1) ^ 2 + (x.ofLp 2 - R.ofLp 2) ^ 2) * u x) ≤ u x * (f x * f x) * 1
  --> ⊢ (long)
  have S (k) := sq_nonneg (2 * dS k f x + (x k - R k) * u x * f x)
  --> S : ∀ (k : Fin 3), 0 ≤ (2 * ((dS k) f) x + (x.ofLp k - R.ofLp k) * u x * f x) ^ 2  ⊢ (long)
  linarith [S 0, S 1, S 2]

lemma ae_ne (R : Space) : ∀ᵐ x : Space, 0 < ‖x - R‖ := by
  filter_upwards [Measure.ae_ne volume R] with x h using norm_pos_iff.2 (sub_ne_zero.2 h)

lemma hardy (f : Sw) (R : Space) : ∃ v ≤ 8 * kin f f, HasInt (fun x => (‖x - R‖ ^ 2)⁻¹ * (f x * f x)) v := by
  have c := f.continuous
  --> c : Continuous ⇑f
  have k := kin_nonneg f
  --> k : 0 ≤ (kin f) f
  have p (a : ℝ) (h : 0 ≤ a) (x) : 0 ≤ a⁻¹ * (f x * f x) := mul_nonneg (inv_nonneg.2 h) (mul_self_nonneg _)
  have m : Measurable fun x => (‖x - R‖ ^ 2)⁻¹ * (f x * f x) := by fun_prop
  have : ∫⁻ x, ENNReal.ofReal ((‖x - R‖ ^ 2)⁻¹ * (f x * f x)) ≤ ENNReal.ofReal (8 * kin f f) := by
    refine le_trans (le_of_eq ?_) ((lintegral_liminf_le (μ := volume) (u := Filter.atTop)
      (f := fun (n : ℕ) x => ENNReal.ofReal ((‖x - R‖ ^ 2 + 1 / (n + 1))⁻¹ * (f x * f x))) (by fun_prop)).trans ?_)
    --> ⊢ … = ∫⁻ (a : Space), Filter.liminf (fun i => ENNReal.ofReal ((‖a - R‖ ^ 2 + 1 / (↑i + 1))⁻¹ * (f a * f a))) Filter.atTop
    · refine lintegral_congr_ae ((ae_ne R).mono fun x h => (ENNReal.tendsto_ofReal (Filter.Tendsto.mul_const _ (Filter.Tendsto.inv₀ ?_ (by positivity)))).liminf_eq.symm)
      --> x : Space;  h : 0 < ‖x - R‖
      --> ⊢ Filter.Tendsto (fun i => ‖x - R‖ ^ 2 + 1 / (↑i + 1)) Filter.atTop (nhds (‖x - R‖ ^ 2))
      simpa using (tendsto_one_div_add_atTop_nhds_zero_nat (𝕜 := ℝ)).const_add (‖x - R‖ ^ 2)
    --> ⊢ Filter.liminf (fun i => ∫⁻ (a : Space), ENNReal.ofReal ((‖a - R‖ ^ 2 + 1 / (↑i + 1))⁻¹ * (f a * f a))) Filter.atTop ≤ ENNReal.ofReal (8 * (kin f) f)
    · refine Filter.liminf_le_of_frequently_le' (.of_forall fun n => ?_)
      --> n : ℕ
      --> ⊢ ∫⁻ (a : Space), ENNReal.ofReal ((‖a - R‖ ^ 2 + 1 / (↑n + 1))⁻¹ * (f a * f a)) ≤ ENNReal.ofReal (8 * (kin f) f)
      obtain ⟨v, a, b⟩ := hardy_reg f R (a := 1 / (n + 1)) (by positivity)
      --> v : ℝ;  a : v ≤ 8 * (kin f) f;  b : HasInt (fun x => (‖x - R‖ ^ 2 + 1 / (↑n + 1))⁻¹ * (f x * f x)) v
      rw [← ofReal_integral_eq_lintegral_ofReal b.1 (.of_forall fun x => p _ (by positivity) x), b.2]
      --> ⊢ ENNReal.ofReal v ≤ ENNReal.ofReal (8 * (kin f) f)
      exact ENNReal.ofReal_le_ofReal a
  have p' : 0 ≤ᵐ[volume] fun x => (‖x - R‖ ^ 2)⁻¹ * (f x * f x) := .of_forall fun x => p _ (by positivity) x
  refine ⟨_, ?_, ⟨m.aestronglyMeasurable, (hasFiniteIntegral_iff_ofReal p').2 (this.trans_lt ENNReal.ofReal_lt_top)⟩, rfl⟩
  --> ⊢ ∫ (x : Space), (fun x => (‖x - R‖ ^ 2)⁻¹ * (f x * f x)) x ≤ 8 * (kin f) f
  rw [integral_eq_lintegral_of_nonneg_ae p' m.aestronglyMeasurable]
  --> ⊢ (∫⁻ (a : Space), ENNReal.ofReal ((‖a - R‖ ^ 2)⁻¹ * (f a * f a))).toReal ≤ 8 * (kin f) f
  exact ENNReal.toReal_le_of_le_ofReal (by positivity) this

lemma int_nuc_S (f : Sw) (R : Space) : Integrable fun x => 1 / ‖x - R‖ * f x ^ 2 := by
  obtain ⟨v, _, h⟩ := hardy f R
  --> v : ℝ;  left✝ : v ≤ 8 * (kin f) f;  h : HasInt (fun x => (‖x - R‖ ^ 2)⁻¹ * (f x * f x)) v
  have c := f.continuous
  --> c : Continuous ⇑f
  refine (h.add (has_ip f f)).1.mono' (Measurable.aestronglyMeasurable (by fun_prop)) (.of_forall fun x => ?_)
  --> x : Space  ⊢ ‖1 / ‖x - R‖ * f x ^ 2‖ ≤ (‖x - R‖ ^ 2)⁻¹ * (f x * f x) + f x * f x
  rw [norm_of_nonneg (by positivity), ← inv_pow, one_div]
  --> ⊢ ‖x - R‖⁻¹ * f x ^ 2 ≤ ‖x - R‖⁻¹ ^ 2 * (f x * f x) + f x * f x
  nlinarith [sq_nonneg ((‖x - R‖⁻¹ - 1 / 2) * f x), sq_nonneg (f x)]

end Pf
end
noncomputable section
namespace Pf
open MeasureTheory Real Finset
section
open Function
variable {N : ℕ}

def om (y : Space) : ℝ := (1 + ‖y‖) ^ (-4 : ℝ)
lemma om_pos (y) : 0 < om y := by unfold om; positivity
lemma om_le (y) : om y ≤ 1 := rpow_le_one_of_one_le_of_nonpos (by simp) (by norm_num)
lemma om_int : Integrable om := integrable_one_add_norm (by norm_num)
lemma om_S (f : Sw) : ∃ C, ∀ y, |f y| ≤ C * om y := by
  obtain ⟨C, h⟩ : ∃ C, ∀ y, (1 + ‖y‖) ^ 4 * ‖iteratedFDeriv ℝ 0 f y‖ ≤ C :=
    ⟨_, SchwartzMap.one_add_le_sup_seminorm_apply (𝕜 := ℝ) (m := (4, 0)) le_rfl le_rfl f⟩
  refine ⟨C, fun y => ?_⟩
  rw [om, rpow_neg (by positivity), le_mul_inv_iff₀ (by positivity)]
  simpa [mul_comm] using h y

def WW (N : ℕ) : Submodule ℝ C(Cfg N, ℝ) where
  carrier := {f | ∃ C, ∀ x, |f x| ≤ C * ∏ k, om (x k)}
  add_mem' := fun ⟨C, h⟩ ⟨D, k⟩ => ⟨C + D, fun x => (abs_add_le _ _).trans (by linarith [h x, k x])⟩
  zero_mem' := ⟨0, by simp⟩
  smul_mem' := fun c f ⟨C, h⟩ => ⟨|c| * C, fun x => by simpa [mul_assoc] using mul_le_mul_of_nonneg_left (h x) (abs_nonneg c)⟩

def W (N : ℕ) : Type := WW N
instance : AddCommGroup (W N) := inferInstanceAs (AddCommGroup (WW N))
instance : Module ℝ (W N) := inferInstanceAs (Module ℝ (WW N))
def W.f (u : W N) (x : Cfg N) : ℝ := u.1 x
@[fun_prop] lemma W.cont (u : W N) : Continuous u.f := u.1.2
@[simp] lemma W.add (u v : W N) (x) : (u + v).f x = u.f x + v.f x := rfl
@[simp] lemma W.neg (u : W N) (x) : (-u).f x = -u.f x := rfl
@[simp] lemma W.smul (c : ℝ) (u : W N) (x) : (c • u).f x = c * u.f x := rfl
lemma W.ext {u v : W N} (h : ∀ x, u.f x = v.f x) : u = v := Subtype.ext (ContinuousMap.ext h)
lemma W.bd (u : W N) : ∃ C, 0 ≤ C ∧ ∀ x, |u.f x| ≤ C * ∏ k, om (x k) := by
  obtain ⟨C, h⟩ := u.2
  --> C : ℝ;  h : ∀ (x : Cfg N), |↑u x| ≤ C * ∏ k, om (x k)
  exact ⟨|C|, abs_nonneg _, fun x => (h x).trans (mul_le_mul_of_nonneg_right (le_abs_self _) (prod_nonneg fun _ _ => (om_pos _).le))⟩
lemma W.bdd (u : W N) : ∃ C, ∀ x, ‖u.f x‖ ≤ C := by
  obtain ⟨C, p, h⟩ := u.bd
  --> C : ℝ;  p : 0 ≤ C;  h : ∀ (x : Cfg N), |u.f x| ≤ C * ∏ k, om (x k)
  exact ⟨C, fun x => (h x).trans (mul_le_of_le_one_right p (prod_le_one (fun _ _ => (om_pos _).le) fun _ _ => om_le _))⟩
lemma W.int (u : W N) : Integrable u.f := by
  obtain ⟨C, p, h⟩ := u.bd
  --> C : ℝ;  p : 0 ≤ C;  h : ∀ (x : Cfg N), |u.f x| ≤ C * ∏ k, om (x k)
  exact ((int_prod fun _ => hasInt om_int).cmul C).1.mono' u.cont.aestronglyMeasurable (.of_forall h)
lemma W.int_mul {Y : Type} [MeasureSpace Y] (u : W N) {g : Y → ℝ} (h : Integrable g) {σ : Y → Cfg N} (m : Measurable σ) :
    Integrable fun y => g y * u.f (σ y) := by
  obtain ⟨C, b⟩ := u.bdd
  --> C : ℝ;  b : ∀ (x : Cfg N), ‖u.f x‖ ≤ C
  exact h.mul_bdd (u.cont.measurable.comp m).aestronglyMeasurable (.of_forall fun _ => b _)
lemma W.int2 (u v : W N) : Integrable fun x => u.f x * v.f x := v.int_mul u.int measurable_id
lemma W.int1 (u : W N) (b : Sw) (i x) : Integrable fun y => b y * u.f (update x i y) := u.int_mul b.integrable (by fun_prop)

def BB : W N →ₗ[ℝ] W N →ₗ[ℝ] ℝ := LinearMap.mk₂ ℝ (fun f g => ∫ x, f.f x * g.f x)
  (fun a b c => by simp only [W.add, add_mul]; /-> ⊢ ∫ (x : Cfg N), a.f x * c.f x + b.f x * c.f x = (∫ (x : Cfg N), a.f x * c.f x) + ∫ (x : Cfg N), b.f x * c.f x -/ exact integral_add (W.int2 ..) (W.int2 ..))
  (fun a b c => by simp only [W.smul, mul_assoc]; /-> ⊢ ∫ (x : Cfg N), a * (b.f x * c.f x) = a • ∫ (x : Cfg N), b.f x * c.f x -/ exact integral_const_mul ..)
  (fun a b c => by simp only [W.add, mul_add]; /-> ⊢ ∫ (x : Cfg N), a.f x * b.f x + a.f x * c.f x = (∫ (x : Cfg N), a.f x * b.f x) + ∫ (x : Cfg N), a.f x * c.f x -/ exact integral_add (W.int2 ..) (W.int2 ..))
  (fun a b c => by simp only [W.smul, mul_left_comm _ a]; exact integral_const_mul ..)
lemma has_BB (f g : W N) : HasInt (fun x => f.f x * g.f x) (BB f g) := ⟨W.int2 f g, rfl⟩
lemma BB_eq {f g : W N} {v} (h : HasInt (fun x => f.f x * g.f x) v) : BB f g = v := h.2
lemma BB_comm (f g : W N) : BB f g = BB g f := BB_eq ((has_BB g f).congr (fun _ => mul_comm ..) rfl)
lemma BB_nonneg (f : W N) : 0 ≤ BB f f := (has_BB f f).nonneg fun _ => mul_self_nonneg _

def T0 (i : Fin N) (a b : Sw) (u : W N) : W N := ⟨⟨fun x => a (x i) * ∫ y, b y * u.f (update x i y), by
    --> ⊢ Continuous fun x => a (x i) * ∫ (y : Space), b y * u.f (update x i y)
    obtain ⟨C, h⟩ := u.bdd
    --> C : ℝ;  h : ∀ (x : Cfg N), ‖u.f x‖ ≤ C
    exact (a.continuous.comp (continuous_apply i)).mul (continuous_of_dominated (bound := fun y => ‖b y‖ * C) (fun x => (u.int1 b i x).1)
      (fun x => .of_forall fun y => by rw [norm_mul]; gcongr; exact h _) (b.integrable.norm.mul_const C) (.of_forall fun y => by fun_prop))⟩, by
    --> ⊢ { toFun := fun x => a (x i) * ∫ (y : Space), b y * u.f (update x i y), continuous_toFun := ⋯ } ∈ WW N
    obtain ⟨C, p, h⟩ := u.bd
    --> C : ℝ;  p : 0 ≤ C;  h : ∀ (x : Cfg N), |u.f x| ≤ C * ∏ k, om (x k)
    obtain ⟨D, k⟩ := om_S a
    --> D : ℝ;  k : ∀ (y : Space), |a y| ≤ D * om y
    refine ⟨D * (∫ y, ‖b y‖) * C, fun x => ?_⟩
    --> x : Cfg N  ⊢ |… x| ≤ (D * ∫ (y : Space), ‖b y‖) * C * ∏ k, om (x k)
    have : ‖∫ y, b y * u.f (update x i y)‖ ≤ ∫ y, ‖b y‖ * (C * ∏ k ∈ univ.erase i, om (x k)) :=
      norm_integral_le_of_norm_le (b.integrable.norm.mul_const _) (.of_forall fun y => by
        --> y : Space  ⊢ ‖b y * u.f (update x i y)‖ ≤ ‖b y‖ * (C * ∏ k ∈ univ.erase i, om (x k))
        rw [norm_mul]; gcongr; refine (h _).trans (mul_le_mul_of_nonneg_left ?_ p)
        --> ⊢ ∏ k, om (update x i y k) ≤ ∏ k ∈ univ.erase i, om (x k)
        rw [← mul_prod_erase univ _ (mem_univ i)]
        --> ⊢ om (update x i y i) * ∏ x_1 ∈ univ.erase i, om (update x i y x_1) ≤ ∏ k ∈ univ.erase i, om (x k)
        exact (mul_le_of_le_one_left (prod_nonneg fun _ _ => (om_pos _).le) (om_le _)).trans
          (prod_congr rfl fun k hk => by simp [ne_of_mem_erase hk]).le)
    refine (abs_mul _ _).le.trans ((mul_le_mul (k _) this (abs_nonneg _) ((abs_nonneg _).trans (k _))).trans_eq ?_)
    --> ⊢ D * om (x i) * ∫ (y : Space), ‖b y‖ * (C * ∏ k ∈ univ.erase i, om (x k)) = …
    rw [integral_mul_const, ← mul_prod_erase univ _ (mem_univ i)]; /-> ⊢ D * om (x i) * ((∫ (a : Space), ‖b a‖) * (C * ∏ k ∈ univ.erase i, om (x k))) = (D * ∫ (y : Space), ‖b y‖) * C * (om (x i) * ∏ x_1 ∈ univ.erase i, om (x x_1)) -/ ring⟩
lemma T0_f (i : Fin N) (a b u x) : (T0 i a b u).f x = a (x i) * ∫ y, b y * u.f (update x i y) := rfl

def TT (i : Fin N) (a b : Sw) : W N →ₗ[ℝ] W N where
  toFun := T0 i a b
  map_add' u v := W.ext fun x => by simp only [T0_f, W.add, mul_add, integral_add (W.int1 ..) (W.int1 ..)]
  map_smul' c u := W.ext fun x => by simp only [T0_f, W.smul, mul_left_comm _ c, integral_const_mul, RingHom.id_apply]
lemma TT_f (i : Fin N) (a b u x) : (TT i a b u).f x = a (x i) * ∫ y, b y * u.f (update x i y) := rfl

def PP (i j : Fin N) : W N →ₗ[ℝ] W N where
  toFun u := ⟨⟨fun x => u.f (x ∘ Equiv.swap i j), by fun_prop⟩, by
    --> ⊢ { toFun := fun x => u.f (x ∘ ⇑(Equiv.swap i j)), continuous_toFun := ⋯ } ∈ WW N
    obtain ⟨C, p, h⟩ := u.bd
    --> C : ℝ;  p : 0 ≤ C;  h : ∀ (x : Cfg N), |u.f x| ≤ C * ∏ k, om (x k)
    exact ⟨C, fun x => (h _).trans_eq (congrArg _ (Equiv.prod_comp (Equiv.swap i j) fun k => om (x k)))⟩⟩
  map_add' _ _ := rfl
  map_smul' _ _ := rfl
lemma PP_f (i j : Fin N) (u x) : (PP i j u).f x = u.f (x ∘ Equiv.swap i j) := rfl

def MM (i : Fin N) (a : Sw) (u : W N) : W N := ⟨⟨fun x => a (x i) * u.f x, by fun_prop⟩, by
  --> ⊢ { toFun := fun x => a (x i) * u.f x, continuous_toFun := ⋯ } ∈ WW N
  obtain ⟨C, p, h⟩ := u.bd
  --> C : ℝ;  p : 0 ≤ C;  h : ∀ (x : Cfg N), |u.f x| ≤ C * ∏ k, om (x k)
  refine ⟨SchwartzMap.seminorm ℝ 0 0 a * C, fun x => (abs_mul _ _).le.trans ?_⟩
  --> x : Cfg N  ⊢ |a (x i)| * |u.f x| ≤ (SchwartzMap.seminorm ℝ 0 0) a * C * ∏ k, om (x k)
  rw [mul_assoc]; /-> ⊢ |a (x i)| * |u.f x| ≤ (SchwartzMap.seminorm ℝ 0 0) a * (C * ∏ k, om (x k)) -/ exact mul_le_mul (a.norm_le_seminorm ℝ _) (h x) (abs_nonneg _) (apply_nonneg _ _)⟩
lemma MM_f (i : Fin N) (a u x) : (MM i a u).f x = a (x i) * u.f x := rfl

lemma W.of {ψ : Cfg N → ℝ} (c : Continuous ψ) (s : HasCompactSupport ψ) : ∃ u : W N, u.f = ψ := by
  have p (x : Cfg N) : 0 < ∏ k, om (x k) := prod_pos fun _ _ => om_pos _
  have : Continuous om := Continuous.rpow_const (by fun_prop) fun x => .inl (by positivity)
  have c' : Continuous fun x => ψ x * (∏ k, om (x k))⁻¹ := c.mul (.inv₀ (by fun_prop) fun x => (p x).ne')
  obtain ⟨C, h⟩ := c'.bounded_above_of_compact_support s.mul_right
  --> C : ℝ;  h : ∀ (x : Cfg N), ‖ψ x * (∏ k, om (x k))⁻¹‖ ≤ C
  refine ⟨⟨⟨ψ, c⟩, C, fun x => ?_⟩, rfl⟩
  --> x : Cfg N  ⊢ |{ toFun := ψ, continuous_toFun := c } x| ≤ C * ∏ k, om (x k)
  have := h x
  --> this : ‖ψ x * (∏ k, om (x k))⁻¹‖ ≤ C
  rwa [norm_mul, norm_of_nonneg (inv_pos.2 (p x)).le, mul_inv_le_iff₀ (p x)] at this

attribute [irreducible] BB TT PP MM W.f

def co (i : Fin N) (b : Sw) (u : W N) (x : Cfg N) : ℝ := ∫ y, b y * u.f (update x i y)

lemma sl_TT (i : Fin N) (a b : Sw) (u v : W N) : Sl (s1 i) (fun x => co i a u x * co i b v x) (BB u (TT i a b v)) :=
  ⟨_, Continuous.measurable (by fun_prop), has_BB _ _, fun x => ((hasInt (u.int1 a i x)).cmul (co i b v x)).congr
    (fun y => by simp [TT_f, s1, co]; ring) (mul_comm ..)⟩

lemma TT_adj (i : Fin N) (a b : Sw) (u v : W N) : BB (TT i a b u) v = BB u (TT i b a v) := by
  rw [BB_comm]
  --> ⊢ (BB v) ((TT i a b) u) = (BB u) ((TT i b a) v)
  exact le_antisymm ((sl_TT ..).le (slicing1 i) (sl_TT ..) fun x => (mul_comm ..).le) ((sl_TT ..).le (slicing1 i) (sl_TT ..) fun x => (mul_comm ..).le)

lemma TT_TT (i : Fin N) (a b c d : Sw) (u : W N) : TT i a b (TT i c d u) = ip b c • TT i a d u := W.ext fun x => by
  --> ⊢ ((TT i a b) ((TT i c d) u)).f x = ((ip b) c • (TT i a d) u).f x
  simp only [TT_f, W.smul, update_self, update_idem, ← mul_assoc, integral_mul_const, (has_ip b c).2]; /-> ⊢ a (x i) * (ip b) c * ∫ (y : Space), d y * u.f (update x i y) = (ip b) c * a (x i) * ∫ (y : Space), d y * u.f (update x i y) -/ ring

def xi (a b : Sw) (Ψ : Space × Space → ℝ) : ℝ := ∫ z : Space × Space, a z.1 * b z.2 * Ψ z

lemma has_xi (i j : Fin N) (a b : Sw) (u : W N) (x) :
    HasInt (fun z : Space × Space => a z.1 * b z.2 * u.f (s2 i j x z)) (xi a b fun z => u.f (s2 i j x z)) :=
  hasInt (u.int_mul (a.integrable.mul_prod b.integrable) (Continuous.measurable (by unfold s2; fun_prop)))

lemma TT2_f {i j : Fin N} (h : i ≠ j) (a b c d : Sw) (u : W N) (x) :
    (TT i a b (TT j c d u)).f x = a (x i) * c (x j) * xi b d fun z => u.f (s2 i j x z) := by
  rw [xi, Measure.volume_eq_prod, integral_prod _ (has_xi i j b d u x).1]
  --> ⊢ ((TT i a b) ((TT j c d) u)).f x = a (x i) * c (x j) * ∫ (x_1 : Space) (y : Space), b (x_1, y).1 * d (x_1, y).2 * u.f (s2 i j x (x_1, y))
  simp only [TT_f, s2, update_of_ne h.symm, mul_assoc, mul_left_comm (b _) (c _), integral_const_mul]

lemma TT_comm {i j : Fin N} (h : i ≠ j) (a b c d : Sw) (u : W N) : TT i a b (TT j c d u) = TT j c d (TT i a b u) := W.ext fun x => by
  --> ⊢ ((TT i a b) ((TT j c d) u)).f x = ((TT j c d) ((TT i a b) u)).f x
  rw [TT2_f h, TT2_f h.symm, xi, xi, Measure.volume_eq_prod, ← integral_prod_swap]
  --> ⊢ a (x i) * c (x j) * ∫ (z : Space × Space), b z.swap.1 * d z.swap.2 * u.f (s2 i j x z.swap) ∂volume.prod volume = c (x j) * a (x i) * ∫ (z : Space × Space), d z.1 * b z.2 * u.f (s2 j i x z) ∂volume.prod volume
  simp only [s2, Prod.swap, update_comm h, mul_comm]

lemma sl_TT2 {i j : Fin N} (h : i ≠ j) (a b c d : Sw) (u : W N) :
    Sl (s2 i j) (fun x => (xi a c fun z => u.f (s2 i j x z)) * xi b d fun z => u.f (s2 i j x z)) (BB u (TT i a b (TT j c d u))) := by
  refine ⟨_, Continuous.measurable (by fun_prop), has_BB _ _, fun x => ((has_xi i j a c u x).cmul _).congr (fun y => ?_) (mul_comm ..)⟩
  --> x : Cfg N;  y : Space × Space
  --> ⊢ u.f (s2 i j x y) * ((TT i a b) ((TT j c d) u)).f (s2 i j x y) = (xi b d fun z => u.f (s2 i j x z)) * (a y.1 * c y.2 * u.f (s2 i j x y))
  have e (z) : s2 i j (s2 i j x y) z = s2 i j x z := by simp [s2, update_comm h.symm]
  simp only [TT2_f h, e]; simp [s2, h]; /-> ⊢ u.f (update (update x i y.1) j y.2) * (a y.1 * c y.2 * xi b d fun z => u.f (update (update x i z.1) j z.2)) = (xi b d fun z => u.f (update (update x i z.1) j z.2)) * (a y.1 * c y.2 * u.f (update (update x i y.1) j y.2)) -/ ring

lemma PP_adj (i j : Fin N) (u v : W N) : BB (PP i j u) v = BB u (PP i j v) := by
  rw [← (has_BB _ _).2, ← (has_BB _ _).2, ← (volume_measurePreserving_piCongrLeft (fun _ => Space) (Equiv.swap i j)).symm.integral_comp']
  --> ⊢ ∫ (x : Fin N → Space), ((PP i j) u).f ((MeasurableEquiv.piCongrLeft (fun x => Space) (Equiv.swap i j)).symm x) * v.f ((MeasurableEquiv.piCongrLeft (fun x => Space) (Equiv.swap i j)).symm x) = ∫ (x : Cfg N), (fun x => u.f x * ((PP i j) v).f x) x
  congr 1; ext x
  --> x : Fin N → Space
  --> ⊢ ((PP i j) u).f ((MeasurableEquiv.piCongrLeft (fun x => Space) (Equiv.swap i j)).symm x) * v.f ((MeasurableEquiv.piCongrLeft (fun x => Space) (Equiv.swap i j)).symm x) = (fun x => u.f x * ((PP i j) v).f x) x
  change (PP i j u).f (x ∘ Equiv.swap i j) * v.f (x ∘ Equiv.swap i j) = _
  --> ⊢ ((PP i j) u).f (x ∘ ⇑(Equiv.swap i j)) * v.f (x ∘ ⇑(Equiv.swap i j)) = (fun x => u.f x * ((PP i j) v).f x) x
  simp [PP_f, comp_def]

lemma PP_PP (i j : Fin N) (u : W N) : PP i j (PP i j u) = u := W.ext fun x => by simp [PP_f, comp_def]

lemma PP_TT (i j k : Fin N) (a b : Sw) (u : W N) : PP i j (TT k a b u) = TT (Equiv.swap i j k) a b (PP i j u) := W.ext fun x => by
  --> ⊢ ((PP i j) ((TT k a b) u)).f x = ((TT ((Equiv.swap i j) k) a b) ((PP i j) u)).f x
  simp [PP_f, TT_f, update_comp_equiv]

lemma PP3 {i j k : Fin N} (a : i ≠ j) (b : i ≠ k) (c : j ≠ k) (u : W N) : PP i j (PP i k u) = PP i k (PP j k u) := W.ext fun x => by
  --> ⊢ ((PP i j) ((PP i k) u)).f x = ((PP i k) ((PP j k) u)).f x
  simp only [PP_f]; congr 1; funext l; simp only [comp]; congr 1; /-> l : Fin N  ⊢ (Equiv.swap i j) ((Equiv.swap i k) l) = (Equiv.swap i k) ((Equiv.swap j k) l) -/ grind

lemma TT_MM (i : Fin N) (a b f : Sw) (u v : W N) : BB (TT i a b u) (MM i f v) = BB v (TT i (mulS f a) b u) :=
  BB_eq ((has_BB _ _).congr (fun x => by simp only [TT_f, MM_f, mulS_apply]; ring) rfl)

lemma TT_MM' {i j : Fin N} (h : i ≠ j) (a b f : Sw) (u : W N) : BB (TT i a b u) (MM j f u) = BB (TT i b a u) (MM j f u) := by
  rw [TT_adj]
  --> ⊢ (BB u) ((TT i b a) (MM j f u)) = (BB ((TT i b a) u)) (MM j f u)
  exact BB_eq ((has_BB _ _).congr (fun x => by
    --> x : Cfg N  ⊢ u.f x * ((TT i b a) (MM j f u)).f x = ((TT i b a) u).f x * (MM j f u).f x
    simp only [TT_f, MM_f, update_of_ne h.symm, mul_left_comm (a _) (f _), integral_const_mul]; ring) rfl)

lemma sum_diag {ι : Type*} [DecidableEq ι] (s : Finset ι) (f : ι → ι → ℝ) :
    ∑ i ∈ s, ∑ j ∈ s, f i j = ∑ i ∈ s, (f i i + ∑ j ∈ s.erase i, f i j) := sum_congr rfl fun i h => (add_sum_erase _ _ h).symm

lemma bil_sum {V ι κ : Type*} [AddCommGroup V] [Module ℝ V] (B : V →ₗ[ℝ] V →ₗ[ℝ] ℝ) (s : Finset ι) (t : Finset κ) (f : ι → V) (g : κ → V) :
    B (∑ i ∈ s, f i) (∑ j ∈ t, g j) = ∑ i ∈ s, ∑ j ∈ t, B (f i) (g j) := by
  rw [LinearMap.map_sum₂]; simp only [map_sum]

def Anti (J : Finset (Fin N)) (u : W N) : Prop := ∀ j ∈ J, ∀ k ∈ J, j ≠ k → PP j k u = -u

lemma flip_le {J : Finset (Fin N)} {u : W N} (h : Anti J u) {i} (hi : i ∉ J) : ∑ j ∈ J, BB u (PP i j u) ≤ BB u u := by
  have p := BB_nonneg (u - ∑ j ∈ J, PP i j u)
  --> p : 0 ≤ (BB (u - ∑ j ∈ J, (PP i j) u)) (u - ∑ j ∈ J, (PP i j) u)
  have e : BB (∑ j ∈ J, PP i j u) (∑ j ∈ J, PP i j u) = ∑ j ∈ J, (BB u u + BB u (PP i j u) - ∑ k ∈ J, BB u (PP i k u)) := by
    rw [bil_sum, sum_diag]; refine sum_congr rfl fun j hj => ?_
    --> j : Fin N;  hj : j ∈ J
    --> ⊢ (BB ((PP i j) u)) ((PP i j) u) + ∑ j_1 ∈ J.erase j, (BB ((PP i j) u)) ((PP i j_1) u) = (BB u) u + (BB u) ((PP i j) u) - ∑ k ∈ J, (BB u) ((PP i k) u)
    rw [sum_congr rfl fun k hk => show BB (PP i j u) (PP i k u) = -BB u (PP i k u) by
      rw [PP_adj, PP3 (by grind) (by grind) (by grind), h j hj k (by grind) (by grind)]; /-> ⊢ (BB u) ((PP i k) (-u)) = -(BB u) ((PP i k) u) -/ simp]
    --> ⊢ (BB ((PP i j) u)) ((PP i j) u) + ∑ k ∈ J.erase j, -(BB u) ((PP i k) u) = …
    rw [PP_adj, PP_PP, sum_neg_distrib, sum_erase_eq_sub hj]; /-> ⊢ (BB u) u + -(∑ x ∈ J, (BB u) ((PP i x) u) - (BB u) ((PP i j) u)) = … -/ ring
  simp only [map_sub, LinearMap.sub_apply, e, BB_comm (∑ j ∈ J, _) u] at p
  --> p : 0 ≤ (BB u) u - (BB u) (∑ j ∈ J, (PP i j) u) - ((BB u) (∑ j ∈ J, (PP i j) u) - ∑ j ∈ J, ((BB u) u + (BB u) ((PP i j) u) - ∑ k ∈ J, (BB u) ((PP i k) u)))
  simp only [map_sum, sum_sub_distrib, sum_add_distrib, sum_const, nsmul_eq_mul] at p
  --> p : 0 ≤ (BB u) u - ∑ x ∈ J, (BB u) ((PP i x) u) - (∑ x ∈ J, (BB u) ((PP i x) u) - (↑(#J) * (BB u) u + ∑ x ∈ J, (BB u) ((PP i x) u) - ↑(#J) * ∑ x ∈ J, (BB u) ((PP i x) u)))
  nlinarith [Nat.cast_nonneg (α := ℝ) J.card]

lemma exch {i j : Fin N} (h : i ≠ j) (a b c d : Sw) (u : W N) : TT i a b (TT j c d (PP i j u)) = TT i a d (TT j c b u) := W.ext fun x => by
  --> ⊢ ((TT i a b) ((TT j c d) ((PP i j) u))).f x = ((TT i a d) ((TT j c b) u)).f x
  rw [TT2_f h, TT2_f h, xi, xi, Measure.volume_eq_prod, ← integral_prod_swap]
  --> ⊢ a (x i) * c (x j) * ∫ (z : Space × Space), b z.swap.1 * d z.swap.2 * ((PP i j) u).f (s2 i j x z.swap) ∂volume.prod volume = a (x i) * c (x j) * ∫ (z : Space × Space), d z.1 * b z.2 * u.f (s2 i j x z) ∂volume.prod volume
  congr 2; funext z; rw [PP_f, mul_comm (b _)]; congr 2; funext l; simp only [s2, comp, Prod.swap]; /-> z : Space × Space;  l : Fin N  ⊢ update (update x i z.2) j z.1 ((Equiv.swap i j) l) = update (update x i z.1) j z.2 l -/ grind

lemma same_le {J : Finset (Fin N)} {u : W N} (h : Anti J u) (e a : Sw) :
    BB (∑ i ∈ J, TT i e a u) (∑ i ∈ J, TT i e a u) ≤ ip e e * ∑ i ∈ J, BB u (TT i a a u) := by
  rw [bil_sum, sum_diag, mul_sum]; refine sum_le_sum fun i hi => ?_
  --> i : Fin N;  hi : i ∈ J
  --> ⊢ (BB ((TT i e a) u)) ((TT i e a) u) + ∑ j ∈ J.erase i, (BB ((TT i e a) u)) ((TT j e a) u) ≤ (ip e) e * (BB u) ((TT i a a) u)
  rw [TT_adj, TT_TT, map_smul, smul_eq_mul]
  --> ⊢ (ip e) e * (BB u) ((TT i a a) u) + … ≤ (ip e) e * (BB u) ((TT i a a) u)
  refine add_le_of_nonpos_right (sum_nonpos fun j hj => ?_)
  --> j : Fin N;  hj : j ∈ J.erase i  ⊢ (BB ((TT i e a) u)) ((TT j e a) u) ≤ 0
  have n : i ≠ j := by grind
  rw [TT_adj, ← exch n, h i hi j (by grind) n]
  --> ⊢ (BB u) ((TT i a a) ((TT j e e) (-u))) ≤ 0
  simpa using (sl_TT2 n a a e e u).nonneg (slicing2 n) fun x => mul_self_nonneg _

lemma pauli_le {J : Finset (Fin N)} {u : W N} (h : Anti J u) (n : BB u u = 1) (a : Sw) : ∑ i ∈ J, BB u (TT i a a u) ≤ ip a a := by
  have p := same_le h a a
  --> p : (BB (∑ i ∈ J, (TT i a a) u)) (∑ i ∈ J, (TT i a a) u) ≤ (ip a) a * ∑ i ∈ J, (BB u) ((TT i a a) u)
  rw [← map_sum] at p ⊢
  --> p : (BB (∑ i ∈ J, (TT i a a) u)) (∑ i ∈ J, (TT i a a) u) ≤ (ip a) a * (BB u) (∑ x ∈ J, (TT x a a) u)
  --> ⊢ (BB u) (∑ x ∈ J, (TT x a a) u) ≤ (ip a) a
  generalize ∑ i ∈ J, TT i a a u = v at *
  --> v : W N;  p : (BB v) v ≤ (ip a) a * (BB u) v  ⊢ (BB u) v ≤ (ip a) a
  have q := BB_nonneg (v - BB u v • u)
  --> q : 0 ≤ (BB (v - (BB u) v • u)) (v - (BB u) v • u)
  simp [n, BB_comm v u] at q
  --> q : (BB u) v * (BB u) v ≤ (BB v) v
  nlinarith [ip_nonneg a]
end

end Pf
end
noncomputable section
namespace Pf
open MeasureTheory Real Finset
section
open FourierTransform

def ft : Sw →ₗ[ℝ] SchwartzMap Space ℂ :=
  ((SchwartzMap.fourierTransformCLM ℝ).comp (SchwartzMap.postcompCLM Complex.ofRealCLM)).toLinearMap
lemma ft_def (f : Sw) : ft f = 𝓕 (SchwartzMap.postcompCLM Complex.ofRealCLM f) := rfl

lemma planch (f g : Sw) : HasInt (fun k => inner ℝ (ft f k) (ft g k)) (ip f g) := by
  have I : Integrable fun k => inner ℂ (ft f k) (ft g k) :=
    (SchwartzMap.pairing ((ContinuousLinearMap.mul ℝ ℂ).flip.comp Complex.conjCLE.toContinuousLinearMap) (ft f) (ft g)).integrable
  refine ⟨I.re, (integral_re I).trans ?_⟩
  --> ⊢ RCLike.re (∫ (x : Space), inner ℂ ((ft f) x) ((ft g) x)) = (ip f) g
  rw [ft_def, ft_def, SchwartzMap.integral_inner_fourier_fourier, ← (has_ip f g).2]
  --> ⊢ RCLike.re (∫ (x : Space), inner ℂ (((SchwartzMap.postcompCLM Complex.ofRealCLM) f) x) (((SchwartzMap.postcompCLM Complex.ofRealCLM) g) x)) = ∫ (x : Space), (fun x => f x * g x) x
  simp only [SchwartzMap.postcompCLM_apply, Complex.ofRealCLM_apply, RCLike.inner_apply', Complex.conj_ofReal, ← Complex.ofReal_mul, integral_complex_ofReal]
  --> ⊢ RCLike.re ↑(∫ (x : Space), f x * g x) = ∫ (x : Space), f x * g x
  rfl

lemma ft_dS (j) (f : Sw) (k : Space) : ft (dS j f) k = (2 * π * k j : ℝ) * Complex.I * ft f k := by
  have : SchwartzMap.postcompCLM Complex.ofRealCLM (dS j f) = LineDeriv.lineDerivOp (ek j) (SchwartzMap.postcompCLM Complex.ofRealCLM f) := by
    ext x
    --> x : Space  ⊢ (… ((dS j) f)) x = (LineDeriv.lineDerivOp (ek j) …) x
    change _ = fderiv ℝ (Complex.ofRealCLM ∘ f) x (ek j)
    --> ⊢ ((SchwartzMap.postcompCLM Complex.ofRealCLM) ((dS j) f)) x = (fderiv ℝ (⇑Complex.ofRealCLM ∘ ⇑f) x) (ek j)
    rw [(Complex.ofRealCLM.hasFDerivAt.comp x f.differentiableAt.hasFDerivAt).fderiv]; /-> ⊢ ((SchwartzMap.postcompCLM Complex.ofRealCLM) ((dS j) f)) x = (Complex.ofRealCLM ∘SL fderiv ℝ (⇑f) x) (ek j) -/ rfl
  have t : (inner ℝ · (ek j)).HasTemperateGrowth := ((innerSL ℝ).flip (ek j)).hasTemperateGrowth
  rw [ft_def, this, SchwartzMap.fourier_lineDerivOp_eq, ← ft_def]
  --> ⊢ ((2 * ↑π * Complex.I) • (SchwartzMap.smulLeftCLM ℂ fun x => inner ℝ x (ek j)) (ft f)) k = …
  simp [t]; simp [ek, EuclideanSpace.inner_single_right]; /-> ⊢ 2 * ↑π * Complex.I * (↑(k.ofLp j) * (ft f) k) = 2 * ↑π * ↑(k.ofLp j) * Complex.I * (ft f) k -/ ring

lemma planch_kin (f : Sw) : HasInt (fun k => 2 * π ^ 2 * ‖k‖ ^ 2 * ‖ft f k‖ ^ 2) (kin f f) := by
  refine ((HasInt.sum univ fun j _ => planch (dS j f) (dS j f)).cmul (1 / 2)).congr (fun k => ?_) (kin_apply ..)
  --> k : Space
  --> ⊢ 2 * π ^ 2 * ‖k‖ ^ 2 * ‖(ft f) k‖ ^ 2 = 1 / 2 * ∑ i, inner ℝ ((ft ((dS i) f)) k) ((ft ((dS i) f)) k)
  simp only [real_inner_self_eq_norm_sq, ft_dS, Complex.norm_mul, Complex.norm_real, Complex.norm_I, mul_pow, norm_eq_abs, sq_abs, nsq, Fin.sum_univ_three]
  --> ⊢ 2 * π ^ 2 * (k.ofLp 0 ^ 2 + k.ofLp 1 ^ 2 + k.ofLp 2 ^ 2) * ‖(ft f) k‖ ^ 2 = 1 / 2 * (2 ^ 2 * π ^ 2 * k.ofLp 0 ^ 2 * 1 ^ 2 * ‖(ft f) k‖ ^ 2 + 2 ^ 2 * π ^ 2 * k.ofLp 1 ^ 2 * 1 ^ 2 * ‖(ft f) k‖ ^ 2 + 2 ^ 2 * π ^ 2 * k.ofLp 2 ^ 2 * 1 ^ 2 * ‖(ft f) k‖ ^ 2)
  ring

def nS (s : ℝ) (P : Space) : Sw := (p32 (π * s))⁻¹ • gS (1 / s) P
lemma nS_apply {s : ℝ} (h : 0 < s) (P x) : nS s P x = nd s P x := by
  rw [nS, smulS, gS_apply (by positivity), nd]; /-> ⊢ (p32 (π * s))⁻¹ * gs (1 / s) P x = gs (1 / s) P x / p32 (π * s) -/ ring

def ph (P k : Space) : ℂ := Real.fourierChar (inner ℝ (-P) k)

lemma ft_nS {s : ℝ} (h : 0 < s) (P k : Space) : ft (nS s P) k = exp (-(π ^ 2 * ‖k‖ ^ 2) * s) • ph P k := by
  have e : ⇑(SchwartzMap.postcompCLM Complex.ofRealCLM (nS s P)) =
      ((p32 (π * s) : ℂ)⁻¹) • ((fun v : Space => Complex.exp (-(1 / s : ℝ) * ‖v‖ ^ 2)) ∘ fun v => v + -P) := by
    ext x; simp [nS_apply h, nd, gs, sub_eq_add_neg]; /-> x : Space  ⊢ Complex.exp (-((↑s)⁻¹ * ↑‖x + -P‖ ^ 2)) / ↑(p32 (π * s)) = (↑(p32 (π * s)))⁻¹ * Complex.exp (-((↑s)⁻¹ * ↑‖x + -P‖ ^ 2)) -/ ring
  rw [ft_def, SchwartzMap.fourier_coe, e]
  --> ⊢ 𝓕 ((↑(p32 (π * s)))⁻¹ • (fun v => Complex.exp (-↑(1 / s) * ↑‖v‖ ^ 2)) ∘ fun v => v + -P) k = …
  change VectorFourier.fourierIntegral _ _ _ _ _ = _
  --> ⊢ VectorFourier.fourierIntegral 𝐞 volume (innerₗ Space) … k = …
  rw [VectorFourier.fourierIntegral_const_smul, VectorFourier.fourierIntegral_comp_add_right]
  --> ⊢ ((↑(p32 (π * s)))⁻¹ • fun w => 𝐞 (((innerₗ Space) (-P)) w) • VectorFourier.fourierIntegral 𝐞 volume (innerₗ Space) … w) k = …
  change _ * (ph P k * 𝓕 (fun v : Space => Complex.exp (-(1 / s : ℝ) * ‖v‖ ^ 2)) k) = _
  --> ⊢ (↑(p32 (π * s)))⁻¹ * (ph P k * 𝓕 … k) = …
  have p : (p32 (π * s) : ℂ) ≠ 0 := by exact_mod_cast (p32_pos (mul_pos pi_pos h)).ne'
  have q : ((π : ℂ) / (1 / s : ℝ)) ^ (Module.finrank ℝ Space / 2 : ℂ) = p32 (π * s) := by
    rw [p32, sqrt_eq_rpow, ← rpow_one_add' (by positivity) (by norm_num), Complex.ofReal_cpow (by positivity)]; /-> ⊢ (↑π / ↑(1 / s)) ^ (↑(Module.finrank ℝ Space) / 2) = ↑(π * s) ^ ↑(1 + 1 / 2) -/ norm_num
  rw [fourier_gaussian_innerProductSpace (by rw [Complex.ofReal_re]; positivity), q]
  --> ⊢ (↑(p32 (π * s)))⁻¹ * (ph P k * (↑(p32 (π * s)) * Complex.exp (-↑π ^ 2 * ↑‖k‖ ^ 2 / ↑(1 / s)))) = …
  simp; /-> ⊢ (↑(p32 (π * s)))⁻¹ * (ph P k * (↑(p32 (π * s)) * Complex.exp (-(↑π ^ 2 * ↑‖k‖ ^ 2 * ↑s)))) = Complex.exp (-(↑π ^ 2 * ↑‖k‖ ^ 2 * ↑s)) * ph P k -/ field_simp

lemma green_nS {s t : ℝ} (hs : 0 < s) (ht : 0 < t) (P Q : Space) :
    HasInt (fun k => inner ℝ (ft (nS s P) k) (ft (nS t Q) k) / (2 * π ^ 2 * ‖k‖ ^ 2)) (coul (‖P - Q‖ ^ 2) (s + t) / (2 * π)) := by
  have A {u : ℝ} (h : 0 < u) (P Q) : HasInt (fun k : Space => exp (-(π ^ 2 * ‖k‖ ^ 2) * u) * inner ℝ (ph P k) (ph Q k)) (nd u Q P) := by
    have h2 := half_pos h
    --> h2 : 0 < u / 2
    refine (planch (nS (u / 2) P) (nS (u / 2) Q)).congr (fun k => ?_) (ip_eq ?_).symm
    --> k : Space  ⊢ … = inner ℝ ((ft (nS (u / 2) P)) k) ((ft (nS (u / 2) Q)) k)
    · rw [ft_nS h2, ft_nS h2, real_inner_smul_left, real_inner_smul_right, ← mul_assoc, ← exp_add, ← mul_add, add_halves]
    --> ⊢ HasInt (fun x => (nS (u / 2) P) x * (nS (u / 2) Q) x) (nd u Q P)
    · simpa [nS_apply h2] using int_nd_nd h2 h2 P Q
  simp only [ft_nS hs, ft_nS ht, real_inner_smul_left, real_inner_smul_right, ← mul_assoc, ← exp_add, ← mul_add, add_comm t s]
  --> ⊢ HasInt (fun k => rexp (-(π ^ 2 * ‖k‖ ^ 2) * (s + t)) * inner ℝ (ph P k) (ph Q k) / (2 * π ^ 2 * ‖k‖ ^ 2)) …
  have hu := add_pos hs ht
  --> hu : 0 < s + t
  generalize s + t = u at *
  --> u : ℝ;  hu : 0 < u
  --> ⊢ HasInt (fun k => rexp (-(π ^ 2 * ‖k‖ ^ 2) * u) * inner ℝ (ph P k) (ph Q k) / (2 * π ^ 2 * ‖k‖ ^ 2)) (coul (‖P - Q‖ ^ 2) u / (2 * π))
  have n (P k) : ‖ph P k‖ = 1 := Circle.norm_coe _
  have c (P) : Continuous (ph P) := by unfold ph; /-> ⊢ Continuous fun k => ↑(𝐞 (inner ℝ (-P) k)) -/ fun_prop
  have B {v : ℝ} (h : 0 < v) (P Q) : HasInt (fun k : Space => u / v ^ 3 * exp (-(π ^ 2 * ‖k‖ ^ 2) * (u / v ^ 2)) * inner ℝ (ph P k) (ph Q k))
      (1 / (π * √(π * u)) * exp (-(‖P - Q‖ ^ 2 / u) * v ^ 2)) := by
    refine ((A (u := u / v ^ 2) (by positivity) P Q).cmul (u / v ^ 3)).congr (fun k => by ring) ?_
    --> ⊢ 1 / (π * √(π * u)) * rexp (-(‖P - Q‖ ^ 2 / u) * v ^ 2) = u / v ^ 3 * nd (u / v ^ 2) Q P
    rw [nd, gs, p32, ← mul_div_assoc π, sqrt_div (by positivity), sqrt_sq h.le]; /-> ⊢ … = u / v ^ 3 * (rexp (-(1 / (u / v ^ 2)) * ‖P - Q‖ ^ 2) / (π * u / v ^ 2 * (√(π * u) / v))) -/ field_simp
  have I : Integrable (fun z : ℝ × Space => u / z.1 ^ 3 * exp (-(π ^ 2 * ‖z.2‖ ^ 2) * (u / z.1 ^ 2)) * inner ℝ (ph P z.2) (ph Q z.2))
      ((volume.restrict (Set.Ioc 0 1)).prod volume) := by
    refine (integrable_prod_iff (Measurable.aestronglyMeasurable (by have := c P; have := c Q; fun_prop))).2
      ⟨(ae_restrict_mem measurableSet_Ioc).mono fun v h => (B h.1 P Q).1,
      (integrable_const (1 / (π * √(π * u)))).congr ((ae_restrict_mem measurableSet_Ioc).mono fun v h => rfl) |>.mono'
        (Measurable.aestronglyMeasurable (by have := c P; have := c Q; fun_prop) |> AEStronglyMeasurable.integral_prod_right'
          (f := fun z : ℝ × Space => ‖u / z.1 ^ 3 * exp (-(π ^ 2 * ‖z.2‖ ^ 2) * (u / z.1 ^ 2)) * inner ℝ (ph P z.2) (ph Q z.2)‖))
        ((ae_restrict_mem measurableSet_Ioc).mono fun v h => ?_)⟩
    --> v : ℝ;  h : v ∈ Set.Ioc 0 1
    --> ⊢ ‖∫ (y : Space), ‖u / (v, y).1 ^ 3 * rexp (-(π ^ 2 * ‖(v, y).2‖ ^ 2) * (u / (v, y).1 ^ 2)) * inner ℝ (ph P (v, y).2) (ph Q (v, y).2)‖‖ ≤ 1 / (π * √(π * u))
    refine (norm_integral_le_of_norm_le (B h.1 P P).1 (.of_forall fun k => ?_)).trans (by rw [(B h.1 P P).2]; /-> ⊢ 1 / (π * √(π * u)) * rexp (-(‖P - P‖ ^ 2 / u) * v ^ 2) ≤ 1 / (π * √(π * u)) -/ simp)
    --> k : Space
    --> ⊢ ‖‖u / (v, k).1 ^ 3 * rexp (-(π ^ 2 * ‖(v, k).2‖ ^ 2) * (u / (v, k).1 ^ 2)) * inner ℝ (ph P (v, k).2) (ph Q (v, k).2)‖‖ ≤ u / v ^ 3 * rexp (-(π ^ 2 * ‖k‖ ^ 2) * (u / v ^ 2)) * inner ℝ (ph P k) (ph P k)
    have := h.1
    --> this : 0 < v
    dsimp only
    --> ⊢ ‖‖… * inner ℝ (ph P k) (ph Q k)‖‖ ≤ u / v ^ 3 * rexp (-(π ^ 2 * ‖k‖ ^ 2) * (u / v ^ 2)) * inner ℝ (ph P k) (ph P k)
    rw [norm_norm, norm_mul, norm_of_nonneg (by positivity)]; gcongr
    --> ⊢ ‖inner ℝ (ph P k) (ph Q k)‖ ≤ inner ℝ (ph P k) (ph P k)
    exact (norm_inner_le_norm _ _).trans (by rw [real_inner_self_eq_norm_sq]; /-> ⊢ ‖ph P k‖ * ‖ph Q k‖ ≤ ‖ph P k‖ ^ 2 -/ simp [n])
  refine ⟨I.integral_prod_right.congr ?e, (integral_congr_ae ?e).symm.trans ?_⟩
  --> ⊢ (fun y => ∫ (x : ℝ) in Set.Ioc 0 1, u / (x, y).1 ^ 3 * rexp (-(π ^ 2 * ‖(x, y).2‖ ^ 2) * (u / (x, y).1 ^ 2)) * inner ℝ (ph P (x, y).2) (ph Q (x, y).2)) =ᵐ[volume] fun k => …
  · filter_upwards [ae_ne 0] with k hk
    --> k : Space;  hk : 0 < ‖k - 0‖
    --> ⊢ ∫ (x : ℝ) in Set.Ioc 0 1, u / x ^ 3 * rexp (-(π ^ 2 * ‖k‖ ^ 2) * (u / x ^ 2)) * inner ℝ (ph P k) (ph Q k) = …
    rw [sub_zero] at hk
    --> hk : 0 < ‖k‖
    have hb : 0 < π ^ 2 * ‖k‖ ^ 2 := by positivity
    rw [integral_mul_const, mul_assoc 2, mul_div_right_comm]; congr 1
    --> ⊢ ∫ (a : ℝ) in Set.Ioc 0 1, u / a ^ 3 * rexp (-(π ^ 2 * ‖k‖ ^ 2) * (u / a ^ 2)) = rexp (-(π ^ 2 * ‖k‖ ^ 2) * u) / (2 * (π ^ 2 * ‖k‖ ^ 2))
    generalize π ^ 2 * ‖k‖ ^ 2 = b at *
    --> b : ℝ;  hb : 0 < b
    --> ⊢ ∫ (a : ℝ) in Set.Ioc 0 1, u / a ^ 3 * rexp (-b * (u / a ^ 2)) = rexp (-b * u) / (2 * b)
    have e {v : ℝ} (h : 0 < v) : expNegInvGlue (v ^ 2 / (b * u)) / (2 * b) = exp (-b * (u / v ^ 2)) / (2 * b) := by
      rw [expNegInvGlue, if_neg (not_le.2 (by positivity))]; /-> ⊢ rexp (-(v ^ 2 / (b * u))⁻¹) / (2 * b) = rexp (-b * (u / v ^ 2)) / (2 * b) -/ field_simp
    have c : ContinuousOn (fun v : ℝ => expNegInvGlue (v ^ 2 / (b * u)) / (2 * b)) (Set.Icc 0 1) := by
      have := (expNegInvGlue.contDiff (n := 0)).continuous; /-> this : Continuous expNegInvGlue -/ fun_prop
    have d (v) (h : v ∈ Set.Ioo (0:ℝ) 1) : HasDerivAt (fun v : ℝ => expNegInvGlue (v ^ 2 / (b * u)) / (2 * b)) (u / v ^ 3 * exp (-b * (u / v ^ 2))) v := by
      have := h.1
      --> this : 0 < v
      exact (((((hasDerivAt_const v u).fun_div (hasDerivAt_pow 2 v) (by positivity)).const_mul (-b)).exp.div_const (2 * b)).congr_deriv
        (by push_cast; field_simp; ring)).congr_of_eventuallyEq ((eventually_gt_nhds h.1).mono fun _ => e)
    rw [← intervalIntegral.integral_of_le zero_le_one, intervalIntegral.integral_eq_sub_of_hasDerivAt_of_le zero_le_one c d
      ((intervalIntegrable_iff_integrableOn_Ioc_of_le zero_le_one).2 (intervalIntegral.integrableOn_deriv_of_nonneg c d fun v h => by have := h.1; positivity)), e one_pos]
    --> ⊢ rexp (-b * (u / 1 ^ 2)) / (2 * b) - expNegInvGlue (0 ^ 2 / (b * u)) / (2 * b) = rexp (-b * u) / (2 * b)
    simp
  --> ⊢ ∫ (a : Space), ∫ (x : ℝ) in Set.Ioc 0 1, u / (x, a).1 ^ 3 * rexp (-(π ^ 2 * ‖(x, a).2‖ ^ 2) * (u / (x, a).1 ^ 2)) * inner ℝ (ph P (x, a).2) (ph Q (x, a).2) = coul (‖P - Q‖ ^ 2) u / (2 * π)
  · rw [← integral_prod_symm _ I, integral_prod _ I, setIntegral_congr_fun measurableSet_Ioc fun v h => (B h.1 P Q).2,
      integral_const_mul, coul, F, intervalIntegral.integral_of_le zero_le_one]
    --> ⊢ 1 / (π * √(π * u)) * ∫ (a : ℝ) in Set.Ioc 0 1, rexp (-(‖P - Q‖ ^ 2 / u) * a ^ 2) ∂volume = (2 / √(π * u) * ∫ (x : ℝ) in Set.Ioc 0 1, x ^ (2 * 0) * rexp (-(‖P - Q‖ ^ 2 / u) * x ^ 2) ∂volume) / (2 * π)
    simp; /-> ⊢ (√(π * u))⁻¹ * π⁻¹ * ∫ (a : ℝ) in Set.Ioc 0 1, rexp (-(‖P - Q‖ ^ 2 / u * a ^ 2)) ∂volume = (2 / √(π * u) * ∫ (a : ℝ) in Set.Ioc 0 1, rexp (-(‖P - Q‖ ^ 2 / u * a ^ 2)) ∂volume) / (2 * π) -/ ring

/-- Coulomb duality for a family of Gaussians. -/
lemma green_le {ι : Type*} (S : Finset ι) (s c : ι → ℝ) (P : ι → Space) (h : ∀ i ∈ S, 0 < s i) (w : Sw) :
    2 * ip (∑ i ∈ S, c i • nS (s i) (P i)) w ≤ kin w w + ∑ i ∈ S, ∑ j ∈ S, c i * c j * (coul (‖P i - P j‖ ^ 2) (s i + s j) / (2 * π)) := by
  refine ((planch _ w).cmul 2).le_ae ((planch_kin w).add (.sum _ fun i hi => .sum _ fun j hj => (green_nS (h i hi) (h j hj) _ _).cmul _)) ?_
  --> ⊢ ∀ᵐ (x : Space), 2 * inner ℝ ((ft (∑ i ∈ S, c i • nS (s i) (P i))) x) ((ft w) x) ≤ 2 * π ^ 2 * ‖x‖ ^ 2 * ‖(ft w) x‖ ^ 2 + ∑ i ∈ S, ∑ i_1 ∈ S, c i * c i_1 * (inner ℝ ((ft (nS (s i) (P i))) x) ((ft (nS (s i_1) (P i_1))) x) / (2 * π ^ 2 * ‖x‖ ^ 2))
  filter_upwards [ae_ne 0] with k hk
  --> k : Space;  hk : 0 < ‖k - 0‖
  --> ⊢ 2 * inner ℝ (… k) ((ft w) k) ≤ 2 * π ^ 2 * ‖k‖ ^ 2 * ‖(ft w) k‖ ^ 2 + ∑ i ∈ S, ∑ i_1 ∈ S, c i * c i_1 * (inner ℝ ((ft (nS (s i) (P i))) k) ((ft (nS (s i_1) (P i_1))) k) / (2 * π ^ 2 * ‖k‖ ^ 2))
  rw [sub_zero] at hk
  --> hk : 0 < ‖k‖
  have hb : 0 < 2 * π ^ 2 * ‖k‖ ^ 2 := by positivity
  generalize 2 * π ^ 2 * ‖k‖ ^ 2 = b at *
  --> b : ℝ;  hb : 0 < b  ⊢ … ≤ b * ‖(ft w) k‖ ^ 2 + ∑ i ∈ S, ∑ i_1 ∈ S, c i * c i_1 * (… / b)
  have e : ft (∑ i ∈ S, c i • nS (s i) (P i)) k = ∑ i ∈ S, c i • ft (nS (s i) (P i)) k := by simp
  have : ∑ i ∈ S, ∑ j ∈ S, c i * c j * (inner ℝ (ft (nS (s i) (P i)) k) (ft (nS (s j) (P j)) k) / b) = ‖∑ i ∈ S, c i • ft (nS (s i) (P i)) k‖ ^ 2 / b := by
    rw [← real_inner_self_eq_norm_sq, sum_inner]
    --> ⊢ … = (∑ i ∈ S, inner ℝ (c i • (ft (nS (s i) (P i))) k) (∑ i ∈ S, c i • (ft (nS (s i) (P i))) k)) / b
    simp only [inner_sum, sum_div, real_inner_smul_left, real_inner_smul_right]
    --> ⊢ … = ∑ x ∈ S, ∑ i ∈ S, c i * (c x * inner ℝ ((ft (nS (s x) (P x))) k) ((ft (nS (s i) (P i))) k)) / b
    exact sum_congr rfl fun _ _ => sum_congr rfl fun _ _ => by ring
  rw [this, e]
  --> ⊢ 2 * inner ℝ (∑ i ∈ S, c i • (ft (nS (s i) (P i))) k) ((ft w) k) ≤ b * ‖(ft w) k‖ ^ 2 + ‖∑ i ∈ S, c i • (ft (nS (s i) (P i))) k‖ ^ 2 / b
  generalize ∑ i ∈ S, c i • ft (nS (s i) (P i)) k = z
  --> z : ℂ  ⊢ 2 * inner ℝ z ((ft w) k) ≤ b * ‖(ft w) k‖ ^ 2 + ‖z‖ ^ 2 / b
  have : b * ‖ft w k‖ ^ 2 + ‖z‖ ^ 2 / b = (b * ‖ft w k‖ - ‖z‖) ^ 2 / b + 2 * (‖z‖ * ‖ft w k‖) := by field_simp; /-> ⊢ b ^ 2 * ‖(ft w) k‖ ^ 2 + ‖z‖ ^ 2 = (b * ‖(ft w) k‖ - ‖z‖) ^ 2 + b * ‖(ft w) k‖ * ‖z‖ * 2 -/ ring
  linarith [real_inner_le_norm z (ft w k), div_nonneg (sq_nonneg (b * ‖ft w k‖ - ‖z‖)) hb.le]
end

end Pf
end
noncomputable section
namespace Pf
open MeasureTheory Real Finset
def Bd {X : Type} [TopologicalSpace X] (f : X → ℝ) : Prop := Continuous f ∧ ∃ C, ∀ x, ‖f x‖ ≤ C
lemma Bd.mul {X : Type} [TopologicalSpace X] {f g : X → ℝ} : Bd f → Bd g → Bd fun x => f x * g x
  | ⟨a, C, h⟩, ⟨b, D, k⟩ => ⟨a.mul b, C * D, fun x => norm_mul_le_of_le (h x) (k x)⟩
lemma Bd.const {X : Type} [TopologicalSpace X] (c : ℝ) : Bd fun _ : X => c := ⟨continuous_const, _, fun _ => le_rfl⟩
lemma Bd.comp {X : Type} [TopologicalSpace X] {f : Space → ℝ} {g : X → Space} : Bd f → Continuous g → Bd fun x => f (g x)
  | ⟨a, C, h⟩, b => ⟨a.comp b, C, fun _ => h _⟩
lemma Bd.sw (f : Sw) : Bd f := ⟨f.continuous, _, f.norm_le_seminorm ℝ⟩
lemma Bd.int {f g : Space × Space → ℝ} : Bd f → Integrable g → Integrable fun x => g x * f x
  | ⟨a, C, h⟩, b => b.mul_bdd a.aestronglyMeasurable (.of_forall h)

lemma sw_path (f : Sw) {p : ℝ → Space} {v : Space} {t : ℝ} (h : HasDerivAt p v t) :
    HasDerivAt (fun t => f (p t)) (∑ k, v k * dS k f (p t)) t := by
  refine (f.differentiableAt.hasFDerivAt.comp_hasDerivAt t h).congr_deriv ?_
  --> ⊢ (fderiv ℝ (⇑f) (p t)) v = ∑ k, v.ofLp k * ((dS k) f) (p t)
  have : v = ∑ k, v k • ek k := by ext j; /-> j : Fin 3  ⊢ v.ofLp j = (∑ k, v.ofLp k • ek k).ofLp j -/ simp [ek, Pi.single_apply]
  conv_lhs => rw [this]
  --> ⊢ (fderiv ℝ (⇑f) (p t)) (∑ k, v.ofLp k • ek k) = ∑ k, v.ofLp k * ((dS k) f) (p t)
  simp [dS_apply]

lemma sw_line (f : Sw) (k) (x : Space) (c : ℝ) : HasDerivAt (fun t : ℝ => f (x + t • c • ek k)) (c * dS k f x) 0 :=
  (sw_path f (((hasDerivAt_id' (0:ℝ)).smul_const (c • ek k)).const_add x)).congr_deriv (by simp [ek])

def rotI (a : ℝ) (A : Space) (φ g : Space → ℝ) (θ : ℝ) : ℝ :=
  ∫ z : Space × Space, gS a 0 z.1 * gS a 0 z.2 * (φ (A + z.1) * g (A + (cos θ • z.1 + sin θ • z.2)))

lemma has_rotI (a : ℝ) (A : Space) {φ g : Space → ℝ} (h : Bd φ) (k : Bd g) (θ : ℝ) :
    HasInt (fun z : Space × Space => gS a 0 z.1 * gS a 0 z.2 * (φ (A + z.1) * g (A + (cos θ • z.1 + sin θ • z.2)))) (rotI a A φ g θ) :=
  hasInt (((h.comp (by fun_prop)).mul (k.comp (by fun_prop))).int ((gS a 0).integrable.mul_prod (gS a 0).integrable))

lemma rotI_deriv {a : ℝ} (ha : 0 < a) (A : Space) {φ : Space → ℝ} {φ' : Fin 3 → Space → ℝ} (h : Bd φ) (h' : ∀ k, Bd (φ' k))
    (d : ∀ k x (c : ℝ), HasDerivAt (fun t : ℝ => φ (x + t • c • ek k)) (c * φ' k x) 0) (g : Sw) (θ : ℝ) :
    HasDerivAt (rotI a A φ g) (∑ k, -sin θ / (2 * a) * rotI a A (φ' k) (dS k g) θ) θ := by
  have : (volume : Measure (Space × Space)).IsAddHaarMeasure := Measure.prod.instIsAddHaarMeasure _ _
  set γ := gS a 0 with hγ
  have I (f g : Sw) : Integrable fun z : Space × Space => f z.1 * g z.2 := f.integrable.mul_prod g.integrable
  let w (θ : ℝ) k (z : Space × Space) := -sin θ * (dS k γ z.1 * γ z.2) + cos θ * (γ z.1 * dS k γ z.2)
  have Iw (θ k) : Integrable (w θ k) := ((I _ _).const_mul _).add ((I _ _).const_mul _)
  have K (θ : ℝ) (k) : HasInt (fun z => -1 / (2 * a) * (w θ k z * (φ (A + z.1) * dS k g (A + (cos θ • z.1 + sin θ • z.2)))))
      (-sin θ / (2 * a) * rotI a A (φ' k) (dS k g) θ) := by
    have i1 : Integrable fun z => w θ k z * (φ (A + z.1) * dS k g (A + (cos θ • z.1 + sin θ • z.2))) :=
      ((h.comp (by fun_prop)).mul ((Bd.sw _).comp (by fun_prop))).int (Iw θ k)
    have i2 : HasInt (fun z : Space × Space => γ z.1 * γ z.2 * (-sin θ * φ' k (A + z.1) * dS k g (A + (cos θ • z.1 + sin θ • z.2)))) _ :=
      ((has_rotI a A (h' k) (.sw (dS k g)) θ).cmul (-sin θ)).congr (fun z => by ring) rfl
    --> i2 : HasInt (fun z => γ z.1 * γ z.2 * (-sin θ * φ' k (A + z.1) * ((dS k) g) (A + (cos θ • z.1 + sin θ • z.2)))) (-sin θ * rotI a A (φ' k) (⇑((dS k) g)) θ)
    have := integral_bilinear_hasLineDerivAt_right_eq_neg_left_of_integrable (B := ContinuousLinearMap.mul ℝ ℝ) (v := ((-sin θ) • ek k, cos θ • ek k))
      i1 i2.1 (has_rotI a A h (.sw (dS k g)) θ).1
      (fun z _ => ((sw_line γ k z.1 (-sin θ)).mul (sw_line γ k z.2 (cos θ))).congr_deriv (by simp [w]; /-> z : Space × Space;  x✝ : z ∈ tsupport fun x => φ (A + x.1) * ((dS k) g) (A + (cos θ • x.1 + sin θ • x.2))  ⊢ -(sin θ * ((dS k) γ) z.1 * γ z.2) + γ z.1 * (cos θ * ((dS k) γ) z.2) = -(sin θ * (((dS k) γ) z.1 * γ z.2)) + cos θ * (γ z.1 * ((dS k) γ) z.2) -/ ring))
      (fun z _ => ((d k (A + z.1) (-sin θ)).mul_const _).congr_of_eventuallyEq (.of_forall fun t => by
        --> z : Space × Space;  x✝ : z ∈ tsupport fun x => γ x.1 * γ x.2;  t : ℝ
        --> ⊢ (fun t => (fun x => φ (A + x.1) * ((dS k) g) (A + (cos θ • x.1 + sin θ • x.2))) (z + t • (-sin θ • ek k, cos θ • ek k))) t = (fun y => φ (A + z.1 + y • -sin θ • ek k) * …) t
        dsimp only [Prod.fst_add, Prod.snd_add, Prod.smul_mk]; /-> ⊢ φ (A + (z.1 + t • -sin θ • ek k)) * ((dS k) g) (A + (cos θ • (z.1 + t • -sin θ • ek k) + sin θ • (z.2 + t • cos θ • ek k))) = φ (A + z.1 + t • -sin θ • ek k) * … -/ congr 2 <;> module))
    --> this : ∫ (x : Space × Space), ((ContinuousLinearMap.mul ℝ ℝ) (γ x.1 * γ x.2)) (-sin θ * φ' k (A + x.1) * ((dS k) g) (A + (cos θ • x.1 + sin θ • x.2))) ∂volume = -∫ (x : Space × Space), ((ContinuousLinearMap.mul ℝ ℝ) (w θ k x)) (φ (A + x.1) * ((dS k) g) (A + (cos θ • x.1 + sin θ • x.2))) ∂volume
    simp only [ContinuousLinearMap.mul_apply', i2.2] at this
    --> this : -sin θ * rotI a A (φ' k) (⇑((dS k) g)) θ = -∫ (x : Space × Space), w θ k x * … ∂volume
    exact ((hasInt i1).cmul _).congr (fun _ => rfl) (by linear_combination this / (2 * a))
  have B (k) : ∃ C, ∀ x y, ‖φ x * dS k g y‖ ≤ C := by
    obtain ⟨C, h⟩ := h.2; obtain ⟨D, k⟩ := (Bd.sw (dS k g)).2; /-> C : ℝ;  h : ∀ (x : Space), ‖φ x‖ ≤ C;  D : ℝ;  k : ∀ (x : Space), ‖((dS k✝) g) x‖ ≤ D  ⊢ ∃ C, ∀ (x y : Space), ‖φ x * ((dS k✝) g) y‖ ≤ C -/ exact ⟨_, fun x y => norm_mul_le_of_le (h x) (k y)⟩
  choose C hC using B
  --> C : Fin 3 → ℝ;  hC : ∀ (k : Fin 3) (x y : Space), ‖φ x * ((dS k) g) y‖ ≤ C k
  have S := HasInt.sum univ fun k _ => K θ k
  --> S : HasInt (fun x => ∑ i, -1 / (2 * a) * (w θ i x * (φ (A + x.1) * ((dS i) g) (A + (cos θ • x.1 + sin θ • x.2))))) (∑ i, -sin θ / (2 * a) * rotI a A (φ' i) (⇑((dS i) g)) θ)
  rw [← S.2]
  --> ⊢ HasDerivAt (rotI a A φ ⇑g) (∫ (x : Space × Space), (fun x => ∑ i, -1 / (2 * a) * (w θ i x * (φ (A + x.1) * ((dS i) g) (A + (cos θ • x.1 + sin θ • x.2))))) x) θ
  refine (hasDerivAt_integral_of_dominated_loc_of_deriv_le (s := Set.univ)
    (F' := fun θ z => ∑ k, -1 / (2 * a) * (w θ k z * (φ (A + z.1) * dS k g (A + (cos θ • z.1 + sin θ • z.2)))))
    (bound := fun z => ∑ k, ‖-1 / (2 * a)‖ * ((1 * ‖dS k γ z.1 * γ z.2‖ + 1 * ‖γ z.1 * dS k γ z.2‖) * C k))
    Filter.univ_mem (.of_forall fun t => (has_rotI a A h (.sw g) t).1.1) (has_rotI a A h (.sw g) θ).1 S.1.1
    (.of_forall fun z t _ => norm_sum_le_of_le _ fun k _ => norm_mul_le_of_le le_rfl (norm_mul_le_of_le (norm_add_le_of_le
      (norm_mul_le_of_le (by simpa using abs_sin_le_one t) le_rfl) (norm_mul_le_of_le (abs_cos_le_one t) le_rfl)) (hC ..)))
    (integrable_finsetSum _ fun k _ => ((((I _ _).norm.const_mul _).add ((I _ _).norm.const_mul _)).mul_const _).const_mul _)
    (.of_forall fun z t _ => ?_)).2
  --> z : Space × Space;  t : ℝ;  x✝ : t ∈ Set.univ
  --> ⊢ HasDerivAt (fun x => (gS a 0) z.1 * (gS a 0) z.2 * (φ (A + z.1) * g (A + (cos x • z.1 + sin x • z.2)))) (∑ k, -1 / (2 * a) * (w t k z * (φ (A + z.1) * ((dS k) g) (A + (cos t • z.1 + sin t • z.2))))) t
  refine (((sw_path g ((((hasDerivAt_cos t).smul_const z.1).fun_add ((hasDerivAt_sin t).smul_const z.2)).const_add A)).const_mul _).const_mul _).congr_deriv ?_
  --> ⊢ (gS a 0) z.1 * (gS a 0) z.2 * (φ (A + z.1) * ∑ k, (-sin t • z.1 + cos t • z.2).ofLp k * …) = ∑ k, -1 / (2 * a) * (w t k z * (φ (A + z.1) * ((dS k) g) (A + (cos t • z.1 + sin t • z.2))))
  simp only [mul_sum]; refine sum_congr rfl fun k _ => ?_
  --> k : Fin 3;  x✝ : k ∈ univ
  --> ⊢ (gS a 0) z.1 * (gS a 0) z.2 * (φ (A + z.1) * ((-sin t • z.1 + cos t • z.2).ofLp k * …)) = …
  simp [w, hγ, dS_gS ha, gS_apply ha]; field_simp; /-> ⊢ gs a 0 z.1 * gs a 0 z.2 * φ (A + z.1) * (-(sin t * z.1.ofLp k) + cos t * z.2.ofLp k) * … = -(gs a 0 z.1 * gs a 0 z.2 * φ (A + z.1) * … * (sin t * z.1.ofLp k + -(cos t * z.2.ofLp k))) -/ ring

lemma poincare {a : ℝ} (ha : 0 < a) (A : Space) (f : Sw) :
    ip (gS a A) (mulS f f) ≤ ip (gS a A) f ^ 2 / p32 (π / a) + 1 / (2 * a) * ∑ k, ip (gS a A) (mulS (dS k f) (dS k f)) := by
  have m0 := p32_pos (div_pos pi_pos ha)
  --> m0 : 0 < p32 (π / a)
  have m1 := int_gs ha 0
  --> m1 : HasInt (gs a 0) (p32 (π / a))
  generalize p32 (π / a) = m at *
  --> m : ℝ;  m0 : 0 < m;  m1 : HasInt (gs a 0) m  ⊢ (ip (gS a A)) (mulS f f) ≤ (ip (gS a A)) f ^ 2 / m + …
  have sh (g : Sw) : HasInt (fun x => gs a 0 x * g (A + x)) (ip (gS a A) g) :=
    HasInt.congr ⟨(has_ip (gS a A) g).1.comp_add_left A, (integral_add_left_eq_self _ A).trans (has_ip (gS a A) g).2⟩ (by simp [gS_apply ha, gs]) rfl
  have inv (g : Sw) (θ) : rotI a A (fun _ => 1) g θ = ip (gS a A) g * m := by
    have d (θ) : HasDerivAt (rotI a A (fun _ => 1) g) 0 θ :=
      (rotI_deriv ha A (.const 1) (fun _ => .const 0) (fun _ _ _ => by simpa using hasDerivAt_const _ _) g θ).congr_deriv (by simp [rotI])
    --> d : ∀ (θ : ℝ), HasDerivAt (rotI a A (fun x => 1) ⇑g) 0 θ
    rw [is_const_of_deriv_eq_zero (fun t => (d t).differentiableAt) (fun t => (d t).deriv) θ 0]
    --> ⊢ rotI a A (fun x => 1) (⇑g) 0 = (ip (gS a A)) g * m
    exact (((sh g).prod m1).congr (fun z => by simp [gS_apply ha]; ring) rfl).2
  --> inv : ∀ (g : Sw) (θ : ℝ), rotI a A (fun x => 1) (⇑g) θ = (ip (gS a A)) g * m
  have le (g : Sw) (θ) : rotI a A g g θ ≤ ip (gS a A) (mulS g g) * m := by
    have := ((has_rotI a A (.sw g) (.sw g) θ).cmul 2).le (((sh (mulS g g)).prod m1).add (has_rotI a A (.const 1) (.sw (mulS g g)) θ)) fun z => by
      --> z : Space × Space
      --> ⊢ 2 * ((gS a 0) z.1 * (gS a 0) z.2 * (g (A + z.1) * g (A + (cos θ • z.1 + sin θ • z.2)))) ≤ gs a 0 z.1 * (mulS g g) (A + z.1) * gs a 0 z.2 + (gS a 0) z.1 * (gS a 0) z.2 * (1 * (mulS g g) (A + (cos θ • z.1 + sin θ • z.2)))
      simp only [gS_apply ha, mulS_apply]
      --> ⊢ 2 * (gs a 0 z.1 * gs a 0 z.2 * …) ≤ gs a 0 z.1 * (g (A + z.1) * g (A + z.1)) * gs a 0 z.2 + gs a 0 z.1 * gs a 0 z.2 * (1 * (g (A + (cos θ • z.1 + sin θ • z.2)) * g (A + (cos θ • z.1 + sin θ • z.2))))
      linarith [mul_nonneg (mul_pos (gs_pos a 0 z.1) (gs_pos a 0 z.2)).le (sq_nonneg (g (A + z.1) - g (A + (cos θ • z.1 + sin θ • z.2))))]
    --> this : 2 * rotI a A (⇑g) (⇑g) θ ≤ (ip (gS a A)) (mulS g g) * m + rotI a A (fun x => 1) (⇑(mulS g g)) θ
    rw [inv] at this; /-> this : 2 * rotI a A (⇑g) (⇑g) θ ≤ (ip (gS a A)) (mulS g g) * m + (ip (gS a A)) (mulS g g) * m -/ linarith
  set D := ∑ k, ip (gS a A) (mulS (dS k f) (dS k f)) with hD
  --> ⊢ (ip (gS a A)) (mulS f f) ≤ (ip (gS a A)) f ^ 2 / m + 1 / (2 * a) * D
  have d (θ) := (rotI_deriv ha A (.sw f) (fun k => .sw (dS k f)) (sw_line f) f θ).fun_sub ((hasDerivAt_cos θ).mul_const (1 / (2 * a) * D * m))
  --> d : ∀ (θ : ℝ), HasDerivAt (fun i => rotI a A (⇑f) (⇑f) i - cos i * (1 / (2 * a) * D * m)) (∑ k, -sin θ / (2 * a) * rotI a A (⇑((dS k) f)) (⇑((dS k) f)) θ - -sin θ * (1 / (2 * a) * D * m)) θ
  have := monotoneOn_of_hasDerivWithinAt_nonneg (convex_Icc 0 π) (fun t _ => (d t).continuousAt.continuousWithinAt) (fun t _ => (d t).hasDerivWithinAt)
    (fun t ht => by
      --> t : ℝ;  ht : t ∈ interior (Set.Icc 0 π)
      --> ⊢ 0 ≤ ∑ k, -sin t / (2 * a) * rotI a A (⇑((dS k) f)) (⇑((dS k) f)) t - -sin t * (1 / (2 * a) * D * m)
      have s := sin_nonneg_of_mem_Icc (interior_subset ht)
      --> s : 0 ≤ sin t
      have := mul_le_mul_of_nonneg_left (sum_le_sum (s := univ) fun k _ => le (dS k f) t) (show 0 ≤ sin t / (2 * a) by positivity)
      --> this : sin t / (2 * a) * ∑ i, rotI a A (⇑((dS i) f)) (⇑((dS i) f)) t ≤ sin t / (2 * a) * ∑ i, (ip (gS a A)) (mulS ((dS i) f) ((dS i) f)) * m
      rw [← sum_mul, ← hD] at this; rw [← mul_sum]; /-> this : sin t / (2 * a) * ∑ i, rotI a A (⇑((dS i) f)) (⇑((dS i) f)) t ≤ sin t / (2 * a) * (D * m)  ⊢ 0 ≤ -sin t / (2 * a) * ∑ i, rotI a A (⇑((dS i) f)) (⇑((dS i) f)) t - -sin t * (1 / (2 * a) * D * m) -/ linear_combination this)
    (a := 0) ⟨le_rfl, pi_pos.le⟩ (b := π / 2) ⟨by positivity, by linarith [pi_pos]⟩ (by positivity)
  --> this : (fun i => rotI a A (⇑f) (⇑f) i - cos i * (1 / (2 * a) * D * m)) 0 ≤ (fun i => rotI a A (⇑f) (⇑f) i - cos i * (1 / (2 * a) * D * m)) (π / 2)
  have e0 : rotI a A f f 0 = _ := (((sh (mulS f f)).prod m1).congr (fun z => by simp [gS_apply ha]; ring) rfl).2
  --> e0 : rotI a A (⇑f) (⇑f) 0 = (ip (gS a A)) (mulS f f) * m
  have e1 : rotI a A f f (π / 2) = _ := (((sh f).prod (sh f)).congr (fun z => by simp [gS_apply ha]; ring) rfl).2
  --> e1 : rotI a A (⇑f) (⇑f) (π / 2) = (ip (gS a A)) f * (ip (gS a A)) f
  simp only [e0, e1, cos_zero, cos_pi_div_two] at this
  --> this : (ip (gS a A)) (mulS f f) * m - 1 * (1 / (2 * a) * D * m) ≤ (ip (gS a A)) f * (ip (gS a A)) f - 0 * (1 / (2 * a) * D * m)
  rw [← sub_le_iff_le_add, le_div_iff₀ m0]; /-> ⊢ ((ip (gS a A)) (mulS f f) - 1 / (2 * a) * D) * m ≤ (ip (gS a A)) f ^ 2 -/ linarith

end Pf
end
noncomputable section
namespace Pf
open MeasureTheory Real Finset
section
variable {N : ℕ}

structure State (N : ℕ) where
  ψ : W N
  J : Finset (Fin N)
  nrm : BB ψ ψ = 1
  up : Anti J ψ
  dn : Anti Jᶜ ψ
  cs : HasCompactSupport ψ.f
  φ : Fin N → Cfg N → Sw
  hφ : ∀ i x y, φ i x y = ψ.f (s1 i x y)

variable (S : State N)
notation "Two" => (Space × Space → ℝ)

def L1 (q : Sw → ℝ) (v : ℝ) : Prop := ∃ u : Fin N → ℝ, (∀ i, Sl (s1 i) (fun x => q (S.φ i x)) (u i)) ∧ v = ∑ i, u i
def L2 (q : Two → ℝ) (v : ℝ) : Prop := ∃ u : Fin N → Fin N → ℝ,
  (∀ i j, i ≠ j → Sl (s2 i j) (fun x => q fun z => S.ψ.f (s2 i j x z)) (u i j)) ∧ v = ∑ i, ∑ j ∈ univ.erase i, u i j
def g1 (a b : Sw) : ℝ := ∑ i, BB S.ψ (TT i a b S.ψ)
def g2 (a b c d : Sw) : ℝ := ∑ i, ∑ j ∈ univ.erase i, BB S.ψ (TT i a b (TT j c d S.ψ))
def EE (a b : Sw) : W N := ∑ i, TT i a b S.ψ
/-- The operator `c + Σ_i p(i) + Σ_{i ≠ j} q(i,j)` has a nonnegative expectation. -/
def Valid (c : ℝ) (p : Sw → ℝ) (q : Two → ℝ) : Prop := ∃ u v, L1 S p u ∧ L2 S q v ∧ 0 ≤ c + u + v

lemma l1_g1 (a b : Sw) : L1 S (fun φ => ip a φ * ip b φ) (g1 S a b) :=
  ⟨_, fun i => by simpa only [← (has_ip _ _).2, S.hφ] using! sl_TT i a b S.ψ S.ψ, rfl⟩
lemma l2_g2 (a b c d : Sw) : L2 S (fun Ψ => xi a c Ψ * xi b d Ψ) (g2 S a b c d) := ⟨_, fun i j h => sl_TT2 h .., rfl⟩
lemma l1_mul (a : Sw) : L1 S (fun φ => ip a (mulS φ φ)) (∑ i, BB S.ψ (MM i a S.ψ)) :=
  ⟨_, fun i => ⟨_, Continuous.measurable (by fun_prop), has_BB _ _, fun x => (has_ip _ _).congr (fun y => by simp [MM_f, S.hφ, s1]; ring) rfl⟩, rfl⟩
lemma l1_one : L1 S (fun φ => ip φ φ) N :=
  ⟨_, fun i => ⟨_, Continuous.measurable (by fun_prop), has_BB S.ψ S.ψ, fun x => (has_ip _ _).congr (fun y => by simp [S.hφ]) rfl⟩, by simp [S.nrm]⟩

variable {S}
lemma L1.add {p q u v} : L1 S p u → L1 S q v → L1 S (fun x => p x + q x) (u + v)
  | ⟨_, a, b⟩, ⟨_, c, d⟩ => ⟨_, fun i => (a i).add (c i), by rw [b, d, sum_add_distrib]⟩
lemma L2.add {p q u v} : L2 S p u → L2 S q v → L2 S (fun x => p x + q x) (u + v)
  | ⟨_, a, b⟩, ⟨_, c, d⟩ => ⟨_, fun i j h => (a i j h).add (c i j h), by simp only [b, d, sum_add_distrib]⟩
lemma L1.cmul {p u} : L1 S p u → ∀ t : ℝ, L1 S (fun x => t * p x) (t * u)
  | ⟨_, a, b⟩, t => ⟨_, fun i => (a i).cmul t, by rw [b, mul_sum]⟩
lemma L2.cmul {p u} : L2 S p u → ∀ t : ℝ, L2 S (fun x => t * p x) (t * u)
  | ⟨_, a, b⟩, t => ⟨_, fun i j h => (a i j h).cmul t, by simp only [b, mul_sum]⟩
lemma L1.sub {p q u v} (a : L1 S p u) (b : L1 S q v) : L1 S (fun x => p x - q x) (u - v) := by
  simpa [sub_eq_add_neg] using a.add (b.cmul (-1))
lemma L1.zero : L1 S (fun _ => 0) 0 := ⟨_, fun _ => Sl.zero, by simp⟩
lemma L2.zero : L2 S (fun _ => 0) 0 := ⟨_, fun _ _ _ => Sl.zero, by simp⟩
lemma L1.sum {ι : Type*} (s : Finset ι) {f : ι → Sw → ℝ} {u : ι → ℝ}
    (h : ∀ i, L1 S (f i) (u i)) : L1 S (fun x => ∑ i ∈ s, f i x) (∑ i ∈ s, u i) := by
  induction s using Finset.cons_induction with
  --> ⊢ L1 S (fun x => ∑ i ∈ ∅, f i x) (∑ i ∈ ∅, u i)
  | empty => exact L1.zero
  --> a : ι;  h✝ : a ∉ s;  ih : L1 S (fun x => ∑ i ∈ s, f i x) (∑ i ∈ s, u i)
  --> ⊢ L1 S (fun x => ∑ i ∈ cons a s h✝, f i x) (∑ i ∈ cons a s h✝, u i)
  | cons a s _ ih => simp only [sum_cons]; /-> ⊢ L1 S (fun x => f a x + ∑ i ∈ s, f i x) (u a + ∑ i ∈ s, u i) -/ exact (h a).add ih
lemma L2.sum {ι : Type*} (s : Finset ι) {f : ι → Two → ℝ} {u : ι → ℝ}
    (h : ∀ i, L2 S (f i) (u i)) : L2 S (fun x => ∑ i ∈ s, f i x) (∑ i ∈ s, u i) := …  -- left out, as it's much like another proof
lemma Valid.add {c p q c' p' q'} : Valid S c p q → Valid S c' p' q' → Valid S (c + c') (fun x => p x + p' x) (fun x => q x + q' x)
  | ⟨_, _, a, b, h⟩, ⟨_, _, a', b', h'⟩ => ⟨_, _, a.add a', b.add b', by linarith⟩
lemma Valid.cmul {c p q} {t : ℝ} : Valid S c p q → 0 ≤ t → Valid S (t * c) (fun x => t * p x) (fun x => t * q x)
  | ⟨_, _, a, b, h⟩, k => ⟨_, _, a.cmul t, b.cmul t, by nlinarith⟩
lemma Valid.congr {c p q c' p' q'} (h : Valid S c p q) (a : c' = c) (b : ∀ x, p' x = p x) (d : ∀ x, q' x = q x) : Valid S c' p' q' := by
  rwa [a, funext b, funext d]
lemma Valid.sum {ι : Type*} (s : Finset ι) {c : ι → ℝ} {p : ι → Sw → ℝ} {q : ι → Two → ℝ}
    (h : ∀ i ∈ s, Valid S (c i) (p i) (q i)) : Valid S (∑ i ∈ s, c i) (fun x => ∑ i ∈ s, p i x) (fun x => ∑ i ∈ s, q i x) := by
  induction s using Finset.cons_induction with
  --> h : ∀ i ∈ ∅, Valid S (c i) (p i) (q i)
  --> ⊢ Valid S (∑ i ∈ ∅, c i) (fun x => ∑ i ∈ ∅, p i x) fun x => ∑ i ∈ ∅, q i x
  | empty => exact ⟨_, _, L1.zero, L2.zero, by simp⟩
  --> a : ι;  h✝ : a ∉ s
  --> ih : (∀ i ∈ s, Valid S (c i) (p i) (q i)) → Valid S (∑ i ∈ s, c i) (fun x => ∑ i ∈ s, p i x) fun x => ∑ i ∈ s, q i x
  --> h : ∀ i ∈ cons a s h✝, Valid S (c i) (p i) (q i)
  --> ⊢ Valid S (∑ i ∈ cons a s h✝, c i) (fun x => ∑ i ∈ cons a s h✝, p i x) fun x => ∑ i ∈ cons a s h✝, q i x
  | cons a s _ ih => simp only [sum_cons]; /-> ⊢ Valid S (c a + ∑ i ∈ s, c i) (fun x => p a x + ∑ i ∈ s, p i x) fun x => q a x + ∑ i ∈ s, q i x -/ exact (h a (by simp)).add (ih fun i hi => h i (by simp [hi]))

variable (S)
lemma valid_pauli (a : Sw) : Valid S (2 * ip a a) (fun φ => -1 * (ip a φ * ip a φ)) fun _ => 0 :=
  ⟨_, _, (l1_g1 S a a).cmul _, .zero, by rw [g1, ← sum_add_sum_compl S.J]; /-> ⊢ 0 ≤ 2 * (ip a) a + -1 * (∑ i ∈ S.J, (BB S.ψ) ((TT i a a) S.ψ) + ∑ i ∈ S.Jᶜ, (BB S.ψ) ((TT i a a) S.ψ)) + 0 -/ linarith [pauli_le S.up S.nrm a, pauli_le S.dn S.nrm a]⟩
lemma valid_one (k : ℝ) : Valid S (k * N) (fun φ => -k * ip φ φ) fun _ => 0 := ⟨_, _, (l1_one S).cmul _, .zero, by linarith⟩

lemma EE_EE (a b c d : Sw) : BB (EE S a b) (EE S c d) = ip a c * g1 S b d + g2 S b a c d := by
  rw [EE, EE, bil_sum, sum_diag]
  --> ⊢ ∑ i, ((BB ((TT i a b) S.ψ)) ((TT i c d) S.ψ) + ∑ j ∈ univ.erase i, (BB ((TT i a b) S.ψ)) ((TT j c d) S.ψ)) = (ip a) c * g1 S b d + g2 S b a c d
  simp only [TT_adj, TT_TT, map_smul, smul_eq_mul, g1, g2, mul_sum, sum_add_distrib]
lemma psi_EE (a b : Sw) : BB S.ψ (EE S a b) = g1 S a b := map_sum ..

lemma bil_comb {V ι κ : Type*} [AddCommGroup V] [Module ℝ V] (B : V →ₗ[ℝ] V →ₗ[ℝ] ℝ) (s : Finset ι) (t : Finset κ) (c : ι → ℝ) (d : κ → ℝ) (f : ι → V) (g : κ → V) :
    B (∑ i ∈ s, c i • f i) (∑ j ∈ t, d j • g j) = ∑ i ∈ s, ∑ j ∈ t, c i * d j * B (f i) (g j) := by
  rw [bil_sum]; exact sum_congr rfl fun _ _ => sum_congr rfl fun _ _ => by simp; ring

lemma valid_S {ι : Type*} (s : Finset ι) (c : ι → ℝ) (a b : ι → Sw) (y : ℝ) : Valid S (y * y)
    (fun φ => ∑ m ∈ s, ∑ n ∈ s, c m * c n * (ip (a m) (a n) * (ip (b m) φ * ip (b n) φ)) + 2 * y * ∑ m ∈ s, c m * (ip (a m) φ * ip (b m) φ))
    (fun Ψ => ∑ m ∈ s, ∑ n ∈ s, c m * c n * (xi (b m) (a n) Ψ * xi (a m) (b n) Ψ)) := by
  refine ⟨_, _, (L1.sum _ fun m => .sum _ fun n => ((l1_g1 S _ _).cmul _).cmul _).add ((L1.sum _ fun m => (l1_g1 S _ _).cmul _).cmul _),
    .sum _ fun m => .sum _ fun n => (l2_g2 S ..).cmul _, ?_⟩
  --> ⊢ 0 ≤ y * y + (∑ i ∈ s, ∑ i_1 ∈ s, c i * c i_1 * ((ip (a i)) (a i_1) * g1 S (b i) (b i_1)) + 2 * y * ∑ i ∈ s, c i * g1 S (a i) (b i)) + ∑ i ∈ s, ∑ i_1 ∈ s, c i * c i_1 * g2 S (b i) (a i) (a i_1) (b i_1)
  have := BB_nonneg (∑ m ∈ s, c m • EE S (a m) (b m) + y • S.ψ)
  --> this : 0 ≤ (BB (∑ m ∈ s, c m • EE S (a m) (b m) + y • S.ψ)) (∑ m ∈ s, c m • EE S (a m) (b m) + y • S.ψ)
  simp only [map_add, LinearMap.add_apply, bil_comb, BB_comm (∑ m ∈ s, _) (y • S.ψ)] at this
  --> this : 0 ≤ ∑ i ∈ s, ∑ j ∈ s, c i * c j * (BB (EE S (a i) (b i))) (EE S (a j) (b j)) + (BB (y • S.ψ)) (∑ m ∈ s, c m • EE S (a m) (b m)) + ((BB (y • S.ψ)) (∑ m ∈ s, c m • EE S (a m) (b m)) + (BB (y • S.ψ)) (y • S.ψ))
  simp only [map_smul, LinearMap.smul_apply, smul_eq_mul] at this
  --> this : 0 ≤ … + y * (BB S.ψ) (∑ m ∈ s, c m • EE S (a m) (b m)) + (y * (BB S.ψ) (∑ m ∈ s, c m • EE S (a m) (b m)) + y * (y * (BB S.ψ) S.ψ))
  simp only [map_sum, map_smul, smul_eq_mul, psi_EE, EE_EE, mul_add, sum_add_distrib, S.nrm] at this
  --> this : 0 ≤ ∑ x ∈ s, ∑ x_1 ∈ s, c x * c x_1 * ((ip (a x)) (a x_1) * g1 S (b x) (b x_1)) + ∑ x ∈ s, ∑ x_1 ∈ s, c x * c x_1 * g2 S (b x) (a x) (a x_1) (b x_1) + y * ∑ x ∈ s, c x * g1 S (a x) (b x) + (y * ∑ x ∈ s, c x * g1 S (a x) (b x) + y * (y * 1))
  linarith

lemma triplet (u : Fin N → W N) (h : ∀ i j k, PP j k S.ψ = -S.ψ → PP j k (u i) = -u (Equiv.swap j k i)) :
    0 ≤ ∑ i, (3 * BB (u i) (u i) - ∑ j ∈ univ.erase i, (BB (u i) (u j) + 2 * BB (u i) (PP i j (u i)))) := by
  have K (J : Finset (Fin N)) (a : Anti J S.ψ) (b : Anti Jᶜ S.ψ) : BB (∑ i ∈ J, u i) (∑ i ∈ J, u i) - BB (∑ i ∈ J, u i) (∑ i ∈ Jᶜ, u i) ≤
      ∑ i ∈ J, (3 * BB (u i) (u i) - ∑ j ∈ univ.erase i, (BB (u i) (u j) + 2 * BB (u i) (PP i j (u i)))) := by
    rw [bil_sum, bil_sum, ← sum_sub_distrib]; refine sum_le_sum fun i hi => ?_
    --> i : Fin N;  hi : i ∈ J
    --> ⊢ ∑ j ∈ J, (BB (u i)) (u j) - ∑ j ∈ Jᶜ, (BB (u i)) (u j) ≤ 3 * (BB (u i)) (u i) - …
    have f := flip_le (J := Jᶜ) (u := u i) (i := i) (fun j hj k hk n => by
      --> j : Fin N;  hj : j ∈ Jᶜ;  k : Fin N;  hk : k ∈ Jᶜ;  n : j ≠ k  ⊢ (PP j k) (u i) = -u i
      rw [h i j k (b j hj k hk n), Equiv.swap_apply_of_ne_of_ne] <;> rintro rfl <;> simp_all) (by simpa)
    --> f : ∑ j ∈ Jᶜ, (BB (u i)) ((PP i j) (u i)) ≤ (BB (u i)) (u i)
    have e : ∑ j ∈ J.erase i, (BB (u i) (u j) + 2 * BB (u i) (PP i j (u i))) = ∑ j ∈ J.erase i, -BB (u i) (u j) :=
      sum_congr rfl fun j hj => by rw [h i i j (a i hi j (by grind) (by grind))]; simp; /-> j : Fin N;  hj : j ∈ J.erase i  ⊢ (BB (u i)) (u j) + -(2 * (BB (u i)) (u j)) = -(BB (u i)) (u j) -/ ring
    rw [sum_erase_eq_sub hi, sum_erase_eq_sub hi] at e
    --> e : ∑ x ∈ J, ((BB (u i)) (u x) + 2 * (BB (u i)) ((PP i x) (u i))) - ((BB (u i)) (u i) + 2 * (BB (u i)) ((PP i i) (u i))) = ∑ x ∈ J, -(BB (u i)) (u x) - -(BB (u i)) (u i)
    rw [sum_erase_eq_sub (mem_univ i), ← sum_add_sum_compl J]
    --> ⊢ … ≤ 3 * (BB (u i)) (u i) - (∑ i_1 ∈ J, ((BB (u i)) (u i_1) + 2 * (BB (u i)) ((PP i i_1) (u i))) + ∑ i_1 ∈ Jᶜ, ((BB (u i)) (u i_1) + 2 * (BB (u i)) ((PP i i_1) (u i))) - ((BB (u i)) (u i) + 2 * (BB (u i)) ((PP i i) (u i))))
    simp only [sum_add_distrib, ← mul_sum, sum_neg_distrib] at e ⊢
    --> e : ∑ x ∈ J, (BB (u i)) (u x) + 2 * ∑ i_1 ∈ J, (BB (u i)) ((PP i i_1) (u i)) - … = -∑ x ∈ J, (BB (u i)) (u x) - -(BB (u i)) (u i)
    --> ⊢ … ≤ 3 * (BB (u i)) (u i) - (∑ j ∈ J, (BB (u i)) (u j) + 2 * ∑ i_1 ∈ J, (BB (u i)) ((PP i i_1) (u i)) + (∑ j ∈ Jᶜ, (BB (u i)) (u j) + 2 * ∑ i_1 ∈ Jᶜ, (BB (u i)) ((PP i i_1) (u i))) - …)
    linarith
  have a := K S.J S.up S.dn
  --> a : (BB (∑ i ∈ S.J, u i)) (∑ i ∈ S.J, u i) - (BB (∑ i ∈ S.J, u i)) (∑ i ∈ S.Jᶜ, u i) ≤ ∑ i ∈ S.J, (3 * (BB (u i)) (u i) - ∑ j ∈ univ.erase i, ((BB (u i)) (u j) + 2 * (BB (u i)) ((PP i j) (u i))))
  have b := K S.Jᶜ S.dn (by simpa using S.up)
  --> b : (BB (∑ i ∈ S.Jᶜ, u i)) (∑ i ∈ S.Jᶜ, u i) - (BB (∑ i ∈ S.Jᶜ, u i)) (∑ i ∈ S.Jᶜᶜ, u i) ≤ ∑ i ∈ S.Jᶜ, (3 * (BB (u i)) (u i) - ∑ j ∈ univ.erase i, ((BB (u i)) (u j) + 2 * (BB (u i)) ((PP i j) (u i))))
  have c := BB_nonneg (∑ i ∈ S.J, u i - ∑ i ∈ S.Jᶜ, u i)
  --> c : 0 ≤ (BB (∑ i ∈ S.J, u i - ∑ i ∈ S.Jᶜ, u i)) (∑ i ∈ S.J, u i - ∑ i ∈ S.Jᶜ, u i)
  simp only [map_sub, LinearMap.sub_apply, compl_compl] at c b
  --> c : 0 ≤ (BB (∑ i ∈ S.J, u i)) (∑ i ∈ S.J, u i) - (BB (∑ i ∈ S.Jᶜ, u i)) (∑ i ∈ S.J, u i) - ((BB (∑ i ∈ S.J, u i)) (∑ i ∈ S.Jᶜ, u i) - (BB (∑ i ∈ S.Jᶜ, u i)) (∑ i ∈ S.Jᶜ, u i))
  --> b : … - (BB (∑ i ∈ S.Jᶜ, u i)) (∑ i ∈ S.J, u i) ≤ …
  rw [← sum_add_sum_compl S.J]; /-> ⊢ 0 ≤ ∑ i ∈ S.J, … + ∑ i ∈ S.Jᶜ, (3 * (BB (u i)) (u i) - ∑ j ∈ univ.erase i, ((BB (u i)) (u j) + 2 * (BB (u i)) ((PP i j) (u i)))) -/ linarith

lemma valid_T {ι : Type*} (s : Finset ι) (c : ι → ℝ) (a b : ι → Sw) : Valid S 0
    (fun φ => ∑ m ∈ s, ∑ n ∈ s, c m * c n * (3 * ip (a m) (a n) * (ip (b m) φ * ip (b n) φ)))
    (fun Ψ => ∑ m ∈ s, ∑ n ∈ s, c m * c n * (-1 * (xi (b m) (a n) Ψ * xi (a m) (b n) Ψ) + -2 * (xi (b m) (a n) Ψ * xi (b n) (a m) Ψ))) := by
  refine ⟨_, _, .sum _ fun m => .sum _ fun n => ((l1_g1 S _ _).cmul _).cmul _,
    .sum _ fun m => .sum _ fun n => (((l2_g2 S ..).cmul _).add ((l2_g2 S ..).cmul _)).cmul _, ?_⟩
  --> ⊢ 0 ≤ 0 + ∑ i ∈ s, ∑ i_1 ∈ s, c i * c i_1 * (3 * (ip (a i)) (a i_1) * g1 S (b i) (b i_1)) + ∑ i ∈ s, ∑ i_1 ∈ s, c i * c i_1 * (-1 * g2 S (b i) (a i) (a i_1) (b i_1) + -2 * g2 S (b i) (b i_1) (a i_1) (a i))
  let p (i : Fin N) : (Fin N → W N) →ₗ[ℝ] W N := LinearMap.proj i
  obtain ⟨Q, hQ⟩ : ∃ Q : (Fin N → W N) →ₗ[ℝ] (Fin N → W N) →ₗ[ℝ] ℝ, ∀ u v, Q u v =
      ∑ i, (3 * BB (u i) (v i) - ∑ j ∈ univ.erase i, (BB (u i) (v j) + 2 * BB (u i) (PP i j (v i)))) :=
    ⟨∑ i, ((3 : ℝ) • BB.compl₁₂ (p i) (p i) - ∑ j ∈ univ.erase i, (BB.compl₁₂ (p i) (p j) + (2 : ℝ) • BB.compl₁₂ (p i) (PP i j ∘ₗ p i))), by simp [p]⟩
  have := triplet S (∑ m ∈ s, c m • fun i => TT i (a m) (b m) S.ψ) fun i j k h => by simp [PP_TT, h]
  --> this : 0 ≤ ∑ i, (3 * (BB ((∑ m ∈ s, c m • fun i => (TT i (a m) (b m)) S.ψ) i)) ((∑ m ∈ s, c m • fun i => (TT i (a m) (b m)) S.ψ) i) - ∑ j ∈ univ.erase i, ((BB ((∑ m ∈ s, c m • fun i => (TT i (a m) (b m)) S.ψ) i)) ((∑ m ∈ s, c m • fun i => (TT i (a m) (b m)) S.ψ) j) + 2 * (BB ((∑ m ∈ s, c m • fun i => (TT i (a m) (b m)) S.ψ) i)) ((PP i j) ((∑ m ∈ s, c m • fun i => (TT i (a m) (b m)) S.ψ) i))))
  rw [← hQ, bil_comb] at this
  --> this : 0 ≤ ∑ i ∈ s, ∑ j ∈ s, c i * c j * (Q fun i_1 => (TT i_1 (a i) (b i)) S.ψ) fun i => (TT i (a j) (b j)) S.ψ
  refine this.trans_eq ?_
  --> ⊢ (∑ i ∈ s, ∑ j ∈ s, c i * c j * (Q fun i_1 => (TT i_1 (a i) (b i)) S.ψ) fun i => (TT i (a j) (b j)) S.ψ) = …
  simp only [zero_add, ← sum_add_distrib]
  --> ⊢ … = ∑ x ∈ s, ∑ x_1 ∈ s, (c x * c x_1 * (3 * (ip (a x)) (a x_1) * g1 S (b x) (b x_1)) + c x * c x_1 * (-1 * g2 S (b x) (a x) (a x_1) (b x_1) + -2 * g2 S (b x) (b x_1) (a x_1) (a x)))
  refine sum_congr rfl fun m _ => sum_congr rfl fun n _ => ?_
  --> m : ι;  x✝¹ : m ∈ s;  n : ι;  x✝ : n ∈ s
  --> ⊢ (c m * c n * (Q fun i => (TT i (a m) (b m)) S.ψ) fun i => (TT i (a n) (b n)) S.ψ) = c m * c n * (3 * (ip (a m)) (a n) * g1 S (b m) (b n)) + c m * c n * (-1 * g2 S (b m) (a m) (a n) (b n) + -2 * g2 S (b m) (b n) (a n) (a m))
  have e : ∑ i, ∑ j ∈ univ.erase i, BB S.ψ (TT i (b m) (a m) (TT j (a n) (b n) (PP i j S.ψ))) = g2 S (b m) (b n) (a n) (a m) :=
    sum_congr rfl fun i _ => sum_congr rfl fun j hj => by rw [exch (ne_of_mem_erase hj).symm]
  simp only [hQ, TT_adj, TT_TT, PP_TT, Equiv.swap_apply_left, map_smul, smul_eq_mul, sum_add_distrib, sum_sub_distrib, ← mul_sum, e, g1, g2]
  ring

lemma g2_comm (a b c d : Sw) : g2 S a b c d = g2 S c d a b := by
  rw [g2, sum_comm' (t' := univ) (s' := fun j => univ.erase j) (by simp [eq_comm])]
  --> ⊢ ∑ y, ∑ x ∈ univ.erase y, (BB S.ψ) ((TT x a b) ((TT y c d) S.ψ)) = g2 S c d a b
  exact sum_congr rfl fun i _ => sum_congr rfl fun j hj => by rw [TT_comm (ne_of_mem_erase hj)]
lemma g1_comm (a b : Sw) : g1 S a b = g1 S b a := sum_congr rfl fun i _ => by rw [← TT_adj, BB_comm]

lemma EE_le (e u : Sw) : BB (EE S e u) (EE S e u) ≤ 2 * ip e e * g1 S u u := by
  have c := BB_nonneg (∑ i ∈ S.J, TT i e u S.ψ - ∑ i ∈ S.Jᶜ, TT i e u S.ψ)
  --> c : 0 ≤ (BB (∑ i ∈ S.J, (TT i e u) S.ψ - ∑ i ∈ S.Jᶜ, (TT i e u) S.ψ)) (∑ i ∈ S.J, (TT i e u) S.ψ - ∑ i ∈ S.Jᶜ, (TT i e u) S.ψ)
  rw [EE, g1, ← sum_add_sum_compl S.J, ← sum_add_sum_compl S.J]
  --> ⊢ (BB (∑ i ∈ S.J, (TT i e u) S.ψ + ∑ i ∈ S.Jᶜ, (TT i e u) S.ψ)) (∑ i ∈ S.J, (TT i e u) S.ψ + ∑ i ∈ S.Jᶜ, (TT i e u) S.ψ) ≤ 2 * (ip e) e * (∑ i ∈ S.J, (BB S.ψ) ((TT i u u) S.ψ) + ∑ i ∈ S.Jᶜ, (BB S.ψ) ((TT i u u) S.ψ))
  simp only [map_sub, LinearMap.sub_apply, map_add, LinearMap.add_apply] at c ⊢
  --> c : 0 ≤ (BB (∑ i ∈ S.J, (TT i e u) S.ψ)) (∑ i ∈ S.J, (TT i e u) S.ψ) - (BB (∑ i ∈ S.Jᶜ, (TT i e u) S.ψ)) (∑ i ∈ S.J, (TT i e u) S.ψ) - ((BB (∑ i ∈ S.J, (TT i e u) S.ψ)) (∑ i ∈ S.Jᶜ, (TT i e u) S.ψ) - (BB (∑ i ∈ S.Jᶜ, (TT i e u) S.ψ)) (∑ i ∈ S.Jᶜ, (TT i e u) S.ψ))
  --> ⊢ (BB (∑ i ∈ S.J, (TT i e u) S.ψ)) (∑ i ∈ S.J, (TT i e u) S.ψ) + (BB (∑ i ∈ S.Jᶜ, (TT i e u) S.ψ)) (∑ i ∈ S.J, (TT i e u) S.ψ) + ((BB (∑ i ∈ S.J, (TT i e u) S.ψ)) (∑ i ∈ S.Jᶜ, (TT i e u) S.ψ) + (BB (∑ i ∈ S.Jᶜ, (TT i e u) S.ψ)) (∑ i ∈ S.Jᶜ, (TT i e u) S.ψ)) ≤ …
  linarith [same_le S.up e u, same_le S.dn e u]

lemma EE_MM (e u f : Sw) : BB (EE S u e - EE S e u) (∑ i, MM i f S.ψ) = g1 S (mulS f u) e - g1 S (mulS f e) u := by
  rw [EE, EE, ← sum_sub_distrib, bil_sum, g1, g1, ← sum_sub_distrib]
  --> ⊢ ∑ i, ∑ j, (BB ((TT i u e) S.ψ - (TT i e u) S.ψ)) (MM j f S.ψ) = ∑ x, ((BB S.ψ) ((TT x (mulS f u) e) S.ψ) - (BB S.ψ) ((TT x (mulS f e) u) S.ψ))
  refine sum_congr rfl fun i _ => (sum_eq_single i (fun j _ h => ?_) (by simp)).trans (by simp [TT_MM])
  --> i : Fin N;  x✝¹ : i ∈ univ;  j : Fin N;  x✝ : j ∈ univ;  h : j ≠ i
  --> ⊢ (BB ((TT i u e) S.ψ - (TT i e u) S.ψ)) (MM j f S.ψ) = 0
  simp [TT_MM' h.symm u e]

/-- The current fluctuations of the collective modes are bounded by a one-body operator. -/
lemma modes_le (n : ℕ) (e u : ℕ → Sw) (K β : ℕ → ℕ → ℝ)
    (h : ∀ x y : ℕ → ℝ, ∑ a ∈ range n, ∑ b ∈ range n, K a b * ((y a - x a) * (y b - x b)) ≤
      ∑ a ∈ range n, x a * x a + ∑ a ∈ range n, ∑ b ∈ range n, β a b * (y a * y b - x a * x b)) :
    ∑ a ∈ range n, ∑ b ∈ range n, K a b * BB (EE S (u a) (e a) - EE S (e a) (u a)) (EE S (u b) (e b) - EE S (e b) (u b)) ≤
      ∑ a ∈ range n, 2 * ip (e a) (e a) * g1 S (u a) (u a) +
      ∑ a ∈ range n, ∑ b ∈ range n, β a b * (ip (u a) (u b) * g1 S (e a) (e b) - ip (e a) (e b) * g1 S (u a) (u b)) := by
  refine ((HasInt.sum _ fun a _ => .sum _ fun b _ => (has_BB _ _).cmul _).le
    ((HasInt.sum (range n) fun a _ => has_BB (EE S (e a) (u a)) (EE S (e a) (u a))).add (.sum (range n) fun a _ => .sum (range n) fun b _ =>
      ((has_BB (EE S (u a) (e a)) (EE S (u b) (e b))).sub (has_BB (EE S (e a) (u a)) (EE S (e b) (u b)))).cmul (β a b))) fun x => ?_).trans
    (add_le_add (sum_le_sum fun a _ => EE_le ..) (sum_le_sum fun a _ => sum_le_sum fun b _ => ?_))
  --> x : Cfg N
  --> ⊢ ∑ i ∈ range n, ∑ i_1 ∈ range n, K i i_1 * ((EE S (u i) (e i) - EE S (e i) (u i)).f x * (EE S (u i_1) (e i_1) - EE S (e i_1) (u i_1)).f x) ≤ ∑ i ∈ range n, (EE S (e i) (u i)).f x * (EE S (e i) (u i)).f x + ∑ i ∈ range n, ∑ i_1 ∈ range n, β i i_1 * ((EE S (u i) (e i)).f x * (EE S (u i_1) (e i_1)).f x - (EE S (e i) (u i)).f x * (EE S (e i_1) (u i_1)).f x)
  · simpa only [sub_eq_add_neg, W.add, W.neg] using h (fun a => (EE S (e a) (u a)).f x) (fun a => (EE S (u a) (e a)).f x)
  --> a : ℕ;  x✝¹ : a ∈ range n;  b : ℕ;  x✝ : b ∈ range n
  --> ⊢ β a b * ((BB (EE S (u a) (e a))) (EE S (u b) (e b)) - (BB (EE S (e a) (u a))) (EE S (e b) (u b))) ≤ …
  · rw [BB_comm (EE S (e a) _), EE_EE, EE_EE, g2_comm, ip_comm (e b), g1_comm S (u b)]; apply le_of_eq; /-> ⊢ β a b * ((ip (u a)) (u b) * g1 S (e a) (e b) + g2 S (u b) (e b) (e a) (u a) - ((ip (e a)) (e b) * g1 S (u a) (u b) + g2 S (u b) (e b) (e a) (u a))) = … -/ ring

/-- The long-range part: mean field plus the uncertainty principle. -/
lemma valid_U (n : ℕ) (e u f : ℕ → Sw) (v : Sw) (K β : ℕ → ℕ → ℝ) (k : ℕ → ℝ) (c w0 : ℝ) (w : Two) (cw : Continuous w) (hw0 : ∀ x, w (x, x) = w0)
    (h : ∀ x y : ℕ → ℝ, ∑ a ∈ range n, ∑ b ∈ range n, K a b * ((y a - x a) * (y b - x b)) ≤
      ∑ a ∈ range n, x a * x a + ∑ a ∈ range n, ∑ b ∈ range n, β a b * (y a * y b - x a * x b))
    (hw : ∀ (x : Cfg N) (t : ℝ) (q : ℕ → ℝ), 2 * t * ∑ i, (t * v (x i) + ∑ a ∈ range n, q a * f a (x i)) ≤
      t * t * ∑ i, ∑ j, w (x i, x j) + (c * (t * t) + ∑ a ∈ range n, k a * (t * q a) + ∑ a ∈ range n, ∑ b ∈ range n, K a b * (q a * q b))) :
    Valid S (N * w0 + c) (fun φ => ∑ a ∈ range n, 2 * ip (e a) (e a) * (ip (u a) φ * ip (u a) φ) +
      ∑ a ∈ range n, ∑ b ∈ range n, β a b * (ip (u a) (u b) * (ip (e a) φ * ip (e b) φ) - ip (e a) (e b) * (ip (u a) φ * ip (u b) φ))
      - 2 * (ip v (mulS φ φ) + ∑ a ∈ range n, (ip (mulS (f a) (u a)) φ * ip (e a) φ - ip (mulS (f a) (e a)) φ * ip (u a) φ)))
      (fun Ψ => ∫ z, w z * Ψ z ^ 2) := by
  have I (i j) : Integrable fun x => w (x i, x j) * S.ψ.f x ^ 2 :=
    Continuous.integrable_of_hasCompactSupport (by fun_prop) (by simp only [sq]; /-> i j : Fin N  ⊢ HasCompactSupport fun x => w (x i, x j) * (S.ψ.f x * S.ψ.f x) -/ exact S.cs.mul_left.mul_left)
  have l2 : L2 S (fun Ψ => ∫ z, w z * Ψ z ^ 2) _ := ⟨fun i j => ∫ x, w (x i, x j) * S.ψ.f x ^ 2, fun i j h =>
    ⟨_, Continuous.measurable (by fun_prop), hasInt (I i j), fun x => (hasInt (f := fun z => w z * S.ψ.f (s2 i j x z) ^ 2)
      (Continuous.integrable_of_hasCompactSupport (by unfold s2; fun_prop) (by simp only [sq]; exact (cs2 S.cs h x).mul_left.mul_left))).congr
      (fun z => by simp [s2, h]) rfl⟩, rfl⟩
  --> l2 : L2 S (fun Ψ => ∫ (z : Space × Space), w z * Ψ z ^ 2) (∑ i, ∑ j ∈ univ.erase i, (fun i j => ∫ (x : Cfg N), w (x i, x j) * S.ψ.f x ^ 2) i j)
  refine ⟨_, _, ((L1.sum _ fun a => (l1_g1 ..).cmul _).add (.sum _ fun a => .sum _ fun b => (((l1_g1 ..).cmul _).sub ((l1_g1 ..).cmul _)).cmul _)).sub
    (((l1_mul ..).add (.sum _ fun a => (l1_g1 ..).sub (l1_g1 ..))).cmul _), l2, ?_⟩
  --> ⊢ 0 ≤ ↑N * w0 + c + (∑ i ∈ range n, 2 * (ip (e i)) (e i) * g1 S (u i) (u i) + ∑ i ∈ range n, ∑ i_1 ∈ range n, β i i_1 * ((ip (u i)) (u i_1) * g1 S (e i) (e i_1) - (ip (e i)) (e i_1) * g1 S (u i) (u i_1)) - 2 * (∑ i, (BB S.ψ) (MM i v S.ψ) + ∑ i ∈ range n, (g1 S (mulS (f i) (u i)) (e i) - g1 S (mulS (f i) (e i)) (u i)))) + ∑ i, ∑ j ∈ univ.erase i, (fun i j => ∫ (x : Cfg N), w (x i, x j) * S.ψ.f x ^ 2) i j
  have m := modes_le S n e u K β h
  --> m : ∑ a ∈ range n, ∑ b ∈ range n, K a b * (BB (EE S (u a) (e a) - EE S (e a) (u a))) (EE S (u b) (e b) - EE S (e b) (u b)) ≤ ∑ a ∈ range n, 2 * (ip (e a)) (e a) * g1 S (u a) (u a) + ∑ a ∈ range n, ∑ b ∈ range n, β a b * ((ip (u a)) (u b) * g1 S (e a) (e b) - (ip (e a)) (e b) * g1 S (u a) (u b))
  obtain ⟨A, hA⟩ : ∃ A : ℕ → W N, ∀ a, A a = EE S (u a) (e a) - EE S (e a) (u a) := ⟨_, fun _ => rfl⟩
  have z (a) : BB S.ψ (A a) = 0 := by rw [hA, map_sub, psi_EE, psi_EE, g1_comm, sub_self]
  simp only [← EE_MM, ← hA] at m ⊢
  --> m : ∑ x ∈ range n, ∑ x_1 ∈ range n, K x x_1 * (BB (A x)) (A x_1) ≤ …
  --> ⊢ 0 ≤ ↑N * w0 + c + (… - 2 * (∑ i, (BB S.ψ) (MM i v S.ψ) + ∑ x ∈ range n, (BB (A x)) (∑ i, MM i (f x) S.ψ))) + ∑ x, ∑ x_1 ∈ univ.erase x, ∫ (x_2 : Cfg N), w (x_2 x, x_2 x_1) * S.ψ.f x_2 ^ 2
  have := ((HasInt.sum univ fun i _ => (has_BB S.ψ (MM i v S.ψ)).add (.sum (range n) fun a _ => has_BB (A a) (MM i (f a) S.ψ))).cmul 2).le
    ((HasInt.sum univ fun i _ => ((has_BB S.ψ S.ψ).cmul w0).add (.sum (univ.erase i) fun j _ => hasInt (I i j))).add
    ((((has_BB S.ψ S.ψ).cmul c).add (.sum (range n) fun a _ => (has_BB S.ψ (A a)).cmul (k a))).add
      (.sum (range n) fun a _ => .sum (range n) fun b _ => (has_BB (A a) (A b)).cmul (K a b)))) fun x => by
    --> x : Cfg N
    --> ⊢ 2 * ∑ i, (S.ψ.f x * (MM i v S.ψ).f x + ∑ i_1 ∈ range n, (A i_1).f x * (MM i (f i_1) S.ψ).f x) ≤ ∑ i, (w0 * (S.ψ.f x * S.ψ.f x) + ∑ i_1 ∈ univ.erase i, w (x i, x i_1) * S.ψ.f x ^ 2) + (c * (S.ψ.f x * S.ψ.f x) + ∑ i ∈ range n, k i * (S.ψ.f x * (A i).f x) + ∑ i ∈ range n, ∑ i_1 ∈ range n, K i i_1 * ((A i).f x * (A i_1).f x))
    refine le_trans (le_of_eq ?_) ((hw x (S.ψ.f x) fun a => (A a).f x).trans_eq ?_)
    --> ⊢ … = 2 * S.ψ.f x * ∑ i, (S.ψ.f x * v (x i) + ∑ a ∈ range n, (A a).f x * (f a) (x i))
    · simp only [MM_f, mul_sum, mul_add]; /-> ⊢ ∑ x_1, (2 * (S.ψ.f x * (v (x x_1) * S.ψ.f x)) + ∑ i ∈ range n, 2 * ((A i).f x * ((f i) (x x_1) * S.ψ.f x))) = ∑ x_1, (2 * S.ψ.f x * (S.ψ.f x * v (x x_1)) + ∑ i ∈ range n, 2 * S.ψ.f x * ((A i).f x * (f i) (x x_1))) -/ simp only [mul_comm, mul_left_comm, mul_assoc]
    --> ⊢ S.ψ.f x * S.ψ.f x * ∑ i, ∑ j, w (x i, x j) + (c * (S.ψ.f x * S.ψ.f x) + ∑ a ∈ range n, k a * (S.ψ.f x * (A a).f x) + ∑ a ∈ range n, ∑ b ∈ range n, K a b * ((A a).f x * (A b).f x)) = …
    · congr 1; rw [sum_diag]; simp only [hw0, mul_sum, mul_add, sq]; /-> ⊢ ∑ x_1, (S.ψ.f x * S.ψ.f x * w0 + ∑ i ∈ univ.erase x_1, S.ψ.f x * S.ψ.f x * w (x x_1, x i)) = ∑ x_1, (w0 * (S.ψ.f x * S.ψ.f x) + ∑ x_2 ∈ univ.erase x_1, w (x x_1, x x_2) * (S.ψ.f x * S.ψ.f x)) -/ simp only [mul_comm]
  --> this : 2 * ∑ i, ((BB S.ψ) (MM i v S.ψ) + ∑ i_1 ∈ range n, (BB (A i_1)) (MM i (f i_1) S.ψ)) ≤ ∑ i, (w0 * (BB S.ψ) S.ψ + ∑ i_1 ∈ univ.erase i, ∫ (x : Cfg N), w (x i, x i_1) * S.ψ.f x ^ 2) + (c * (BB S.ψ) S.ψ + ∑ i ∈ range n, k i * (BB S.ψ) (A i) + ∑ i ∈ range n, ∑ i_1 ∈ range n, K i i_1 * (BB (A i)) (A i_1))
  simp only [z, S.nrm, sum_add_distrib, mul_zero, sum_const_zero, sum_const, card_univ, Fintype.card_fin, nsmul_eq_mul] at this
  --> this : 2 * (∑ x, (BB S.ψ) (MM x v S.ψ) + ∑ x, ∑ i ∈ range n, (BB (A i)) (MM x (f i) S.ψ)) ≤ (↑N * (w0 * 1) + ∑ x, ∑ i ∈ univ.erase x, ∫ (x_1 : Cfg N), w (x_1 x, x_1 i) * S.ψ.f x_1 ^ 2) + (c * 1 + 0 + …)
  rw [sum_comm] at this
  --> this : 2 * (∑ x, (BB S.ψ) (MM x v S.ψ) + ∑ y ∈ range n, ∑ x, (BB (A y)) (MM x (f y) S.ψ)) ≤ …
  simp only [map_sum]; /-> ⊢ 0 ≤ ↑N * w0 + c + (… - 2 * (∑ i, (BB S.ψ) (MM i v S.ψ) + ∑ x ∈ range n, ∑ x_1, (BB (A x)) (MM x_1 (f x) S.ψ))) + … -/ linarith
end

lemma list_int {X : Type} [MeasureSpace X] (l : List (ℝ × Space)) (f : ℝ × Space → X → ℝ) (h : ∀ n, Integrable (f n) ∧ Measurable (f n)) :
    Integrable (fun x => (l.map fun n => f n x).sum) ∧ Measurable fun x => (l.map fun n => f n x).sum := by
  induction l with
  --> ⊢ Integrable (fun x => (List.map (fun n => f n x) []).sum) volume ∧ Measurable fun x => (List.map (fun n => f n x) []).sum
  | nil => simp
  --> a : ℝ × Space
  --> ih : Integrable (fun x => (List.map (fun n => f n x) l).sum) volume ∧ Measurable fun x => (List.map (fun n => f n x) l).sum
  --> ⊢ Integrable (fun x => (List.map (fun n => f n x) (a :: l)).sum) volume ∧ Measurable fun x => (List.map (fun n => f n x) (a :: l)).sum
  | cons a l ih => exact ⟨(h a).1.add ih.1, (h a).2.add ih.2⟩

def vnuc (l : List (ℝ × Space)) (y : Space) : ℝ := (l.map fun n => n.1 / ‖y - n.2‖).sum
lemma vnuc_int {X : Type} [MeasureSpace X] (l : List (ℝ × Space)) {p : X → Space} {g : X → ℝ} (mp : Measurable p) (mg : Measurable g)
    (h : ∀ R, Integrable fun x => 1 / ‖p x - R‖ * g x) : Integrable (fun x => vnuc l (p x) * g x) ∧ Measurable fun x => vnuc l (p x) * g x := by
  simp only [vnuc, ← List.sum_map_mul_right]
  --> ⊢ Integrable (fun x => (List.map (fun b => b.1 / ‖p x - b.2‖ * g x) l).sum) volume ∧ Measurable fun x => (List.map (fun b => b.1 / ‖p x - b.2‖ * g x) l).sum
  exact list_int l _ fun n => ⟨((h n.2).const_mul n.1).congr (.of_forall fun x => by ring), by fun_prop⟩
lemma vnuc_S (l) (f : Sw) : Integrable fun x => vnuc l x * f x ^ 2 :=
  (vnuc_int l measurable_id (f.continuous.pow 2).measurable (int_nuc_S f)).1

lemma coulomb_eq {N : ℕ} (l) (x : Cfg N) : coulomb l x = 1 / 2 * ∑ i, ∑ j ∈ univ.erase i, 1 / ‖x i - x j‖ - ∑ i, vnuc l (x i) := by
  have e (i : Fin N) : univ.erase i = (Iio i).disjUnion (Ioi i) (by simp [disjoint_left]; omega) := by ext; /-> ⊢ a✝ ∈ univ.erase i ↔ a✝ ∈ (Iio i).disjUnion (Ioi i) ⋯ -/ simp
  simp only [coulomb, sum_sub_distrib, vnuc, e, sum_disjUnion, sum_add_distrib]
  --> ⊢ ∑ x_1, ∑ j < x_1, 1 / ‖x x_1 - x j‖ - ∑ x_1, (List.map (fun n => n.1 / ‖x x_1 - n.2‖) l).sum = 1 / 2 * (∑ x_1, ∑ j < x_1, 1 / ‖x x_1 - x j‖ + ∑ x_1, ∑ x_2 > x_1, 1 / ‖x x_1 - x x_2‖) - ∑ x_1, (List.map (fun n => n.1 / ‖x x_1 - n.2‖) l).sum
  rw [sum_comm' (t := fun i => Ioi i) (t' := univ) (s' := fun j => Iio j) (by simp)]
  --> ⊢ … = 1 / 2 * (∑ x_1, ∑ j < x_1, 1 / ‖x x_1 - x j‖ + ∑ y, ∑ x_1 < y, 1 / ‖x x_1 - x y‖) - …
  simp only [fun i j : Fin N => norm_sub_rev (x i) (x j)]; /-> ⊢ … = 1 / 2 * (∑ x_1, ∑ j < x_1, 1 / ‖x x_1 - x j‖ + ∑ x_1, ∑ x_2 < x_1, 1 / ‖x x_1 - x x_2‖) - … -/ ring

theorem lower_energy {N : ℕ} (up : ℕ) (l : List (ℝ × Space)) {c : ℝ} {p : Sw → ℝ} {q : Two → ℝ} (hv : ∀ S : State N, Valid S c p q)
    (h1 : ∀ φ : Sw, p φ ≤ 2 * (kin φ φ - ∫ x, vnuc l x * φ x ^ 2))
    (h2 : ∀ Ψ : Two, Continuous Ψ → HasCompactSupport Ψ → q Ψ ≤ ∫ z, 1 / ‖z.1 - z.2‖ * Ψ z ^ 2)
    (ψ) (hψ : (molecule N up l).IsState ψ) : nuclearRepulsion l - c / 2 ≤ (molecule N up l).energy ψ := by
  obtain ⟨sm, cs, pa, nr⟩ := hψ
  --> sm : ContDiff ℝ (↑⊤) ψ;  cs : HasCompactSupport ψ;  pa : (molecule N up l).Allowed ψ
  --> nr : ∫ (x : Fin N → Space), ψ x ^ 2 = 1
  obtain ⟨ψ, rfl⟩ := W.of sm.continuous cs
  --> ψ : W N;  sm : ContDiff ℝ (↑⊤) ψ.f;  cs : HasCompactSupport ψ.f;  pa : (molecule N up l).Allowed ψ.f
  --> nr : ∫ (x : Fin N → Space), ψ.f x ^ 2 = 1
  --> ⊢ nuclearRepulsion l - c / 2 ≤ (molecule N up l).energy ψ.f
  have n1 : BB ψ ψ = 1 := by rw [← (has_BB _ _).2, ← nr]; /-> ⊢ ∫ (x : Cfg N), (fun x => ψ.f x * ψ.f x) x = ∫ (x : Fin N → Space), ψ.f x ^ 2 -/ simp only [sq]
  obtain ⟨φ, hφ⟩ : ∃ φ : Fin N → Cfg N → Sw, ∀ i x y, φ i x y = ψ.f (s1 i x y) :=
    ⟨fun i x => (cs1 cs i x).toSchwartzMap (sm.comp (contDiff_update _ x i)), fun _ _ _ => rfl⟩
  obtain ⟨_, _, ⟨u, hu, rfl⟩, ⟨v, hv, rfl⟩, h⟩ := hv ⟨ψ, {i | i.val < up}, n1,
    fun i hi j hj n => W.ext fun x => by rw [PP_f, W.neg]; /-> i : Fin N;  hi : i ∈ {i | ↑i < up};  j : Fin N;  hj : j ∈ {i | ↑i < up};  n : i ≠ j;  x : Cfg N  ⊢ ψ.f (x ∘ ⇑(Equiv.swap i j)) = -ψ.f x -/ exact pa i j n (by simp at hi hj; omega) x,
    fun i hi j hj n => W.ext fun x => by rw [PP_f, W.neg]; exact pa i j n (by simp at hi hj; omega) x, cs, φ, hφ⟩
  --> u : Fin N → ℝ
  --> hu : ∀ (i : Fin N), Sl (s1 i) (fun x => p ({ ψ := ψ, J := {i | ↑i < up}, nrm := n1, up := ⋯, dn := ⋯, cs := cs, φ := φ, hφ := hφ }.φ i x)) (u i)
  --> v : Fin N → Fin N → ℝ
  --> hv : ∀ (i j : Fin N), i ≠ j → Sl (s2 i j) (fun x => q fun z => { ψ := ψ, J := {i | ↑i < up}, nrm := n1, up := ⋯, dn := ⋯, cs := cs, φ := φ, hφ := hφ }.ψ.f (s2 i j x z)) (v i j)
  --> h : 0 ≤ c + ∑ i, u i + ∑ i, ∑ j ∈ univ.erase i, v i j
  dsimp only at hu hv
  --> hu : ∀ (i : Fin N), Sl (s1 i) (fun x => p (φ i x)) (u i)
  --> hv : ∀ (i j : Fin N), i ≠ j → Sl (s2 i j) (fun x => q fun z => ψ.f (s2 i j x z)) (v i j)
  have cd := sm.continuous_fderiv (by simp)
  --> cd : Continuous (fderiv ℝ ψ.f)
  have iT (v : Cfg N) := hasInt (f := fun x => fderiv ℝ ψ.f x v * fderiv ℝ ψ.f x v)
    (Continuous.integrable_of_hasCompactSupport (by fun_prop) (cs.fderiv_apply ℝ v).mul_left)
  --> iT : ∀ (v : Cfg N), HasInt (fun x => (fderiv ℝ ψ.f x) v * (fderiv ℝ ψ.f x) v) (∫ (x : Cfg N), (fderiv ℝ ψ.f x) v * (fderiv ℝ ψ.f x) v)
  have iV (i) := vnuc_int l (measurable_pi_apply i) (ψ.cont.pow 2).measurable (int_nuc_N ψ.cont cs i)
  --> iV : ∀ (i : Fin N), Integrable (fun x => vnuc l (x i) * (ψ.f ^ 2) x) volume ∧ Measurable fun x => vnuc l (x i) * (ψ.f ^ 2) x
  have i1 (i : Fin N) := ((HasInt.sum univ fun k _ => iT (Pi.single i (ek k))).cmul (1 / 2)).sub (hasInt (iV i).1)
  --> i1 : ∀ (i : Fin N), HasInt (fun x => 1 / 2 * ∑ i_1, (fderiv ℝ ψ.f x) (Pi.single i (ek i_1)) * (fderiv ℝ ψ.f x) (Pi.single i (ek i_1)) - vnuc l (x i) * (ψ.f ^ 2) x) ((1 / 2 * ∑ i_1, ∫ (x : Cfg N), (fderiv ℝ ψ.f x) (Pi.single i (ek i_1)) * (fderiv ℝ ψ.f x) (Pi.single i (ek i_1))) - ∫ (x : Cfg N), vnuc l (x i) * (ψ.f ^ 2) x)
  have d (i x y k) : dS k (φ i x) y = fderiv ℝ ψ.f (s1 i x y) (Pi.single i (ek k)) := by
    rw [dS_apply, show ⇑(φ i x) = ψ.f ∘ Function.update x i from funext (hφ i x),
      ((sm.differentiable (by simp) _).hasFDerivAt.comp y (hasFDerivAt_update x y)).fderiv]
    --> ⊢ (fderiv ℝ ψ.f (Function.update x i y) ∘SL ContinuousLinearMap.pi (Pi.single i (ContinuousLinearMap.id ℝ Space))) (ek k) = …
    refine congrArg (fderiv ℝ ψ.f _) (funext fun j => ?_)
    --> j : Fin N
    --> ⊢ ↑(ContinuousLinearMap.pi (Pi.single i (ContinuousLinearMap.id ℝ Space))) (ek k) j = Pi.single i (ek k) j
    by_cases h : j = i <;> simp [h]
  have a (i) := (hu i).le (slicing1 i) (Sl.cmul ⟨_, (Continuous.measurable (by fun_prop)).sub (iV i).2, i1 i, fun x =>
    ((has_kin (φ i x) (φ i x)).sub (hasInt (vnuc_S l (φ i x)))).congr (fun y => by simp [d, hφ, s1]) rfl⟩ 2) fun x => h1 _
  --> a : ∀ (i : Fin N), u i ≤ 2 * ((1 / 2 * ∑ i_1, ∫ (x : Cfg N), (fderiv ℝ ψ.f x) (Pi.single i (ek i_1)) * (fderiv ℝ ψ.f x) (Pi.single i (ek i_1))) - ∫ (x : Cfg N), vnuc l (x i) * (ψ.f ^ 2) x)
  have b (i j) (n : i ≠ j) := (hv i j n).le (slicing2 n) ⟨_, by have := ψ.cont; fun_prop, hasInt (int_ee_N ψ.cont cs n), fun x =>
    (hasInt (int_ee_2 (by unfold s2; fun_prop) (cs2 cs n x))).congr (fun z => by simp [s2, n]) rfl⟩ fun x => h2 _ (by unfold s2; fun_prop) (cs2 cs n x)
  --> b : ∀ (i j : Fin N), i ≠ j → v i j ≤ ∫ (x : Cfg N), 1 / ‖x i - x j‖ * ψ.f x ^ 2
  have e : (molecule N up l).energy ψ.f = _ := ((((HasInt.sum univ fun i _ => i1 i).add ((HasInt.sum univ fun i _ => .sum (univ.erase i) fun j hj =>
    hasInt (int_ee_N ψ.cont cs (ne_of_mem_erase hj).symm)).cmul (1 / 2))).add ((has_BB ψ ψ).cmul (nuclearRepulsion l))).congr (fun x => by
      --> x : Cfg N
      --> ⊢ kinetic (molecule N up l).mass ψ.f x + (molecule N up l).potential x * ψ.f x ^ 2 = ∑ i, (1 / 2 * ∑ i_1, (fderiv ℝ ψ.f x) (Pi.single i (ek i_1)) * (fderiv ℝ ψ.f x) (Pi.single i (ek i_1)) - vnuc l (x i) * (ψ.f ^ 2) x) + 1 / 2 * ∑ i, ∑ i_1 ∈ univ.erase i, 1 / ‖x i - x i_1‖ * ψ.f x ^ 2 + nuclearRepulsion l * (ψ.f x * ψ.f x)
      simp only [kinetic, molecule, coulomb_eq, sum_sub_distrib, ← sum_mul, ← mul_sum, ← sum_div, ek, sq, Pi.mul_apply]; ring) rfl).2
  --> e : (molecule N up l).energy ψ.f = (∑ i, ((1 / 2 * ∑ i_1, ∫ (x : Cfg N), (fderiv ℝ ψ.f x) (Pi.single i (ek i_1)) * (fderiv ℝ ψ.f x) (Pi.single i (ek i_1))) - ∫ (x : Cfg N), vnuc l (x i) * (ψ.f ^ 2) x) + 1 / 2 * ∑ i, ∑ i_1 ∈ univ.erase i, ∫ (x : Cfg N), 1 / ‖x i - x i_1‖ * ψ.f x ^ 2) + nuclearRepulsion l * (BB ψ) ψ
  have a' := sum_le_sum (s := univ) fun i _ => a i
  --> a' : ∑ i, u i ≤ ∑ i, 2 * ((1 / 2 * ∑ i_1, ∫ (x : Cfg N), (fderiv ℝ ψ.f x) (Pi.single i (ek i_1)) * (fderiv ℝ ψ.f x) (Pi.single i (ek i_1))) - ∫ (x : Cfg N), vnuc l (x i) * (ψ.f ^ 2) x)
  have b' := sum_le_sum (s := univ) fun i _ => sum_le_sum (s := univ.erase i) fun j hj => b i j (ne_of_mem_erase hj).symm
  --> b' : ∑ i, ∑ i_1 ∈ univ.erase i, v i i_1 ≤ ∑ i, ∑ i_1 ∈ univ.erase i, ∫ (x : Cfg N), 1 / ‖x i - x i_1‖ * ψ.f x ^ 2
  rw [← mul_sum] at a'
  --> a' : ∑ i, u i ≤ 2 * ∑ i, …
  rw [e, n1]; /-> ⊢ nuclearRepulsion l - c / 2 ≤ (∑ i, ((1 / 2 * ∑ i_1, ∫ (x : Cfg N), (fderiv ℝ ψ.f x) (Pi.single i (ek i_1)) * (fderiv ℝ ψ.f x) (Pi.single i (ek i_1))) - ∫ (x : Cfg N), vnuc l (x i) * (ψ.f ^ 2) x) + 1 / 2 * ∑ i, ∑ i_1 ∈ univ.erase i, ∫ (x : Cfg N), 1 / ‖x i - x i_1‖ * ψ.f x ^ 2) + nuclearRepulsion l * 1 -/ linarith

end Pf
end
noncomputable section
namespace Pf
open MeasureTheory Real Finset
section
variable {N : ℕ}

lemma cutoff_le (up : ℕ) (l) (E : ℝ) (hE : ∀ ψ, (molecule N up l).IsState ψ → E ≤ (molecule N up l).energy ψ)
    {ψ : Cfg N → ℝ} (sm : ContDiff ℝ (⊤ : ℕ∞) ψ) (pa : Pauli up ψ) {n v : ℝ} {t : Fin N → Fin 3 → ℝ} (hn : HasInt (fun x => ψ x ^ 2) n) (n0 : 0 < n)
    (hv : HasInt (fun x => (molecule N up l).potential x * ψ x ^ 2) v)
    (ht : ∀ i k, HasInt (fun x => fderiv ℝ ψ x (Pi.single i (ek k)) ^ 2) (t i k)) : E * n ≤ 1 / 2 * ∑ i, ∑ k, t i k + v := by
  let b : ContDiffBump (0 : Space) := ⟨1, 2, one_pos, one_lt_two⟩
  obtain ⟨χ, χs, χc, χ0, χp⟩ : ∃ χ : Cfg N → ℝ, ContDiff ℝ (⊤ : ℕ∞) χ ∧ HasCompactSupport χ ∧ χ 0 = 1 ∧ ∀ x (σ : Equiv.Perm (Fin N)), χ (x ∘ σ) = χ x := by
    refine ⟨fun x => ∏ i, b (x i), contDiff_prod fun i _ => b.contDiff.comp (contDiff_apply ℝ _ i),
      .intro (isCompact_univ_pi fun _ => b.hasCompactSupport) fun x h => ?_, prod_eq_one fun _ _ => b.one_of_mem_closedBall (by simp [b]),
      fun x σ => Equiv.prod_comp σ fun i => b (x i)⟩
    --> x : Cfg N;  h : x ∉ Set.univ.pi fun x => tsupport ↑b  ⊢ ∏ i, ↑b (x i) = 0
    obtain ⟨i, hi⟩ := not_forall.1 (mt Set.mem_univ_pi.2 h)
    --> i : Fin N;  hi : x i ∉ tsupport ↑b
    exact prod_eq_zero (mem_univ i) (image_eq_zero_of_notMem_tsupport hi)
  have cχ := χs.continuous
  --> cχ : Continuous χ
  have cψ := sm.continuous
  --> cψ : Continuous ψ
  have dχ := χs.continuous_fderiv (by simp)
  --> dχ : Continuous (fderiv ℝ χ)
  have dψ := sm.continuous_fderiv (by simp)
  --> dψ : Continuous (fderiv ℝ ψ)
  have sqb {f : Cfg N → ℝ} (c : Continuous f) (s : HasCompactSupport f) : ∃ C, ∀ x, f x ^ 2 ≤ C := by
    obtain ⟨C, h⟩ := c.bounded_above_of_compact_support s
    --> C : ℝ;  h : ∀ (x : Cfg N), ‖f x‖ ≤ C
    exact ⟨C ^ 2, fun x => sq_le_sq.2 ((h x).trans (le_abs_self _))⟩
  obtain ⟨C, hC⟩ := sqb cχ χc
  --> C : ℝ;  hC : ∀ (x : Cfg N), χ x ^ 2 ≤ C
  have dom {F : ℝ → Cfg N → ℝ} {g} (m : ∀ e, AEStronglyMeasurable (F e)) (I : Integrable g) (h : ∀ e x, ‖F e x‖ ≤ g x) (c : ∀ x, Continuous (F · x)) {u} (h0 : HasInt (F 0) u) :
      ∃ G : ℝ → ℝ, Filter.Tendsto G (nhdsWithin 0 (Set.Ioi 0)) (nhds u) ∧ ∀ e, HasInt (F e) (G e) :=
    ⟨_, ((continuous_of_dominated m (fun e => .of_forall (h e)) I (.of_forall c)).tendsto' 0 u h0.2).mono_left nhdsWithin_le_nhds,
      fun e => hasInt (I.mono' (m e) (.of_forall (h e)))⟩
  have A {f : Cfg N → ℝ} {u} (h : HasInt f u) := dom (F := fun e x => χ (e • x) ^ 2 * f x) (u := u)
    (fun e => (Continuous.aestronglyMeasurable (by fun_prop)).mul h.1.1) (h.1.norm.const_mul C)
    (fun e x => by rw [norm_mul, norm_of_nonneg (sq_nonneg _)]; gcongr; exact hC _) (by fun_prop) (by simpa [χ0] using h)
  --> A : ∀ {f : Cfg N → ℝ} {u : ℝ}, HasInt f u → ∃ G, Filter.Tendsto G (nhdsWithin 0 (Set.Ioi 0)) (nhds u) ∧ ∀ (e : ℝ), HasInt (fun x => χ (e • x) ^ 2 * f x) (G e)
  obtain ⟨Gn, tn, In⟩ := A hn
  --> Gn : ℝ → ℝ;  tn : Filter.Tendsto Gn (nhdsWithin 0 (Set.Ioi 0)) (nhds n)
  --> In : ∀ (e : ℝ), HasInt (fun x => χ (e • x) ^ 2 * ψ x ^ 2) (Gn e)
  obtain ⟨Gv, tv, Iv⟩ := A hv
  --> Gv : ℝ → ℝ;  tv : Filter.Tendsto Gv (nhdsWithin 0 (Set.Ioi 0)) (nhds v)
  --> Iv : ∀ (e : ℝ), HasInt (fun x => χ (e • x) ^ 2 * ((molecule N up l).potential x * ψ x ^ 2)) (Gv e)
  have B (i k) : ∃ G : ℝ → ℝ, Filter.Tendsto G (nhdsWithin 0 (Set.Ioi 0)) (nhds (t i k)) ∧ ∀ e, HasInt (fun x =>
      (χ (e • x) * fderiv ℝ ψ x (Pi.single i (ek k)) + min |e| 1 * fderiv ℝ χ (e • x) (Pi.single i (ek k)) * ψ x) ^ 2) (G e) := by
    obtain ⟨D, hD⟩ := sqb (by fun_prop) (χc.fderiv_apply ℝ (Pi.single i (ek k)))
    --> D : ℝ;  hD : ∀ (x : Cfg N), (fderiv ℝ χ x) (Pi.single i (ek k)) ^ 2 ≤ D
    refine dom (fun e => Continuous.aestronglyMeasurable (by fun_prop)) ((((ht i k).cmul C).add (hn.cmul (1 * D))).cmul 2).1 (fun e x => ?_) (by fun_prop) (by simpa [χ0] using ht i k)
    --> e : ℝ;  x : Cfg N  ⊢ ‖…‖ ≤ 2 * (C * (fderiv ℝ ψ x) (Pi.single i (ek k)) ^ 2 + 1 * D * ψ x ^ 2)
    rw [norm_of_nonneg (sq_nonneg _)]; refine add_sq_le.trans ?_
    --> ⊢ 2 * ((χ (e • x) * (fderiv ℝ ψ x) (Pi.single i (ek k))) ^ 2 + (… * ψ x) ^ 2) ≤ …
    simp only [mul_pow]; gcongr
    --> ⊢ χ (e • x) ^ 2 ≤ C
    exacts [hC _, pow_le_one₀ (by positivity) (min_le_right ..), hD _]
  choose Gt tt It using B
  --> Gt : Fin N → Fin 3 → ℝ → ℝ
  --> tt : ∀ (i : Fin N) (k : Fin 3), Filter.Tendsto (Gt i k) (nhdsWithin 0 (Set.Ioi 0)) (nhds (t i k))
  --> It : ∀ (i : Fin N) (k : Fin 3) (e : ℝ), HasInt (fun x => (χ (e • x) * (fderiv ℝ ψ x) (Pi.single i (ek k)) + min |e| 1 * (fderiv ℝ χ (e • x)) (Pi.single i (ek k)) * ψ x) ^ 2) (Gt i k e)
  refine le_of_tendsto_of_tendsto (tn.const_mul E) (((tendsto_finsetSum _ fun i _ => tendsto_finsetSum _ fun k _ => tt i k).const_mul _).add tv) ?_
  --> ⊢ (fun x => E * Gn x) ≤ᶠ[nhdsWithin 0 (Set.Ioi 0)] fun x => 1 / 2 * ∑ c, ∑ c_1, Gt c c_1 x + Gv x
  filter_upwards [Ioo_mem_nhdsGT one_pos, tn.eventually (eventually_gt_nhds n0)] with e he p
  --> e : ℝ;  he : e ∈ Set.Ioo 0 1;  p : 0 < Gn e  ⊢ E * Gn e ≤ 1 / 2 * ∑ c, ∑ c_1, Gt c c_1 e + Gv e
  obtain ⟨c, hc⟩ : ∃ c : ℝ, c ^ 2 = (Gn e)⁻¹ := ⟨_, sq_sqrt (by positivity)⟩
  have := hE (fun x => c * (χ (e • x) * ψ x)) ⟨by fun_prop, ((χc.comp_smul he.1.ne').mul_right).mul_left,
    fun i j a b x => by dsimp only; rw [pa i j a b, show χ (e • x ∘ Equiv.swap i j) = χ (e • x) from χp (e • x) _]; /-> i j : Fin N;  a : i ≠ j;  b : ↑i < up ↔ ↑j < up;  x : Fin N → Space  ⊢ c * (χ (e • x) * -ψ x) = -(c * (χ (e • x) * ψ x)) -/ ring,
    (((In e).cmul (c ^ 2)).congr (fun x => by ring) (by rw [hc]; field_simp)).2⟩
  --> this : E ≤ (molecule N up l).energy fun x => c * (χ (e • x) * ψ x)
  have d (x w) : fderiv ℝ (fun x => c * (χ (e • x) * ψ x)) x w = c * (χ (e • x) * fderiv ℝ ψ x w + min |e| 1 * fderiv ℝ χ (e • x) w * ψ x) := by
    have : HasFDerivAt (fun x => c * (χ (e • x) * ψ x)) _ x := (((χs.differentiable (by simp) _).hasFDerivAt.comp x ((hasFDerivAt_id x).const_smul e)).mul
      (sm.differentiable (by simp) x).hasFDerivAt).const_mul c
    --> this : HasFDerivAt (fun x => c * (χ (e • x) * ψ x)) (c • ((χ ∘ (e • id)) x • fderiv ℝ ψ x + ψ x • fderiv ℝ χ ((e • id) x) ∘SL (e • ContinuousLinearMap.id ℝ (Cfg N)))) x
    rw [this.fderiv, abs_of_pos he.1, min_eq_left he.2.le]; simp; /-> ⊢ c * (χ (e • x) * (fderiv ℝ ψ x) w) + c * (ψ x * (e * (fderiv ℝ χ (e • x)) w)) = c * (χ (e • x) * (fderiv ℝ ψ x) w + e * (fderiv ℝ χ (e • x)) w * ψ x) -/ ring
  rw [show (molecule N up l).energy _ = _ from (((((HasInt.sum univ fun i _ => .sum univ fun k _ => It i k e).cmul (1 / 2)).add (Iv e)).cmul (c ^ 2)).congr
    (fun x => by simp only [kinetic, d, molecule, ek, mul_pow, ← sum_div, ← mul_sum]; ring) rfl).2, hc, le_inv_mul_iff₀ p] at this
  --> this : Gn e * E ≤ 1 / 2 * ∑ i, ∑ i_1, Gt i i_1 e + Gv e
  linarith

def sg (σ : Equiv.Perm (Fin N)) : ℝ := ((Equiv.Perm.sign σ : ℤ) : ℝ)
lemma sg_sq (σ : Equiv.Perm (Fin N)) : sg σ * sg σ = 1 := by unfold sg; norm_cast; simp
lemma sg_swap (σ : Equiv.Perm (Fin N)) {i j} (h : i ≠ j) : sg (σ * Equiv.swap i j) = -sg σ := by simp [sg, h]

lemma perm_two {σ τ : Equiv.Perm (Fin N)} {i j} (h : ∀ k, k ≠ i → k ≠ j → σ k = τ k) : τ = σ ∨ τ = σ * Equiv.swap i j := …  -- left out, as it's proved elsewhere

end

end Pf
end
noncomputable section
namespace Pf
open MeasureTheory Real Finset
def Psd (n : ℕ) (m : ℕ → ℕ → ℝ) : Prop := … (left out)
def qf (n : ℕ) (m : ℕ → ℕ → ℝ) (x : ℕ → ℝ) : ℝ := ∑ i ∈ range n, ∑ j ∈ range n, x i * m i j * x j
def dot (n : ℕ) (x y : ℕ → ℝ) : ℝ := ∑ i ∈ range n, x i * y i

lemma sum_cg {ι : Type*} {s : Finset ι} {f g : ι → ℝ} (h : ∀ i, f i = g i) : ∑ i ∈ s, f i = ∑ i ∈ s, g i := sum_congr rfl fun i _ => h i
macro "sc" : tactic => `(tactic| repeat (with_reducible_and_instances (apply sum_cg; intro _)))
macro "scr" : tactic => `(tactic| (sc; ring))
macro "push_sum" : tactic => `(tactic| simp only [Finset.mul_sum, Finset.sum_mul, Finset.sum_div, ← Finset.sum_add_distrib, ← Finset.sum_sub_distrib, ← Finset.sum_neg_distrib])

lemma sum_rc {M : Type*} [AddCommMonoid M] {n : ℕ} {f g : ℕ → M} (h : ∀ i < n, f i = g i) : ∑ i ∈ range n, f i = ∑ i ∈ range n, g i :=
  sum_congr rfl fun i hi => h i (mem_range.1 hi)
lemma sum_rl {n : ℕ} {f g : ℕ → ℝ} (h : ∀ i < n, f i ≤ g i) : ∑ i ∈ range n, f i ≤ ∑ i ∈ range n, g i :=
  sum_le_sum fun i hi => h i (mem_range.1 hi)
lemma sum_rot {α β γ M : Type*} [AddCommMonoid M] (s : Finset α) (t : Finset β) (u : Finset γ) (f : α → β → γ → M) :
    ∑ a ∈ s, ∑ b ∈ t, ∑ c ∈ u, f a b c = ∑ b ∈ t, ∑ c ∈ u, ∑ a ∈ s, f a b c := by
  rw [sum_comm]; exact sum_congr rfl fun _ _ => sum_comm
lemma sum_22 {α β γ δ : Type*} (s : Finset α) (t : Finset β) (u : Finset γ) (v : Finset δ) (f : α → β → γ → δ → ℝ) :
    ∑ a ∈ s, ∑ b ∈ t, ∑ c ∈ u, ∑ d ∈ v, f a b c d = ∑ c ∈ u, ∑ d ∈ v, ∑ a ∈ s, ∑ b ∈ t, f a b c d := by
  rw [← sum_rot s u v]; exact sum_congr rfl fun _ _ => sum_rot ..
lemma sum_mid {α β γ : Type*} (s : Finset α) (t : Finset β) (u : Finset γ) (f : α → β → γ → ℝ) :
    ∑ a ∈ s, ∑ b ∈ t, ∑ c ∈ u, f a b c = ∑ a ∈ s, ∑ c ∈ u, ∑ b ∈ t, f a b c := sum_congr rfl fun _ _ => sum_comm

lemma sum_off {M : Type*} [AddCommMonoid M] {o n : ℕ → ℕ} (h0 : o 0 = 0) (f : ℕ → M) {G : ℕ} (h : ∀ g < G, o (g + 1) = o g + n g) :
    ∑ z ∈ range (o G), f z = ∑ g ∈ range G, ∑ m ∈ range (n g), f (o g + m) := by
  induction G with
  --> h : ∀ g < 0, o (g + 1) = o g + n g
  --> ⊢ ∑ z ∈ range (o 0), f z = ∑ g ∈ range 0, ∑ m ∈ range (n g), f (o g + m)
  | zero => simp [h0]
  --> ih : (∀ g < G, o (g + 1) = o g + n g) → ∑ z ∈ range (o G), f z = ∑ g ∈ range G, ∑ m ∈ range (n g), f (o g + m)
  --> h : ∀ g < G + 1, o (g + 1) = o g + n g
  --> ⊢ ∑ z ∈ range (o (G + 1)), f z = ∑ g ∈ range (G + 1), ∑ m ∈ range (n g), f (o g + m)
  | succ G ih => rw [h G (by omega), sum_range_add, sum_range_succ, ih fun g _ => h g (by omega)]

lemma qf_congr {n m m' x} (h : ∀ i < n, ∀ j < n, m i j + m j i = m' i j + m' j i) : qf n m x = qf n m' x := by
  have e (m) : 2 * qf n m x = qf n (fun i j => m i j + m j i) x := by
    rw [two_mul]; unfold qf; nth_rw 2 [sum_comm]; push_sum; scr
  have : qf n (fun i j => m i j + m j i) x = qf n (fun i j => m' i j + m' j i) x := sum_rc fun i a => sum_rc fun j b => by simp only [h i a j b]
  linarith [e m, e m']
lemma qf_add (n m m' x) : qf n (fun i j => m i j + m' i j) x = qf n m x + qf n m' x := by unfold qf; push_sum; scr
lemma qf_sub (n m m' x) : qf n (fun i j => m i j - m' i j) x = qf n m x - qf n m' x := by unfold qf; push_sum; scr
lemma qf_diag (n) (d : ℕ → ℝ) (x) : qf n (fun i j => if i = j then d i else 0) x = ∑ i ∈ range n, d i * (x i * x i) :=
  sum_rc fun i h => by simp [h]; /-> ⊢ x i * d i * x i = d i * (x i * x i) -/ ring

lemma qf_err {ι : Type*} (s : Finset ι) (m m' e : ι → ι → ℝ) (x : ι → ℝ) (h : ∀ i ∈ s, ∀ j ∈ s, |m i j - m' i j| ≤ e i j) (sy : ∀ i j, e i j = e j i) :
    ∑ i ∈ s, ∑ j ∈ s, x i * x j * m i j ≤ ∑ i ∈ s, ∑ j ∈ s, x i * x j * m' i j + ∑ i ∈ s, x i * x i * ∑ j ∈ s, e i j := by
  have : ∑ i ∈ s, x i * x i * ∑ j ∈ s, e i j = (∑ i ∈ s, ∑ j ∈ s, x i * x i * e i j + ∑ i ∈ s, ∑ j ∈ s, x j * x j * e j i) / 2 := by
    nth_rw 2 [sum_comm]; /-> ⊢ ∑ i ∈ s, x i * x i * ∑ j ∈ s, e i j = (∑ i ∈ s, ∑ j ∈ s, x i * x i * e i j + ∑ y ∈ s, ∑ x_1 ∈ s, x y * x y * e y x_1) / 2 -/ simp [mul_sum]
  rw [this]; push_sum
  --> ⊢ ∑ i ∈ s, ∑ j ∈ s, x i * x j * m i j ≤ ∑ x_1 ∈ s, ∑ x_2 ∈ s, (x x_1 * x x_2 * m' x_1 x_2 + (x x_1 * x x_1 * e x_1 x_2 + x x_2 * x x_2 * e x_2 x_1) / 2)
  refine sum_le_sum fun i a => sum_le_sum fun j b => ?_
  --> i : ι;  a : i ∈ s;  j : ι;  b : j ∈ s
  --> ⊢ x i * x j * m i j ≤ x i * x j * m' i j + (x i * x i * e i j + x j * x j * e j i) / 2
  obtain ⟨p, q⟩ := abs_le.1 (h i a j b)
  --> p : -e i j ≤ m i j - m' i j;  q : m i j - m' i j ≤ e i j
  rw [sy j i]; /-> ⊢ x i * x j * m i j ≤ x i * x j * m' i j + (x i * x i * e i j + x j * x j * e i j) / 2 -/ linarith [mul_le_mul_of_nonneg_left p (sq_nonneg (x i - x j)), mul_le_mul_of_nonneg_left q (sq_nonneg (x i + x j))]

lemma solve {n : ℕ} {m : ℕ → ℕ → ℝ} {δ : ℝ} (hδ : 0 < δ) (h : ∀ x, ∑ i ∈ range n, δ * (x i * x i) ≤ qf n m x) (y : ℕ → ℝ) :
    ∃ x : ℕ → ℝ, ∀ j < n, y j = dot n x (m · j) := by
  let ex (v : Fin n → ℝ) (i : ℕ) : ℝ := if h : i < n then v ⟨i, h⟩ else 0
  let f := Matrix.vecMulLinear (Matrix.of fun i j : Fin n => m i j)
  have e (v) (j : Fin n) : f v j = dot n (ex v) (m · j) := by simp [f, dot, sum_range, ex, Matrix.vecMul, dotProduct]
  obtain ⟨v, hv⟩ := LinearMap.injective_iff_surjective.1 ((injective_iff_map_eq_zero f).2 fun v hv => by
    --> v : Fin n → ℝ;  hv : f v = 0  ⊢ v = 0
    have : qf n m (ex v) = 0 := by
      rw [qf, sum_comm]; refine sum_eq_zero fun j hj => ?_
      --> j : ℕ;  hj : j ∈ range n  ⊢ ∑ x ∈ range n, ex v x * m x j * ex v j = 0
      rw [← sum_mul]; /-> ⊢ (∑ i ∈ range n, ex v i * m i j) * ex v j = 0 -/ exact mul_eq_zero_of_left ((e v ⟨j, mem_range.1 hj⟩).symm.trans (congrFun hv _)) _
    have p (i) (_ : i ∈ range n) : 0 ≤ δ * (ex v i * ex v i) := mul_nonneg hδ.le (mul_self_nonneg _)
    ext i
    --> i : Fin n  ⊢ v i = 0 i
    simpa [ex, hδ.ne'] using (sum_eq_zero_iff_of_nonneg p).1 (le_antisymm (this ▸ h _) (sum_nonneg p)) i (by simp)) fun j => y j
  --> v : Fin n → ℝ;  hv : f v = fun j => y ↑j
  exact ⟨ex v, fun j hj => (congrFun hv ⟨j, hj⟩).symm.trans (e _ _)⟩

/-- `v` is the value at `x` of the quadratic form of the symmetric matrix `E`. -/
def Rep (n : ℕ) (x : ℕ → ℝ) (v : ℝ) (E : ℕ → ℕ → ℝ) : Prop := (∀ i j, E i j = E j i) ∧ v = qf n E x
section
variable {n : ℕ} {x : ℕ → ℝ}
lemma Rep.add {u v E E'} : Rep n x u E → Rep n x v E' → Rep n x (u + v) fun i j => E i j + E' i j
  | ⟨a, b⟩, ⟨c, d⟩ => ⟨fun i j => by simp only [a i j, c i j], by rw [qf_add, b, d]⟩
lemma Rep.cmul {u E} : Rep n x u E → ∀ c : ℝ, Rep n x (c * u) fun i j => c * E i j
  | ⟨a, b⟩, c => ⟨fun i j => by simp only [a i j], by rw [b]; unfold qf; push_sum; /-> ⊢ ∑ x_1 ∈ range n, ∑ i ∈ range n, c * (x x_1 * E x_1 i * x i) = ∑ x_1 ∈ range n, ∑ x_2 ∈ range n, x x_1 * (c * E x_1 x_2) * x x_2 -/ scr⟩
lemma Rep.sum {k : ℕ} {u : ℕ → ℝ} {E : ℕ → ℕ → ℕ → ℝ} (h : ∀ t < k, Rep n x (u t) (E t)) : Rep n x (∑ t ∈ range k, u t) fun i j => ∑ t ∈ range k, E t i j := by
  induction k with
  --> h : ∀ t < 0, Rep n x (u t) (E t)  ⊢ Rep n x (∑ t ∈ range 0, u t) fun i j => ∑ t ∈ range 0, E t i j
  | zero => simp [Rep, qf]
  --> ih : (∀ t < k, Rep n x (u t) (E t)) → Rep n x (∑ t ∈ range k, u t) fun i j => ∑ t ∈ range k, E t i j
  --> h : ∀ t < k + 1, Rep n x (u t) (E t)
  --> ⊢ Rep n x (∑ t ∈ range (k + 1), u t) fun i j => ∑ t ∈ range (k + 1), E t i j
  | succ k ih => simp only [sum_range_succ]; /-> ⊢ Rep n x (∑ t ∈ range k, u t + u k) fun i j => ∑ t ∈ range k, E t i j + E k i j -/ exact (ih fun t _ => h t (by omega)).add (h k (by omega))
/-- `v` is the value at `x` of the linear form `l`. -/
def Lf (n : ℕ) (x : ℕ → ℝ) (v : ℝ) (l : ℕ → ℝ) : Prop := v = dot n x l
lemma Lf.add {u v l l'} (a : Lf n x u l) (b : Lf n x v l') : Lf n x (u + v) fun i => l i + l' i := by
  rw [a, b]; unfold Lf dot; push_sum; /-> ⊢ ∑ x_1 ∈ range n, (x x_1 * l x_1 + x x_1 * l' x_1) = ∑ x_1 ∈ range n, x x_1 * (l x_1 + l' x_1) -/ scr
lemma Lf.sub {u v l l'} (a : Lf n x u l) (b : Lf n x v l') : Lf n x (u - v) fun i => l i - l' i := by
  rw [a, b]; unfold Lf dot; push_sum; /-> ⊢ ∑ x_1 ∈ range n, (x x_1 * l x_1 - x x_1 * l' x_1) = ∑ x_1 ∈ range n, x x_1 * (l x_1 - l' x_1) -/ scr
lemma Lf.cmul {u l} (a : Lf n x u l) (c : ℝ) : Lf n x (c * u) fun i => c * l i := by
  rw [a]; unfold Lf dot; push_sum; /-> ⊢ ∑ i ∈ range n, c * (x i * l i) = ∑ x_1 ∈ range n, x x_1 * (c * l x_1) -/ scr
lemma Lf.comb {k : ℕ} {u : ℕ → ℝ} {l : ℕ → ℕ → ℝ} (c : ℕ → ℝ) (h : ∀ t < k, Lf n x (u t) (l · t)) :
    Lf n x (∑ t ∈ range k, c t * u t) fun i => ∑ t ∈ range k, c t * l i t := by
  induction k with
  --> h : ∀ t < 0, Lf n x (u t) fun x => l x t
  --> ⊢ Lf n x (∑ t ∈ range 0, c t * u t) fun i => ∑ t ∈ range 0, c t * l i t
  | zero => simp [Lf, dot]
  --> ih : (∀ t < k, Lf n x (u t) fun x => l x t) → Lf n x (∑ t ∈ range k, c t * u t) fun i => ∑ t ∈ range k, c t * l i t
  --> h : ∀ t < k + 1, Lf n x (u t) fun x => l x t
  --> ⊢ Lf n x (∑ t ∈ range (k + 1), c t * u t) fun i => ∑ t ∈ range (k + 1), c t * l i t
  | succ k ih => simp only [sum_range_succ]; /-> ⊢ Lf n x (∑ t ∈ range k, c t * u t + c k * u k) fun i => ∑ t ∈ range k, c t * l i t + c k * l i k -/ exact (ih fun t _ => h t (by omega)).add ((h k (by omega)).cmul _)
lemma Lf.mul {u v l l'} (a : Lf n x u l) (b : Lf n x v l') : Rep n x (u * v) fun i j => (l i * l' j + l j * l' i) / 2 := by
  refine ⟨fun i j => by ring, Eq.trans ?_ (qf_congr (m := fun i j => l i * l' j) fun _ _ _ _ => by ring)⟩
  --> ⊢ u * v = qf n (fun i j => l i * l' j) x
  rw [a, b, dot, dot, sum_mul_sum, qf]; /-> ⊢ ∑ i ∈ range n, ∑ j ∈ range n, x i * l i * (x j * l' j) = ∑ i ∈ range n, ∑ j ∈ range n, x i * (l i * l' j) * x j -/ scr
lemma rep_cross {k : ℕ} {u v : ℕ → ℝ} {l l' : ℕ → ℕ → ℝ} (a : ∀ t < k, Lf n x (u t) (l · t)) (b : ∀ t < k, Lf n x (v t) (l' · t)) :
    Rep n x (∑ t ∈ range k, u t * v t) fun i j => (∑ t ∈ range k, (l i t * l' j t + l j t * l' i t)) / 2 := by
  simp only [sum_div]; /-> ⊢ Rep n x (∑ t ∈ range k, u t * v t) fun i j => ∑ i_1 ∈ range k, (l i i_1 * l' j i_1 + l j i_1 * l' i i_1) / 2 -/ exact Rep.sum fun t h => (a t h).mul (b t h)
lemma rep_block {k : ℕ} {u : ℕ → ℝ} {l : ℕ → ℕ → ℝ} (M : ℕ → ℕ → ℝ) (a : ∀ t < k, Lf n x (u t) (l · t)) :
    Rep n x (qf k M u) fun i j => ∑ p ∈ range k, l i p * ((∑ s ∈ range k, (M p s + M s p) * l j s) / 2) := by
  convert Rep.sum fun p hp => Rep.sum fun s hs => ((a p hp).mul (a s hs)).cmul (M p s) using 1
  --> ⊢ qf k M u = ∑ t ∈ range k, ∑ t_1 ∈ range k, M t t_1 * (u t * u t_1)
  · unfold qf; /-> ⊢ ∑ i ∈ range k, ∑ j ∈ range k, u i * M i j * u j = ∑ t ∈ range k, ∑ t_1 ∈ range k, M t t_1 * (u t * u t_1) -/ scr
  --> ⊢ (fun i j => …) = fun i j => ∑ t ∈ range k, ∑ t_1 ∈ range k, M t t_1 * ((l i t * l j t_1 + l j t * l i t_1) / 2)
  · funext i j
    --> i j : ℕ
    --> ⊢ ∑ p ∈ range k, l i p * ((∑ s ∈ range k, (M p s + M s p) * l j s) / 2) = ∑ t ∈ range k, ∑ t_1 ∈ range k, M t t_1 * ((l i t * l j t_1 + l j t * l i t_1) / 2)
    trans ∑ p ∈ range k, ∑ s ∈ range k, M p s * l i p * l j s / 2 + ∑ p ∈ range k, ∑ s ∈ range k, M s p * l i p * l j s / 2
    --> ⊢ … = ∑ p ∈ range k, ∑ s ∈ range k, M p s * l i p * l j s / 2 + ∑ p ∈ range k, ∑ s ∈ range k, M s p * l i p * l j s / 2
    · push_sum; /-> ⊢ ∑ x ∈ range k, ∑ i_1 ∈ range k, l i x * ((M x i_1 + M i_1 x) * l j i_1 / 2) = ∑ x ∈ range k, ∑ x_1 ∈ range k, (M x x_1 * l i x * l j x_1 / 2 + M x_1 x * l i x * l j x_1 / 2) -/ scr
    --> ⊢ ∑ p ∈ range k, ∑ s ∈ range k, M p s * l i p * l j s / 2 + ∑ p ∈ range k, ∑ s ∈ range k, M s p * l i p * l j s / 2 = …
    · nth_rw 2 [sum_comm]; push_sum; /-> ⊢ ∑ x ∈ range k, ∑ x_1 ∈ range k, (M x x_1 * l i x * l j x_1 / 2 + M x x_1 * l i x_1 * l j x / 2) = … -/ scr
end

/-- From the dual bounds `2 a·ξ - a R a ≤ t` to a bound on a quadratic form of `ξ`. -/
lemma inner_proj {n k : ℕ} (R O : ℕ → ℕ → ℝ) (d ξ : ℕ → ℝ) (t δ : ℝ) (hδ : 0 < δ) (sO : ∀ i j, O i j = O j i)
    (hR : ∀ x, ∑ i ∈ range n, δ * (x i * x i) ≤ qf n R x) (h : ∀ a, 2 * dot n a ξ - qf n R a ≤ t) (hd : ∀ i, d i * ξ i = 0)
    (Z : ℕ → ℕ → ℝ) (hZ : ∀ i j, Z i j = if i < n then (R i j + R j i) / 2 - ∑ v ∈ range n, R i v * ∑ w ∈ range n, O v w * R j w
      else if j < n then -∑ w ∈ range n, O i w * R j w else (if i = j then d i else 0) - O i j)
    (p : Psd (n + k) fun i j => if j < i then 2 * Z i j else if j = i then Z i j else 0) : qf (n + k) O ξ ≤ t := by
  obtain ⟨a, ha⟩ := solve hδ hR ξ
  --> a : ℕ → ℝ;  ha : ∀ j < n, ξ j = dot n a fun x => R x j
  let x (i) := if i < n then a i else ξ i
  have L (j) (hj : j < n + k) : Lf (n + k) x (ξ j) fun i => if j < n then (if i < n then R i j else 0) else if i = j then 1 else 0 := by
    by_cases c : j < n
    --> c : j < n
    · rw [Lf, ha j c, dot, dot, sum_range_add]; simp [c, x]; /-> ⊢ ∑ i ∈ range n, a i * R i j = ∑ x ∈ range n, if x < n then if x < n then a x * R x j else ξ x * R x j else 0 -/ exact sum_rc fun i h => by simp [h]
    --> c : ¬j < n
    · simp [Lf, dot, c, x, hj]
  have e1 : qf n R a = dot n a ξ := by rw [qf, sum_comm]; /-> ⊢ ∑ y ∈ range n, ∑ x ∈ range n, a x * R x y * a y = dot n a ξ -/ exact sum_rc fun j h => by rw [← sum_mul, ha j h, mul_comm]; /-> j : ℕ;  h : j < n  ⊢ a j * ∑ i ∈ range n, a i * R i j = a j * dot n a fun x => R x j -/ rfl
  have e2 : qf n R a = qf (n + k) (fun i j => if i < n ∧ j < n then R i j else 0) x := by
    simp [qf, sum_range_add]; /-> ⊢ ∑ i ∈ range n, ∑ j ∈ range n, a i * R i j * a j = ∑ x_1 ∈ range n, ∑ x_2 ∈ range n, if x_1 < n ∧ x_2 < n then x x_1 * R x_1 x_2 * x x_2 else 0 -/ exact sum_rc fun i a => sum_rc fun j b => by simp [x, a, b]
  obtain ⟨sy, e3⟩ := rep_block O L
  --> e3 : qf (n + k) O ξ = qf (n + k) (fun i j => ∑ p ∈ range (n + k), (if p < n then if i < n then R i p else 0 else if i = p then 1 else 0) * ((∑ s ∈ range (n + k), (O p s + O s p) * if s < n then if j < n then R j s else 0 else if j = s then 1 else 0) / 2)) x
  have h2 (i j) (y : ℝ) : (O i j + O j i) * y / 2 = O i j * y := by rw [sO j i]; /-> ⊢ (O i j + O i j) * y / 2 = O i j * y -/ ring
  simp only [sum_div, h2] at sy e3
  --> sy : ∀ (i j : ℕ), (∑ x ∈ range (n + k), (if x < n then if i < n then R i x else 0 else if i = x then 1 else 0) * ∑ x_1 ∈ range (n + k), O x x_1 * if x_1 < n then if j < n then R j x_1 else 0 else if j = x_1 then 1 else 0) = ∑ x ∈ range (n + k), (if x < n then if j < n then R j x else 0 else if j = x then 1 else 0) * ∑ x_1 ∈ range (n + k), O x x_1 * if x_1 < n then if i < n then R i x_1 else 0 else if i = x_1 then 1 else 0
  --> e3 : qf (n + k) O ξ = qf (n + k) (fun i j => ∑ x ∈ range (n + k), (if x < n then if i < n then R i x else 0 else if i = x then 1 else 0) * ∑ x_1 ∈ range (n + k), O x x_1 * if x_1 < n then if j < n then R j x_1 else 0 else if j = x_1 then 1 else 0) x
  have I (f : ℕ → ℝ) (i) (hi : i < n + k) : ∑ j ∈ range (n + k), f j * (if j < n then (if i < n then R i j else 0) else if i = j then 1 else 0) =
      if i < n then ∑ j ∈ range n, f j * R i j else f i := by
    by_cases c : i < n
    --> c : i < n
    · rw [sum_range_add, sum_eq_zero (s := range k) fun j _ => by rw [if_neg (by omega), if_neg (by omega), mul_zero]]
      --> ⊢ (∑ x ∈ range n, f x * if x < n then if i < n then R i x else 0 else if i = x then 1 else 0) + 0 = …
      simp only [c, if_true, add_zero]; /-> ⊢ (∑ x ∈ range n, f x * if x < n then R i x else if i = x then 1 else 0) = ∑ j ∈ range n, f j * R i j -/ exact sum_rc fun j h => by rw [if_pos h]
    --> c : ¬i < n
    · rw [sum_eq_single_of_mem i (mem_range.2 hi) fun j _ h => by simp [c, h.symm]]; /-> ⊢ (f i * if i < n then if i < n then R i i else 0 else if i = i then 1 else 0) = … -/ simp [c]
  obtain ⟨E, hE⟩ : ∃ E : ℕ → ℕ → ℝ, ∀ i j, E i j = ∑ p ∈ range (n + k), (if p < n then (if i < n then R i p else 0) else if i = p then 1 else 0) *
      ∑ s ∈ range (n + k), O p s * (if s < n then (if j < n then R j s else 0) else if j = s then 1 else 0) := ⟨_, fun _ _ => rfl⟩
  replace sy (i j) : E i j = E j i := by rw [hE, hE]; /-> ⊢ (∑ p ∈ range (n + k), (if p < n then if i < n then R i p else 0 else if i = p then 1 else 0) * ∑ s ∈ range (n + k), O p s * if s < n then if j < n then R j s else 0 else if j = s then 1 else 0) = ∑ p ∈ range (n + k), (if p < n then if j < n then R j p else 0 else if j = p then 1 else 0) * ∑ s ∈ range (n + k), O p s * if s < n then if i < n then R i s else 0 else if i = s then 1 else 0 -/ exact sy i j
  replace e3 : qf (n + k) O ξ = qf (n + k) E x := by rw [funext₂ hE]; /-> ⊢ qf (n + k) O ξ = qf (n + k) (fun a b => ∑ p ∈ range (n + k), (if p < n then if a < n then R a p else 0 else if a = p then 1 else 0) * ∑ s ∈ range (n + k), O p s * if s < n then if b < n then R b s else 0 else if b = s then 1 else 0) x -/ exact e3
  have K (i j) (hi : i < n + k) (l : j ≤ i) : Z i j = (if i < n ∧ j < n then (R i j + R j i) / 2 else 0) + (if i = j then (if i < n then 0 else d i) else 0) - E i j := by
    rw [hZ, hE, sum_congr rfl (s₁ := range (n + k)) fun _ _ => mul_comm _ _, I _ i hi]; simp only [I _ j (by omega)]
    --> ⊢ (if i < n then (R i j + R j i) / 2 - ∑ v ∈ range n, R i v * ∑ w ∈ range n, O v w * R j w else if j < n then -∑ w ∈ range n, O i w * R j w else (if i = j then d i else 0) - O i j) = … - if i < n then ∑ x ∈ range n, (if j < n then ∑ j_1 ∈ range n, O x j_1 * R j j_1 else O x j) * R i x else if j < n then ∑ j_1 ∈ range n, O i j_1 * R j j_1 else O i j
    by_cases c : i < n
    --> c : i < n
    · simp only [c, show j < n by omega, if_true, and_self, ite_self, add_zero]; congr 1; /-> ⊢ … = ∑ x ∈ range n, (∑ j_1 ∈ range n, O x j_1 * R j j_1) * R i x -/ scr
    --> c : ¬i < n
    · by_cases e : j < n
      --> e : j < n
      · simp [c, e, show i ≠ j by omega]
      --> e : ¬j < n
      · simp [c, e]
  have := (p x).trans_eq (qf_congr (m' := fun i j => (if i < n ∧ j < n then R i j else 0) + (if i = j then (if i < n then 0 else d i) else 0) - E i j) fun i hi j hj => by
    --> i : ℕ;  hi : i < n + k;  j : ℕ;  hj : j < n + k
    --> ⊢ ((if j < i then 2 * Z i j else if j = i then Z i j else 0) + if i < j then 2 * Z j i else if i = j then Z j i else 0) = ((if i < n ∧ j < n then R i j else 0) + if i = j then if i < n then 0 else d i else 0) - E i j + (((if j < n ∧ i < n then R j i else 0) + if j = i then if j < n then 0 else d j else 0) - E j i)
    rcases lt_trichotomy i j with l | rfl | l
    --> l : i < j
    · simp only [l, l.ne, l.ne', l.le.not_gt, if_true, if_false, K j i hj l.le, sy i j, and_comm (a := j < n)]; /-> ⊢ 0 + 2 * ((if i < n ∧ j < n then (R j i + R i j) / 2 else 0) + 0 - E j i) = … + 0 - E j i + ((if i < n ∧ j < n then R j i else 0) + 0 - E j i) -/ split_ifs <;> ring
    --> hj : i < n + k
    --> ⊢ ((if i < i then 2 * Z i i else if i = i then Z i i else 0) + if i < i then 2 * Z i i else if i = i then Z i i else 0) = ((if i < n ∧ i < n then R i i else 0) + if i = i then if i < n then 0 else d i else 0) - E i i + (((if i < n ∧ i < n then R i i else 0) + if i = i then if i < n then 0 else d i else 0) - E i i)
    · simp [K i i hi le_rfl]
    --> l : j < i
    · simp only [l, l.ne, l.ne', l.le.not_gt, if_true, if_false, K i j hi l.le, sy i j, and_comm (a := j < n)]; /-> ⊢ 2 * ((if i < n ∧ j < n then (R i j + R j i) / 2 else 0) + 0 - E j i) + 0 = … + 0 - E j i + ((if i < n ∧ j < n then R j i else 0) + 0 - E j i) -/ split_ifs <;> ring)
  --> this : 0 ≤ qf (n + k) (fun i j => ((if i < n ∧ j < n then R i j else 0) + if i = j then if i < n then 0 else d i else 0) - E i j) x
  rw [qf_sub, qf_add, qf_diag, sum_eq_zero fun i _ => by by_cases c : i < n <;> simp only [c, x, if_true, if_false, ← mul_assoc, hd, zero_mul], ← e2] at this
  --> this : 0 ≤ qf n R a + 0 - qf (n + k) E x
  linarith [h a]

def cb' {V : Type*} [AddCommGroup V] [Module ℝ V] (n : ℕ) (c : ℕ → ℝ) (f : ℕ → V) : V := ∑ k ∈ range n, c k • f k
section
variable {V : Type*} [AddCommGroup V] [Module ℝ V]
lemma lin_cb (l : V →ₗ[ℝ] ℝ) (n c f) : l (cb' n c f) = ∑ k ∈ range n, c k * l (f k) := by simp [cb']
lemma bil_cb (B : V →ₗ[ℝ] V →ₗ[ℝ] ℝ) (n c f g) : B (cb' n c f) g = ∑ k ∈ range n, c k * B (f k) g := lin_cb (B.flip g) ..
end
lemma cb_apply (n c) (f : ℕ → Sw) (x) : cb' n c f x = ∑ k ∈ range n, c k * f k x := by simp [cb']

def fl (l : ℕ → ℝ) : (ℕ →₀ ℝ) →ₗ[ℝ] ℝ := Finsupp.linearCombination ℝ l
def fb (G : ℕ → ℕ → ℝ) : (ℕ →₀ ℝ) →ₗ[ℝ] (ℕ →₀ ℝ) →ₗ[ℝ] ℝ := Finsupp.linearCombination ℝ fun i => fl (G i)
def fe (i : ℕ) : ℕ →₀ ℝ := Finsupp.single i 1
@[simp] lemma fl_fe (l i) : fl l (fe i) = l i := by simp [fl, fe]
@[simp] lemma fb_fe (G i j) : fb G (fe i) (fe j) = G i j := by simp [fl, fb, fe]
def Dom (t : ℝ) (l : ℕ → ℝ) (G : ℕ → ℕ → ℝ) : Prop :=
  ∀ (s : Finset ℕ) (c : ℕ → ℝ), 2 * ∑ i ∈ s, c i * l i ≤ t + ∑ i ∈ s, ∑ j ∈ s, c i * c j * G i j
lemma Dom.app {t l G} (h : Dom t l G) (x : ℕ →₀ ℝ) : 2 * fl l x ≤ t + fb G x x := by
  have : x = ∑ i ∈ x.support, x i • fe i := by simpa [fe, Finsupp.sum] using x.sum_single.symm
  rw [this, bil_comb]; /-> ⊢ 2 * (fl l) (∑ i ∈ x.support, x i • fe i) ≤ t + ∑ i ∈ x.support, ∑ j ∈ x.support, x i * x j * ((fb G) (fe i)) (fe j) -/ simpa using h x.support x
lemma Dom.map {t l G} (h : Dom t l G) (v : ℕ → ℕ →₀ ℝ) : Dom t (fun m => fl l (v m)) fun m n => fb G (v m) (v n) := fun s c => by
  --> ⊢ 2 * ∑ i ∈ s, c i * (fun m => (fl l) (v m)) i ≤ t + ∑ i ∈ s, ∑ j ∈ s, c i * c j * (fun m n => ((fb G) (v m)) (v n)) i j
  have := h.app (∑ i ∈ s, c i • v i)
  --> this : 2 * (fl l) (∑ i ∈ s, c i • v i) ≤ t + ((fb G) (∑ i ∈ s, c i • v i)) (∑ i ∈ s, c i • v i)
  rw [bil_comb] at this; /-> this : 2 * (fl l) (∑ i ∈ s, c i • v i) ≤ t + ∑ i ∈ s, ∑ j ∈ s, c i * c j * ((fb G) (v i)) (v j) -/ simpa using this

end Pf
end
noncomputable section
namespace Pf
open MeasureTheory Real Finset
section
variable {Λ : Type} {n : ℕ} (S : Λ → Λ → ℝ) (V : Λ → Λ → Λ → Λ → ℝ)

def H0 (f g : Fin n → Λ) : ℝ := ∏ m, S (f m) (g m)
def H1 (φ : Λ → Λ → ℝ) (f g : Fin n → Λ) : ℝ := ∑ k, φ (f k) (g k) * ∏ m ∈ univ.erase k, S (f m) (g m)
def H2 (f g : Fin n → Λ) : ℝ := ∑ k, ∑ l, if k = l then 0 else V (f k) (g k) (f l) (g l) * ∏ m ∈ (univ.erase k).erase l, S (f m) (g m)
def DD (F : (Fin n → Λ) → (Fin n → Λ) → ℝ) (f g : Fin n → Λ) : ℝ := ∑ σ : Equiv.Perm (Fin n), ∑ τ : Equiv.Perm (Fin n), sg σ * sg τ * F (f ∘ σ) (g ∘ τ)
def XX (p q r t : Λ) : ℝ := V p q r t - V p t r q

/-- The overlap, one-body and two-body matrix elements of two determinants. -/
def Tr (f g : Fin n → Λ) (N : ℝ) (R : (Λ → Λ → ℝ) → ℝ) (Z : ℝ) : Prop :=
  DD (H0 S) f g = n.factorial * N ∧ (∀ φ, DD (H1 S φ) f g = n.factorial * R φ) ∧ DD (H2 S V) f g = n.factorial * Z

lemma Tr.congr {S V} {f g : Fin n → Λ} {N R Z N' R' Z'} (h : Tr S V f g N R Z) (a : N' = N) (b : ∀ φ, R' φ = R φ) (c : Z' = Z) : Tr S V f g N' R' Z' := by
  rwa [a, funext b, c]

lemma biorth {f g : Fin n → Λ} (h : ∀ k l, k ≠ l → S (f k) (g l) = 0) : Tr S V f g (H0 S f g) (fun φ => H1 S φ f g) (H2 S (XX V) f g) := by
  have Z (σ τ : Equiv.Perm (Fin n)) (i j) (s : Finset (Fin n)) (hs : ∀ k, k ≠ i → k ≠ j → k ∈ s) (a : τ ≠ σ) (b : τ ≠ σ * Equiv.swap i j) : ∏ m ∈ s, S (f (σ m)) (g (τ m)) = 0 := by
    by_contra c
    --> c : ¬∏ m ∈ s, S (f (σ m)) (g (τ m)) = 0  ⊢ False
    exact (perm_two fun k p q => by_contra fun e => prod_ne_zero_iff.1 c k (hs k p q) (h _ _ e)).elim a b
  have E (σ : Equiv.Perm (Fin n)) (k l) : ∏ m ∈ (univ.erase k).erase l, S (f (σ m)) (g (σ m)) = ∏ m ∈ (univ.erase (σ k)).erase (σ l), S (f m) (g m) :=
    prod_equiv σ (by simp) (by simp)
  have C {F : Equiv.Perm (Fin n) → ℝ} {c} (h : ∀ σ, F σ = c) : ∑ σ, F σ = n.factorial * c := by simp [h, Fintype.card_perm]
  refine ⟨C fun σ => ?_, fun φ => C fun σ => ?_, C fun σ => ?_⟩
  --> σ : Equiv.Perm (Fin n)  ⊢ ∑ τ, sg σ * sg τ * H0 S (f ∘ ⇑σ) (g ∘ ⇑τ) = H0 S f g
  · rw [Fintype.sum_eq_single σ fun τ a => ?_, sg_sq, one_mul]; /-> ⊢ H0 S (f ∘ ⇑σ) (g ∘ ⇑σ) = H0 S f g -/ exact Equiv.prod_comp σ fun m => S (f m) (g m)
    --> τ : Equiv.Perm (Fin n);  a : τ ≠ σ  ⊢ sg σ * sg τ * H0 S (f ∘ ⇑σ) (g ∘ ⇑τ) = 0
    obtain ⟨k, hk⟩ := DFunLike.ne_iff.1 a
    --> k : Fin n;  hk : τ k ≠ σ k
    exact mul_eq_zero_of_right _ (prod_eq_zero (mem_univ k) (h _ _ hk.symm))
  --> φ : Λ → Λ → ℝ;  σ : Equiv.Perm (Fin n)
  --> ⊢ ∑ τ, sg σ * sg τ * H1 S φ (f ∘ ⇑σ) (g ∘ ⇑τ) = (fun φ => H1 S φ f g) φ
  · rw [Fintype.sum_eq_single σ fun τ a => ?_, sg_sq, one_mul]
    --> ⊢ H1 S φ (f ∘ ⇑σ) (g ∘ ⇑σ) = (fun φ => H1 S φ f g) φ
    · exact Fintype.sum_equiv σ _ _ fun k => congrArg _ (by simpa using E σ k k)
    --> τ : Equiv.Perm (Fin n);  a : τ ≠ σ  ⊢ sg σ * sg τ * H1 S φ (f ∘ ⇑σ) (g ∘ ⇑τ) = 0
    exact mul_eq_zero_of_right _ (sum_eq_zero fun k _ => mul_eq_zero_of_right _ (Z σ τ k k _ (by simp) a (by simpa [← Equiv.Perm.one_def])))
  --> σ : Equiv.Perm (Fin n)  ⊢ ∑ τ, sg σ * sg τ * H2 S V (f ∘ ⇑σ) (g ∘ ⇑τ) = H2 S (XX V) f g
  simp only [H2, mul_sum]; rw [sum_rot]
  --> ⊢ (∑ b, ∑ c, ∑ a, sg σ * sg a * if b = c then 0 else V ((f ∘ ⇑σ) b) ((g ∘ ⇑a) b) ((f ∘ ⇑σ) c) ((g ∘ ⇑a) c) * ∏ m ∈ (univ.erase b).erase c, S ((f ∘ ⇑σ) m) ((g ∘ ⇑a) m)) = ∑ k, ∑ l, if k = l then 0 else XX V (f k) (g k) (f l) (g l) * ∏ m ∈ (univ.erase k).erase l, S (f m) (g m)
  refine Fintype.sum_equiv σ _ _ fun k => Fintype.sum_equiv σ _ _ fun l => ?_
  --> k l : Fin n
  --> ⊢ (∑ a, sg σ * sg a * if k = l then 0 else V ((f ∘ ⇑σ) k) ((g ∘ ⇑a) k) ((f ∘ ⇑σ) l) ((g ∘ ⇑a) l) * ∏ m ∈ (univ.erase k).erase l, S ((f ∘ ⇑σ) m) ((g ∘ ⇑a) m)) = if σ k = σ l then 0 else XX V (f (σ k)) (g (σ k)) (f (σ l)) (g (σ l)) * ∏ m ∈ (univ.erase (σ k)).erase (σ l), S (f m) (g m)
  by_cases e : k = l
  --> e : k = l
  · simp [e]
  --> e : ¬k = l
  simp only [e, σ.injective.eq_iff, if_false, Function.comp]
  --> ⊢ ∑ x, sg σ * sg x * (V (f (σ k)) (g (x k)) (f (σ l)) (g (x l)) * ∏ x_1 ∈ (univ.erase k).erase l, S (f (σ x_1)) (g (x x_1))) = …
  rw [Fintype.sum_eq_add σ (σ * Equiv.swap k l) (by simpa) fun τ a => by rw [Z σ τ k l _ (by simp +contextual) a.1 a.2]; /-> τ : Equiv.Perm (Fin n);  a : τ ≠ σ ∧ τ ≠ σ * Equiv.swap k l  ⊢ sg σ * sg τ * (V (f (σ k)) (g (τ k)) (f (σ l)) (g (τ l)) * 0) = 0 -/ simp,
    prod_congr rfl (f := fun m => S _ (g ((σ * Equiv.swap k l) m))) (g := fun m => S (f (σ m)) (g (σ m))) fun m hm => by
      --> m : Fin n;  hm : m ∈ (univ.erase k).erase l
      --> ⊢ S (f (σ m)) (g ((σ * Equiv.swap k l) m)) = S (f (σ m)) (g (σ m))
      simp at hm; simp [Equiv.swap_apply_of_ne_of_ne hm.2 hm.1], E, sg_swap _ e]
  --> ⊢ sg σ * sg σ * (V (f (σ k)) (g (σ k)) (f (σ l)) (g (σ l)) * …) + sg σ * -sg σ * (V (f (σ k)) (g ((σ * Equiv.swap k l) k)) (f (σ l)) (g ((σ * Equiv.swap k l) l)) * ∏ m ∈ (univ.erase (σ k)).erase (σ l), S (f m) (g m)) = XX V (f (σ k)) (g (σ k)) (f (σ l)) (g (σ l)) * ∏ m ∈ (univ.erase (σ k)).erase (σ l), S (f m) (g m)
  simp [XX, sg_sq]; /-> ⊢ … * … + -(V (f (σ k)) (g (σ l)) (f (σ l)) (g (σ k)) * …) = (V (f (σ k)) (g (σ k)) (f (σ l)) (g (σ l)) - V (f (σ k)) (g (σ l)) (f (σ l)) (g (σ k))) * … -/ ring

lemma Tr.swap {S V} {f g : Fin n → Λ} {N R Z i j} (e : i ≠ j) (h : Tr S V f (g ∘ Equiv.swap i j) N R Z) : Tr S V f g (-N) (fun φ => -R φ) (-Z) := by
  have K (F) : DD F f g = -DD F f (g ∘ Equiv.swap i j) := by
    simp only [DD, ← sum_neg_distrib]; refine sum_cg fun σ => (Fintype.sum_equiv (Equiv.mulLeft (Equiv.swap i j)) _ _ fun τ => ?_).symm
    --> σ τ : Equiv.Perm (Fin n)
    --> ⊢ -(sg σ * sg τ * F (f ∘ ⇑σ) ((g ∘ ⇑(Equiv.swap i j)) ∘ ⇑τ)) = sg σ * sg ((Equiv.mulLeft (Equiv.swap i j)) τ) * F (f ∘ ⇑σ) (g ∘ ⇑((Equiv.mulLeft (Equiv.swap i j)) τ))
    simp [sg, e, Function.comp_assoc]
  exact ⟨by rw [K, h.1]; ring, fun φ => by rw [K, h.2.1]; ring, by rw [K, h.2.2]; /-> ⊢ -(↑n.factorial * Z) = ↑n.factorial * -Z -/ ring⟩

variable (o : Fin n → Λ)
def trc (φ : Λ → Λ → ℝ) : ℝ := ∑ k, φ (o k) (o k)
def fock (p q : Λ) : ℝ := trc o (XX V p q)
variable (sV : ∀ p q r t, V p q r t = V r t p q) (hon : ∀ k l, S (o k) (o l) = if k = l then 1 else 0)
include sV hon

lemma two_places {i j : Fin n} (e : i ≠ j) {f g : Fin n → Λ} (h : ∀ k l, k ≠ l → S (f k) (g l) = 0) (hf : ∀ k, k ≠ i → k ≠ j → f k = o k ∧ g k = o k) :
    Tr S V f g (S (f i) (g i) * S (f j) (g j))
      (fun φ => S (f j) (g j) * φ (f i) (g i) + S (f i) (g i) * φ (f j) (g j) + S (f i) (g i) * S (f j) (g j) * (trc o φ - φ (o i) (o i) - φ (o j) (o j)))
      (2 * XX V (f i) (g i) (f j) (g j) + 2 * S (f j) (g j) * (fock V o (f i) (g i) - XX V (f i) (g i) (o i) (o i) - XX V (f i) (g i) (o j) (o j)) +
        2 * S (f i) (g i) * (fock V o (f j) (g j) - XX V (f j) (g j) (o i) (o i) - XX V (f j) (g j) (o j) (o j)) +
        S (f i) (g i) * S (f j) (g j) * (trc o (fock V o) - 2 * fock V o (o i) (o i) - 2 * fock V o (o j) (o j) + 2 * XX V (o i) (o i) (o j) (o j))) := by
  have P (s : Finset (Fin n)) : ∏ m ∈ s, S (f m) (g m) = (if i ∈ s then S (f i) (g i) else 1) * if j ∈ s then S (f j) (g j) else 1 := by
    rw [← prod_ite_eq' s i fun m => S (f m) (g m), ← prod_ite_eq' s j fun m => S (f m) (g m), ← prod_mul_distrib]
    --> ⊢ ∏ m ∈ s, S (f m) (g m) = ∏ x ∈ s, (if x = i then S (f x) (g x) else 1) * if x = j then S (f x) (g x) else 1
    refine prod_congr rfl fun m _ => ?_
    --> m : Fin n;  x✝ : m ∈ s
    --> ⊢ S (f m) (g m) = (if m = i then S (f m) (g m) else 1) * if m = j then S (f m) (g m) else 1
    by_cases a : m = i; simp [a, e]; by_cases b : m = j; simp [b, e.symm]; /-> a : ¬m = i;  b : ¬m = j -/ simp [a, b, hf m a b, hon]
  have Q (F G : Fin n → ℝ) (h : ∀ k, k ≠ i → k ≠ j → F k = G k) : ∑ k, F k = F i + F j + (∑ k, G k - G i - G j) := by
    have := Fintype.sum_eq_add (f := fun k => F k - G k) i j e fun k a => sub_eq_zero.2 (h k a.1 a.2)
    --> this : ∑ x, (F x - G x) = F i - G i + (F j - G j)
    rw [sum_sub_distrib] at this; /-> this : ∑ x, F x - ∑ x, G x = F i - G i + (F j - G j) -/ linarith
  have sX (p q r t) : XX V p q r t = XX V r t p q := by rw [XX, XX, sV p q, sV p t]
  have zX (p q) : XX V p q p q = 0 := sub_self _
  refine (biorth S V h).congr (by simp [H0, P]) (fun φ => ?_) ?_
  --> φ : Λ → Λ → ℝ  ⊢ … = H1 S φ f g
  · rw [H1, Q _ (fun k => φ (o k) (o k) * (S (f i) (g i) * S (f j) (g j))) fun k a b => by rw [P]; /-> k : Fin n;  a : k ≠ i;  b : k ≠ j  ⊢ φ (f k) (g k) * ((if i ∈ univ.erase k then S (f i) (g i) else 1) * if j ∈ univ.erase k then S (f j) (g j) else 1) = φ (o k) (o k) * (S (f i) (g i) * S (f j) (g j)) -/ simp [a.symm, b.symm, hf k a b]]
    --> ⊢ … = φ (f i) (g i) * ∏ m ∈ univ.erase i, S (f m) (g m) + φ (f j) (g j) * ∏ m ∈ univ.erase j, S (f m) (g m) + (∑ k, φ (o k) (o k) * (S (f i) (g i) * S (f j) (g j)) - φ (o i) (o i) * (S (f i) (g i) * S (f j) (g j)) - φ (o j) (o j) * (S (f i) (g i) * S (f j) (g j)))
    simp [P, e, e.symm, ← sum_mul, trc]; /-> ⊢ … + S (f i) (g i) * S (f j) (g j) * (∑ k, φ (o k) (o k) - φ (o i) (o i) - φ (o j) (o j)) = φ (f i) (g i) * S (f j) (g j) + φ (f j) (g j) * S (f i) (g i) + ((∑ k, φ (o k) (o k)) * (S (f i) (g i) * S (f j) (g j)) - … - …) -/ ring
  --> ⊢ … + … = H2 S (XX V) f g
  have I (k) : ∑ l, (if k = l then 0 else XX V (f k) (g k) (f l) (g l) * ∏ m ∈ (univ.erase k).erase l, S (f m) (g m)) =
      XX V (f k) (g k) (f i) (g i) * (if j = k then 1 else S (f j) (g j)) + XX V (f k) (g k) (f j) (g j) * (if i = k then 1 else S (f i) (g i)) +
      (fock V o (f k) (g k) - XX V (f k) (g k) (o i) (o i) - XX V (f k) (g k) (o j) (o j)) * ((if i = k then 1 else S (f i) (g i)) * if j = k then 1 else S (f j) (g j)) := by
    rw [sum_cg (g := fun l => XX V (f k) (g k) (f l) (g l) * ∏ m ∈ (univ.erase k).erase l, S (f m) (g m)) fun l => by split_ifs with c <;> simp [c, zX],
      Q _ (fun l => XX V (f k) (g k) (o l) (o l) * ((if i = k then 1 else S (f i) (g i)) * if j = k then 1 else S (f j) (g j))) fun l a b => by rw [P]; /-> l : Fin n;  a : l ≠ i;  b : l ≠ j  ⊢ XX V (f k) (g k) (f l) (g l) * ((if i ∈ (univ.erase k).erase l then S (f i) (g i) else 1) * if j ∈ (univ.erase k).erase l then S (f j) (g j) else 1) = XX V (f k) (g k) (o l) (o l) * … -/ simp [a.symm, b.symm, hf l a b]]
    simp only [P, mem_erase, ne_eq, e, e.symm, mem_univ, not_true, not_false_iff, true_and, false_and, and_true, if_false, ite_not, ← sum_mul, fock, trc]; ring
  simp only [H2, I]
  --> ⊢ … = ∑ x, (((XX V (f x) (g x) (f i) (g i) * if j = x then 1 else S (f j) (g j)) + XX V (f x) (g x) (f j) (g j) * if i = x then 1 else S (f i) (g i)) + (fock V o (f x) (g x) - XX V (f x) (g x) (o i) (o i) - XX V (f x) (g x) (o j) (o j)) * ((if i = x then 1 else S (f i) (g i)) * if j = x then 1 else S (f j) (g j)))
  rw [Q _ (fun k => XX V (f i) (g i) (o k) (o k) * S (f j) (g j) + XX V (f j) (g j) (o k) (o k) * S (f i) (g i) +
    (fock V o (o k) (o k) - XX V (o i) (o i) (o k) (o k) - XX V (o j) (o j) (o k) (o k)) * (S (f i) (g i) * S (f j) (g j))) fun k a b => by
      --> k : Fin n;  a : k ≠ i;  b : k ≠ j  ⊢ (long)
      simp only [a.symm, b.symm, hf k a b, if_false]; rw [sX _ _ (f i), sX _ _ (f j), sX _ _ (o i), sX _ _ (o j)]]
  simp only [sum_add_distrib, ← sum_mul, sum_sub_distrib, e, e.symm, if_true, if_false, zX, fock, trc, sX (f j) _ (f i), sX (o j) _ (o i)]; ring

open Function in
lemma tr_same (n2 : 2 ≤ n) (i : Fin n) (a b : Λ) (ha : ∀ k, k ≠ i → S a (o k) = 0) (hb : ∀ k, k ≠ i → S (o k) b = 0) :
    Tr S V (update o i a) (update o i b) (S a b) (fun φ => S a b * trc o φ + (φ a b - S a b * φ (o i) (o i)))
      (S a b * trc o (fock V o) + 2 * (fock V o a b - S a b * fock V o (o i) (o i) + XX V a (o i) (o i) b)) := by
  have := Fin.nontrivial_iff_two_le.2 n2
  --> this : Nontrivial (Fin n)
  obtain ⟨j, e⟩ := exists_ne i
  --> j : Fin n;  e : j ≠ i
  refine (two_places S V o sV hon e.symm (fun k l c => by simp only [update_apply]; grind) (by simp +contextual)).congr ?_ (fun φ => ?_) ?_ <;>
    simp only [update_self, update_of_ne e, hon, if_true, XX, sV (o j) _ (o i)] <;> ring

open Function in
lemma tr_xy (n2 : 2 ≤ n) (i j : Fin n) (a b : Λ) (ha : ∀ k, S a (o k) = 0) (hb : ∀ k, S (o k) b = 0) (d : ℝ) (hd : d = if i = j then 1 else 0) :
    Tr S V (update o i a) (update o j b) (d * S a b) (fun φ => d * S a b * trc o φ + (d * φ a b - S a b * φ (o j) (o i)))
      (d * S a b * trc o (fock V o) + 2 * (d * fock V o a b - S a b * fock V o (o j) (o i) + XX V a (o i) (o j) b)) := by
  by_cases e : i = j
  --> e : i = j
  · subst e; /-> hd : d = if i = i then 1 else 0  ⊢ Tr S V (update o i a) (update o i b) (d * S a b) (fun φ => d * S a b * trc o φ + (d * φ a b - S a b * φ (o i) (o i))) (d * S a b * trc o (fock V o) + 2 * (d * fock V o a b - S a b * fock V o (o i) (o i) + XX V a (o i) (o i) b)) -/ simpa [hd] using tr_same S V o sV hon n2 i a b (fun k _ => ha k) fun k _ => hb k
  --> e : ¬i = j
  refine ((two_places S V o sV hon e (fun k l c => by simp only [update_apply, comp]; grind) (fun k a b => by simp [Equiv.swap_apply_of_ne_of_ne, a, b])).swap e).congr ?_ (fun φ => ?_) ?_ <;>
    simp only [comp, Equiv.swap_apply_left, Equiv.swap_apply_right, update_self, update_of_ne e, update_of_ne (Ne.symm e), hon, hd, e, Ne.symm e, if_false, XX, sV (o j) (o j) _ (o i)] <;> ring

omit sV hon

lemma H_append (φ : Λ → Λ → ℝ) (f g p q : Fin n → Λ) :
    H0 S (Fin.append f p) (Fin.append g q) = H0 S f g * H0 S p q ∧
    H1 S φ (Fin.append f p) (Fin.append g q) = H1 S φ f g * H0 S p q + H0 S f g * H1 S φ p q ∧
    H2 S V (Fin.append f p) (Fin.append g q) = H2 S V f g * H0 S p q + H0 S f g * H2 S V p q + H1 S (fun a b => H1 S (fun c d => V a b c d + V c d a b) p q) f g := by
  have E {m} (s : Finset (Fin m)) (k) (F : Fin m → ℝ) : ∏ i ∈ s.erase k, F i = ∏ i ∈ s, if i = k then 1 else F i := by rw [← filter_ne', prod_filter]; /-> ⊢ (∏ a ∈ s, if a ≠ k then F a else 1) = ∏ i ∈ s, if i = k then 1 else F i -/ simp only [ite_not]
  have A (i j : Fin n) : Fin.castAdd n i ≠ Fin.natAdd n j := by simp [Fin.ext_iff]; /-> ⊢ ¬↑i = ↑j + n -/ omega
  simp only [H0, H1, H2, E, Fin.sum_univ_add, Fin.prod_univ_add, Fin.append_left, Fin.append_right, A, (A _ _).symm, Fin.castAdd_inj, Fin.natAdd_inj, if_false, true_and]
  constructor
  --> ⊢ ∑ x, φ (f x) (g x) * ((∏ x_1, if x_1 = x then 1 else S (f x_1) (g x_1)) * ∏ x, S (p x) (q x)) + ∑ x, φ (p x) (q x) * ((∏ x, S (f x) (g x)) * ∏ x_1, if x_1 = x then 1 else S (p x_1) (q x_1)) = (∑ x, φ (f x) (g x) * ∏ i, if i = x then 1 else S (f i) (g i)) * ∏ x, S (p x) (q x) + (∏ x, S (f x) (g x)) * ∑ x, φ (p x) (q x) * ∏ i, if i = x then 1 else S (p i) (q i)
  · push_sum; /-> ⊢ ∑ x, (… + …) = ∑ x, ((φ (f x) (g x) * …) * ∏ x, S (p x) (q x) + (∏ x, S (f x) (g x)) * (φ (p x) (q x) * …)) -/ scr
  simp only [sum_add_distrib]; nth_rw 3 [sum_comm]; push_sum; sc; /-> i✝¹ i✝ : Fin n  ⊢ (long) -/ split_ifs <;> ring

lemma DD_mul (F G) (f g p q : Fin n → Λ) : DD (fun f g => DD (fun p q => F f g * G p q) p q) f g = DD F f g * DD G p q := by
  conv_rhs => rw [DD]; simp only [sum_mul]
  --> ⊢ DD (fun f g => DD (fun p q => F f g * G p q) p q) f g = ∑ x, ∑ i, sg x * sg i * F (f ∘ ⇑x) (g ∘ ⇑i) * DD G p q
  unfold DD; push_sum; /-> ⊢ ∑ x, ∑ x_1, ∑ x_2, ∑ i, sg x * sg x_1 * (sg x_2 * sg i * (F (f ∘ ⇑x) (g ∘ ⇑x_1) * G (p ∘ ⇑x_2) (q ∘ ⇑i))) = ∑ x, ∑ x_1, ∑ x_2, ∑ i, sg x * sg x_1 * F (f ∘ ⇑x) (g ∘ ⇑x_1) * (sg x_2 * sg i * G (p ∘ ⇑x_2) (q ∘ ⇑i)) -/ scr
lemma DD_add (F G) (f g : Fin n → Λ) : DD (fun f g => F f g + G f g) f g = DD F f g + DD G f g := by unfold DD; push_sum; /-> ⊢ ∑ x, ∑ x_1, sg x * sg x_1 * (F (f ∘ ⇑x) (g ∘ ⇑x_1) + G (f ∘ ⇑x) (g ∘ ⇑x_1)) = ∑ x, ∑ x_1, (sg x * sg x_1 * F (f ∘ ⇑x) (g ∘ ⇑x_1) + sg x * sg x_1 * G (f ∘ ⇑x) (g ∘ ⇑x_1)) -/ scr
lemma DD_cmul (F) (c : ℝ) (f g : Fin n → Λ) : DD (fun f g => c * F f g) f g = c * DD F f g := by unfold DD; push_sum; /-> ⊢ ∑ x, ∑ x_1, sg x * sg x_1 * (c * F (f ∘ ⇑x) (g ∘ ⇑x_1)) = ∑ x, ∑ i, c * (sg x * sg i * F (f ∘ ⇑x) (g ∘ ⇑i)) -/ scr
lemma DD_H1 (F : Λ → Λ → (Fin n → Λ) → (Fin n → Λ) → ℝ) (f g p q : Fin n → Λ) : DD (fun p q => H1 S (fun a b => F a b p q) f g) p q = H1 S (fun a b => DD (F a b) p q) f g := by
  unfold DD H1; push_sum; rw [← sum_rot]; /-> ⊢ ∑ a, ∑ b, ∑ c, sg b * sg c * (F (f a) (g a) (p ∘ ⇑b) (q ∘ ⇑c) * ∏ m ∈ univ.erase a, S (f m) (g m)) = ∑ x, ∑ x_1, ∑ i, sg x_1 * sg i * F (f x) (g x) (p ∘ ⇑x_1) (q ∘ ⇑i) * ∏ m ∈ univ.erase x, S (f m) (g m) -/ scr
end

section
variable {Λ : Type} (φ : Λ → Sw) (S h : Λ → Λ → ℝ) (V : Λ → Λ → Λ → Λ → ℝ) (l : List (ℝ × Space)) (E : ℝ)
  (hS : ∀ a b, ip (φ a) (φ b) = S a b) (hU : ∀ a b, HasInt (fun x => φ a x * φ b x * vnuc l x) (kin (φ a) (φ b) - h a b))
  (hV : ∀ a b c d, HasInt (fun z : Space × Space => φ a z.1 * φ b z.1 * (φ c z.2 * φ d z.2) * (1 / ‖z.1 - z.2‖)) (V a b c d))
include hS hU hV

lemma products_le {N : ℕ} (up : ℕ) (hE : ∀ ψ, (molecule N up l).IsState ψ → E ≤ (molecule N up l).energy ψ) {ι : Type} (s : Finset ι) (c : ι → ℝ) (f : ι → Fin N → Λ)
    (pa : Pauli up fun x => ∑ I ∈ s, c I * ∏ k, φ (f I k) (x k)) (pos : 0 < ∑ I ∈ s, ∑ J ∈ s, c I * c J * H0 S (f I) (f J)) :
    (E - nuclearRepulsion l) * ∑ I ∈ s, ∑ J ∈ s, c I * c J * H0 S (f I) (f J) ≤ ∑ I ∈ s, ∑ J ∈ s, c I * c J * (H1 S h (f I) (f J) + 1 / 2 * H2 S V (f I) (f J)) := by
  have SQ {f : ι → Cfg N → ℝ} {w : Cfg N → ℝ} {v : _ → _ → ℝ} (h : ∀ I J, HasInt (fun x => w x * (f I x * f J x)) (v I J)) :
      HasInt (fun x => w x * (∑ I ∈ s, c I * f I x) ^ 2) (∑ I ∈ s, ∑ J ∈ s, c I * c J * v I J) :=
    (HasInt.sum s fun I _ => .sum s fun J _ => (h I J).cmul (c I * c J)).congr (fun x => by rw [sq, sum_mul_sum]; push_sum; scr) rfl
  have O (I J k) := hS (f I k) (f J k) ▸ has_ip (φ (f I k)) (φ (f J k))
  --> O : ∀ (I J : ι) (k : Fin N), HasInt (fun x => (φ (f I k)) x * (φ (f J k)) x) (S (f I k) (f J k))
  set ψ : Cfg N → ℝ := fun x => ∑ I ∈ s, c I * ∏ k, φ (f I k) (x k) with hψ
  have I0 : HasInt (fun x => 1 * ψ x ^ 2) (∑ I ∈ s, ∑ J ∈ s, c I * c J * H0 S (f I) (f J)) := SQ fun I J => (int_prod (O I J)).congr (fun x => by simp [prod_mul_distrib]) rfl
  have I1 (i) (g : Λ → Sw) (w : Space → ℝ) (u : Λ → Λ → ℝ) (h : ∀ a b, HasInt (fun x => g a x * g b x * w x) (u a b)) :=
    SQ (w := fun x => w (x i)) (f := fun I x => g (f I i) (x i) * ∏ k ∈ univ.erase i, φ (f I k) (x k))
      fun I J => (int_prod1 (O I J) i (h (f I i) (f J i))).congr (fun x => by rw [prod_mul_distrib]; ring) rfl
  --> I1 : ∀ (i : Fin N) (g : Λ → Sw) (w : Space → ℝ) (u : Λ → Λ → ℝ), (∀ (a b : Λ), HasInt (fun x => (g a) x * (g b) x * w x) (u a b)) → HasInt (fun x => w (x i) * (∑ I ∈ s, c I * ((g (f I i)) (x i) * ∏ k ∈ univ.erase i, (φ (f I k)) (x k))) ^ 2) (∑ I ∈ s, ∑ J ∈ s, c I * c J * (u (f I i) (f J i) * ∏ k ∈ univ.erase i, S (f I k) (f J k)))
  have I2 (i j) : HasInt (fun x => 1 / ‖x i - x j‖ * ψ x ^ 2) (∑ I ∈ s, ∑ J ∈ s, c I * c J *
      if i = j then 0 else V (f I i) (f J i) (f I j) (f J j) * ∏ m ∈ (univ.erase i).erase j, S (f I m) (f J m)) := SQ fun I J => by
    --> i j : Fin N;  I J : ι
    --> ⊢ HasInt (fun x => 1 / ‖x i - x j‖ * ((∏ k, (φ (f I k)) (x k)) * ∏ k, (φ (f J k)) (x k))) (if i = j then 0 else V (f I i) (f J i) (f I j) (f J j) * ∏ m ∈ (univ.erase i).erase j, S (f I m) (f J m))
    split_ifs with n
    --> n : i = j
    --> ⊢ HasInt (fun x => 1 / ‖x i - x j‖ * ((∏ k, (φ (f I k)) (x k)) * ∏ k, (φ (f J k)) (x k))) 0
    · simp [n, HasInt]
    --> n : ¬i = j  ⊢ HasInt … (V (f I i) (f J i) (f I j) (f J j) * …)
    exact (int_prod2 (O I J) (fun k => Continuous.measurable (by fun_prop)) n (hV (f I i) (f J i) (f I j) (f J j))
      ((Continuous.measurable (by fun_prop)).mul (by fun_prop))).congr (fun x => by rw [← prod_mul_distrib, prod_two n]; ring) rfl
  have d (i k x) : fderiv ℝ ψ x (Pi.single i (ek k)) = ∑ I ∈ s, c I * (dS k (φ (f I i)) (x i) * ∏ k ∈ univ.erase i, φ (f I k) (x k)) := by
    have : HasFDerivAt ψ _ x := HasFDerivAt.fun_sum fun I _ => (HasFDerivAt.finsetProd fun j _ =>
      (φ (f I j)).differentiableAt.hasFDerivAt.comp x (hasFDerivAt_apply (𝕜 := ℝ) j x)).const_mul (c I)
    --> this : HasFDerivAt ψ (∑ i ∈ s, c i • ∑ i_1, (∏ j ∈ univ.erase i_1, (⇑(φ (f i j)) ∘ fun f => f j) x) • fderiv ℝ (⇑(φ (f i i_1))) (x i_1) ∘SL ContinuousLinearMap.proj i_1) x
    rw [this.fderiv]; simp only [_root_.sum_apply, _root_.smul_apply, smul_eq_mul]
    --> ⊢ ∑ x_1 ∈ s, c x_1 * ∑ x_2, (∏ j ∈ univ.erase x_2, (⇑(φ (f x_1 j)) ∘ fun f => f j) x) * (fderiv ℝ (⇑(φ (f x_1 x_2))) (x x_2) ∘SL ContinuousLinearMap.proj x_2) (Pi.single i (ek k)) = …
    refine sum_congr rfl fun σ _ => ?_
    --> σ : ι;  x✝ : σ ∈ s
    --> ⊢ c σ * ∑ x_1, (∏ j ∈ univ.erase x_1, (⇑(φ (f σ j)) ∘ fun f => f j) x) * (fderiv ℝ (⇑(φ (f σ x_1))) (x x_1) ∘SL ContinuousLinearMap.proj x_1) (Pi.single i (ek k)) = c σ * (((dS k) (φ (f σ i))) (x i) * ∏ k ∈ univ.erase i, (φ (f σ k)) (x k))
    rw [sum_eq_single i (fun j _ h => by simp [h]) (by simp)]; /-> ⊢ c σ * ((∏ j ∈ univ.erase i, (⇑(φ (f σ j)) ∘ fun f => f j) x) * (fderiv ℝ (⇑(φ (f σ i))) (x i) ∘SL ContinuousLinearMap.proj i) (Pi.single i (ek k))) = … -/ simp [dS_apply, mul_comm]
  have I3 (i) := I1 i φ (vnuc l) _ hU
  --> I3 : ∀ (i : Fin N), HasInt (fun x => vnuc l (x i) * (∑ I ∈ s, c I * ((φ (f I i)) (x i) * ∏ k ∈ univ.erase i, (φ (f I k)) (x k))) ^ 2) (∑ I ∈ s, ∑ J ∈ s, c I * c J * (((kin (φ (f I i))) (φ (f J i)) - h (f I i) (f J i)) * ∏ k ∈ univ.erase i, S (f I k) (f J k)))
  simp only [fun I (x : Cfg N) i => mul_prod_erase univ (fun k => φ (f I k) (x k)) (mem_univ i)] at I3
  --> I3 : ∀ (i : Fin N), HasInt (fun x => vnuc l (x i) * (∑ x_1 ∈ s, c x_1 * ∏ k, (φ (f x_1 k)) (x k)) ^ 2) …
  have := cutoff_le up l E hE (ψ := ψ) (ContDiff.sum fun σ _ => contDiff_const.mul (contDiff_prod fun k _ => ((φ _).smooth _).comp (contDiff_apply ℝ _ k))) pa
    (I0.congr (by simp) rfl) pos
    (((((HasInt.sum univ fun i _ => .sum univ fun j _ => I2 i j).cmul (1 / 2)).sub (.sum univ fun i _ => I3 i)).add (I0.cmul (nuclearRepulsion l))).congr
      (fun x => by simp only [molecule, coulomb_eq, sum_erase_eq_sub (mem_univ _), sub_self, norm_zero, div_zero, sub_zero, ← sum_mul, hψ]; ring) rfl)
    (fun i k => (I1 i (fun a => dS k (φ a)) (fun _ => 1) _ fun a b => (has_ip _ _).congr (fun _ => mul_one _) rfl).congr (fun x => by rw [d, one_mul]) rfl)
  rw [sub_mul, sub_le_iff_le_add]; refine this.trans_eq ?_
  rw [← add_assoc]; congr 1
  simp only [sum_comm (s := univ) (t := s), H1, H2, kin_apply]; push_sum
  refine sum_cg fun I => sum_cg fun J => sum_cg fun i => ?_
  --> I J : ι;  i : Fin N  ⊢ (long)
  simp only [← mul_sum, ← sum_mul]; ring

lemma dets_le {n : ℕ} (sV : ∀ p q r t, V p q r t = V r t p q) (hE : ∀ ψ, (molecule (n + n) n l).IsState ψ → E ≤ (molecule (n + n) n l).energy ψ)
    {ι κ : Type} (s : Finset ι) (c : ι → ℝ) (u v : ι → κ) (f : κ → Fin n → Λ) (N Z : κ → κ → ℝ) (R : κ → κ → _) (T : ∀ x y, Tr S V (f x) (f y) (N x y) (R x y) (Z x y))
    (pos : 0 < ∑ I ∈ s, ∑ J ∈ s, c I * c J * (N (u I) (u J) * N (v I) (v J))) :
    (E - nuclearRepulsion l) * ∑ I ∈ s, ∑ J ∈ s, c I * c J * (N (u I) (u J) * N (v I) (v J)) ≤ ∑ I ∈ s, ∑ J ∈ s, c I * c J *
      ((R (u I) (u J) h + Z (u I) (u J) / 2) * N (v I) (v J) + N (u I) (u J) * (R (v I) (v J) h + Z (v I) (v J) / 2) + R (u I) (u J) fun a b => R (v I) (v J) (V a b)) := by
  have p : (0 : ℝ) < (n.factorial : ℝ) ^ 2 := by positivity
  let C (I : ι × Equiv.Perm (Fin n) × Equiv.Perm (Fin n)) := c I.1 * sg I.2.1 * sg I.2.2
  let g (I : ι × Equiv.Perm (Fin n) × Equiv.Perm (Fin n)) := Fin.append (f (u I.1) ∘ I.2.1) (f (v I.1) ∘ I.2.2)
  have K (F : _ → _ → ℝ) (G : ι → ι → ℝ) (h : ∀ I J, DD (fun a b => DD (fun p q => F (Fin.append a p) (Fin.append b q)) (f (v I)) (f (v J))) (f (u I)) (f (u J)) = (n.factorial : ℝ) ^ 2 * G I J) :
      ∑ I ∈ s ×ˢ univ, ∑ J ∈ s ×ˢ univ, C I * C J * F (g I) (g J) = (n.factorial : ℝ) ^ 2 * ∑ I ∈ s, ∑ J ∈ s, c I * c J * G I J := by
    simp only [mul_sum, mul_left_comm ((n.factorial : ℝ) ^ 2), ← h, DD, sum_product, Fintype.sum_prod_type, sum_comm (s := univ) (t := s), C, g]
    --> ⊢ ∑ x ∈ s, ∑ x_1 ∈ s, ∑ x_2, ∑ x_3, ∑ x_4, ∑ x_5, c x * sg x_2 * sg x_3 * (c x_1 * sg x_4 * sg x_5) * F (Fin.append (f (u x) ∘ ⇑x_2) (f (v x) ∘ ⇑x_3)) (Fin.append (f (u x_1) ∘ ⇑x_4) (f (v x_1) ∘ ⇑x_5)) = ∑ x ∈ s, ∑ x_1 ∈ s, ∑ x_2, ∑ x_3, ∑ x_4, ∑ i, c x * c x_1 * (sg x_2 * sg x_3 * (sg x_4 * sg i * F (Fin.append (f (u x) ∘ ⇑x_2) (f (v x) ∘ ⇑x_4)) (Fin.append (f (u x_1) ∘ ⇑x_3) (f (v x_1) ∘ ⇑i))))
    refine sum_cg fun I => sum_cg fun J => ?_
    --> I J : ι
    --> ⊢ ∑ x, ∑ x_1, ∑ x_2, ∑ x_3, c I * sg x * sg x_1 * (c J * sg x_2 * sg x_3) * F (Fin.append (f (u I) ∘ ⇑x) (f (v I) ∘ ⇑x_1)) (Fin.append (f (u J) ∘ ⇑x_2) (f (v J) ∘ ⇑x_3)) = ∑ x, ∑ x_1, ∑ x_2, ∑ i, c I * c J * (sg x * sg x_1 * (sg x_2 * sg i * F (Fin.append (f (u I) ∘ ⇑x) (f (v I) ∘ ⇑x_2)) (Fin.append (f (u J) ∘ ⇑x_1) (f (v J) ∘ ⇑i))))
    rw [sum_mid]; /-> ⊢ ∑ a, ∑ c_1, ∑ b, ∑ x, c I * sg a * sg b * (c J * sg c_1 * sg x) * F (Fin.append (f (u I) ∘ ⇑a) (f (v I) ∘ ⇑b)) (Fin.append (f (u J) ∘ ⇑c_1) (f (v J) ∘ ⇑x)) = … -/ scr
  have K0 := K (H0 S) (fun I J => N (u I) (u J) * N (v I) (v J)) fun I J => by
    --> I J : ι
    --> ⊢ DD (fun a b => DD (fun p q => H0 S (Fin.append a p) (Fin.append b q)) (f (v I)) (f (v J))) (f (u I)) (f (u J)) = ↑n.factorial ^ 2 * (N (u I) (u J) * N (v I) (v J))
    simp only [(H_append S V h ..).1]; rw [DD_mul, (T ..).1, (T ..).1]; /-> ⊢ ↑n.factorial * N (u I) (u J) * (↑n.factorial * N (v I) (v J)) = … -/ ring
  --> K0 : ∑ I ∈ s ×ˢ univ, ∑ J ∈ s ×ˢ univ, C I * C J * H0 S (g I) (g J) = ↑n.factorial ^ 2 * ∑ I ∈ s, ∑ J ∈ s, c I * c J * (N (u I) (u J) * N (v I) (v J))
  refine le_of_mul_le_mul_left ?_ p
  --> ⊢ ↑n.factorial ^ 2 * ((E - nuclearRepulsion l) * …) ≤ ↑n.factorial ^ 2 * …
  rw [mul_left_comm, ← K0]
  --> ⊢ (E - nuclearRepulsion l) * ∑ I ∈ s ×ˢ univ, ∑ J ∈ s ×ˢ univ, C I * C J * H0 S (g I) (g J) ≤ …
  refine (products_le φ S h V l E hS hU hV n hE _ C g (fun i j e m x => ?_) (K0 ▸ mul_pos p pos)).trans_eq (K (fun a b => H1 S h a b + 1 / 2 * H2 S V a b) _ fun I J => ?_)
  --> i j : Fin (n + n);  e : i ≠ j;  m : ↑i < n ↔ ↑j < n;  x : Fin (n + n) → Space
  --> ⊢ (fun x => ∑ I ∈ s ×ˢ univ, C I * ∏ k, (φ (g I k)) (x k)) (x ∘ ⇑(Equiv.swap i j)) = -(fun x => ∑ I ∈ s ×ˢ univ, C I * ∏ k, (φ (g I k)) (x k)) x
  · let D (f : Fin n → Λ) (x : Cfg n) := ∑ σ : Equiv.Perm (Fin n), sg σ * ∏ k, φ (f (σ k)) (x k)
    have A (f x) {i j} (e : i ≠ j) : D f (x ∘ Equiv.swap i j) = -D f x := by
      simp only [D, ← sum_neg_distrib]; refine Fintype.sum_equiv (Equiv.mulRight (Equiv.swap i j)) _ _ fun σ => ?_
      --> σ : Equiv.Perm (Fin n)
      --> ⊢ sg σ * ∏ k, (φ (f (σ k))) ((x ∘ ⇑(Equiv.swap i j)) k) = -(sg ((Equiv.mulRight (Equiv.swap i j)) σ) * ∏ k, (φ (f (((Equiv.mulRight (Equiv.swap i j)) σ) k))) (x k))
      rw [← Equiv.prod_comp (Equiv.swap i j)]; /-> ⊢ sg σ * ∏ i_1, (φ (f (σ ((Equiv.swap i j) i_1)))) ((x ∘ ⇑(Equiv.swap i j)) ((Equiv.swap i j) i_1)) = … -/ simp [sg_swap _ e]
    have B (x : Cfg (n + n)) : ∑ I ∈ s ×ˢ univ, C I * ∏ k, φ (g I k) (x k) = ∑ I ∈ s, c I * (D (f (u I)) (x ∘ Fin.castAdd n) * D (f (v I)) (x ∘ Fin.natAdd n)) := by
      simp only [D, sum_mul_sum]; simp only [sum_product, Fintype.sum_prod_type, C, g, Fin.prod_univ_add, Fin.append_left, Fin.append_right, mul_sum, Function.comp]; /-> ⊢ ∑ x_1 ∈ s, ∑ x_2, ∑ x_3, c x_1 * sg x_2 * sg x_3 * ((∏ x_4, (φ (f (u x_1) (x_2 x_4))) (x (Fin.castAdd n x_4))) * ∏ x_4, (φ (f (v x_1) (x_3 x_4))) (x (Fin.natAdd n x_4))) = ∑ x_1 ∈ s, ∑ x_2, ∑ i, c x_1 * ((sg x_2 * ∏ x_3, (φ (f (u x_1) (x_2 x_3))) (x (Fin.castAdd n x_3))) * (sg i * ∏ x_3, (φ (f (v x_1) (i x_3))) (x (Fin.natAdd n x_3)))) -/ scr
    have X (i j : Fin n) : Fin.castAdd n i ≠ Fin.natAdd n j := by simp [Fin.ext_iff]; omega
    simp only [B, ← sum_neg_distrib, Function.comp_assoc]; refine sum_cg fun I => ?_
    --> I : ι
    --> ⊢ c I * (D (f (u I)) (x ∘ ⇑(Equiv.swap i j) ∘ Fin.castAdd n) * D (f (v I)) (x ∘ ⇑(Equiv.swap i j) ∘ Fin.natAdd n)) = -(c I * (D (f (u I)) (x ∘ Fin.castAdd n) * D (f (v I)) (x ∘ Fin.natAdd n)))
    cases i using Fin.addCases <;> cases j using Fin.addCases <;> rename_i i j <;> simp at m
    --> i j : Fin n;  e : Fin.castAdd n i ≠ Fin.castAdd n j;  m : True
    --> ⊢ c I * (D (f (u I)) (x ∘ ⇑(Equiv.swap (Fin.castAdd n i) (Fin.castAdd n j)) ∘ Fin.castAdd n) * D (f (v I)) (x ∘ ⇑(Equiv.swap (Fin.castAdd n i) (Fin.castAdd n j)) ∘ Fin.natAdd n)) = …
    · rw [(Fin.castAdd_injective n n).swap_comp, ← Function.comp_assoc, A _ _ (by simpa using e),
        show Equiv.swap (Fin.castAdd n i) (Fin.castAdd n j) ∘ Fin.natAdd n = Fin.natAdd n from funext fun k => Equiv.swap_apply_of_ne_of_ne (X _ _).symm (X _ _).symm]; /-> ⊢ c I * (-D (f (u I)) (x ∘ Fin.castAdd n) * D (f (v I)) (x ∘ Fin.natAdd n)) = … -/ ring
    --> i j : Fin n;  e : Fin.natAdd n i ≠ Fin.natAdd n j;  m : True
    --> ⊢ c I * (D (f (u I)) (x ∘ ⇑(Equiv.swap (Fin.natAdd n i) (Fin.natAdd n j)) ∘ Fin.castAdd n) * D (f (v I)) (x ∘ ⇑(Equiv.swap (Fin.natAdd n i) (Fin.natAdd n j)) ∘ Fin.natAdd n)) = …
    · rw [(Fin.natAdd_injective n n).swap_comp, ← Function.comp_assoc x (Fin.natAdd n), A _ _ (by simpa using e),
        show Equiv.swap (Fin.natAdd n i) (Fin.natAdd n j) ∘ Fin.castAdd n = Fin.castAdd n from funext fun k => Equiv.swap_apply_of_ne_of_ne (X _ _) (X _ _)]; /-> ⊢ c I * (D (f (u I)) (x ∘ Fin.castAdd n) * -D (f (v I)) (x ∘ Fin.natAdd n)) = … -/ ring
  --> I J : ι
  --> ⊢ DD (fun a b => DD (fun p q => H1 S h (Fin.append a p) (Fin.append b q) + 1 / 2 * H2 S V (Fin.append a p) (Fin.append b q)) (f (v I)) (f (v J))) (f (u I)) (f (u J)) = ↑n.factorial ^ 2 * …
  have W (a b p q) : H1 S (fun c d => V a b c d + V c d a b) (n := n) p q = 2 * H1 S (V a b) p q := by unfold H1; push_sum; sc; rw [sV a b]; /-> i✝ : Fin n  ⊢ (V (p i✝) (q i✝) a b + V (p i✝) (q i✝) a b) * ∏ m ∈ univ.erase i✝, S (p m) (q m) = 2 * (V (p i✝) (q i✝) a b * ∏ m ∈ univ.erase i✝, S (p m) (q m)) -/ ring
  have L (c : ℝ) (F : Λ → Λ → ℝ) (p q) : H1 S (fun a b => c * F a b) (n := n) p q = c * H1 S F p q := by unfold H1; push_sum; /-> ⊢ ∑ x, c * F (p x) (q x) * ∏ m ∈ univ.erase x, S (p m) (q m) = ∑ i, c * (F (p i) (q i) * ∏ m ∈ univ.erase i, S (p m) (q m)) -/ scr
  simp only [(H_append S V h ..).2, DD_add, DD_cmul _ (1 / 2), DD_mul, W, L, DD_cmul _ 2]
  --> ⊢ DD (H1 S h) (f (u I)) (f (u J)) * DD (H0 S) (f (v I)) (f (v J)) + DD (H0 S) (f (u I)) (f (u J)) * DD (H1 S h) (f (v I)) (f (v J)) + 1 / 2 * (DD (H2 S V) (f (u I)) (f (u J)) * DD (H0 S) (f (v I)) (f (v J)) + DD (H0 S) (f (u I)) (f (u J)) * DD (H2 S V) (f (v I)) (f (v J)) + 2 * DD (fun f_1 g => DD (fun f g_1 => H1 S (fun a b => H1 S (V a b) f g_1) f_1 g) (f (v I)) (f (v J))) (f (u I)) (f (u J))) = …
  simp only [DD_H1 S fun a b => H1 S (V a b), (T ..).1, (T ..).2.1, (T ..).2.2, L, DD_cmul]; ring

theorem ci_le {n : ℕ} (n2 : 2 ≤ n) (sV : ∀ p q r t, V p q r t = V r t p q) (sV' : ∀ p q r t, V p q r t = V q p t r)
    (hE : ∀ ψ, (molecule (n + n) n l).IsState ψ → E ≤ (molecule (n + n) n l).energy ψ)
    (o : Fin n → Λ) (hon : ∀ k l, S (o k) (o l) = if k = l then 1 else 0) {ι : Type} [Fintype ι] (i : ι → Fin n) (a : ι → Λ)
    (ha : ∀ x k, S (a x) (o k) = 0) (hb : ∀ x k, S (o k) (a x) = 0) (T P d : ι → ι → ℝ) (sT : ∀ x y, T x y = T y x) (hd : ∀ x y, d x y = if i x = i y then 1 else 0)
    (hP : ∀ x z, P x z = ∑ y, ∑ w, T x y * T z w * (d y w * S (a y) (a w)))
    (δ : ι → ι → (Λ → Λ → ℝ) → ℝ) (hδ : ∀ x y F, δ x y F = d x y * F (a x) (a y) - S (a x) (a y) * F (o (i y)) (o (i x)))
    (ν : ℝ) (hν : ν = 1 + ∑ x, ∑ z, P x z * (d x z * S (a x) (a z))) (pos : 0 < ν) :
    (E - nuclearRepulsion l - (2 * trc o h + trc o (fock V o) + trc o fun p q => trc o (V p q))) * ν ≤
      2 * ∑ x, ∑ y, T x y * V (a x) (o (i x)) (a y) (o (i y)) +
      2 * ∑ x, ∑ z, P x z * ((δ x z fun p q => h p q + fock V o p q + trc o (V p q)) + XX V (a x) (o (i x)) (o (i z)) (a z)) +
      ∑ x, ∑ z, ∑ y, ∑ w, T x y * T z w * δ x z fun p q => δ y w (V p q) := by
  have := dets_le φ S h V l E hS hU hV sV hE (ι := Option (ι × ι)) univ (Option.elim · 1 fun I => T I.1 I.2) (Option.map Prod.fst) (Option.map Prod.snd)
    (Option.elim · o fun x => Function.update o (i x) (a x))
    (fun x y => x.elim (y.elim 1 fun _ => 0) fun x => y.elim 0 fun y => d x y * S (a x) (a y))
    (fun x y => x.elim (y.elim (trc o (fock V o)) fun y => 2 * fock V o (o (i y)) (a y)) fun x => y.elim (2 * fock V o (a x) (o (i x))) fun y =>
      d x y * S (a x) (a y) * trc o (fock V o) + 2 * (δ x y (fock V o) + XX V (a x) (o (i x)) (o (i y)) (a y)))
    (fun x y F => x.elim (y.elim (trc o F) fun y => F (o (i y)) (a y)) fun x => y.elim (F (a x) (o (i x))) fun y => d x y * S (a x) (a y) * trc o F + δ x y F)
    (fun x y => by
      --> x y : Option ι  ⊢ (long)
      have z1 (i k) (e : k ≠ i) : S (o i) (o k) = 0 := by simp [hon, e.symm]
      have z2 (i k) (e : k ≠ i) : S (o k) (o i) = 0 := by simp [hon, e]
      rcases x with _ | x <;> rcases y with _ | y
      · simpa [hon, XX] using tr_same S V o sV hon n2 ⟨0, by omega⟩ _ _ (z1 _) (z2 _)
      --> y : ι  ⊢ (long)
      · simpa [hb, XX, sV _ (a y)] using tr_same S V o sV hon n2 (i y) _ _ (z1 _) fun k _ => hb y k
      --> x : ι  ⊢ (long)
      · simpa [ha, XX] using tr_same S V o sV hon n2 (i x) _ _ (fun k _ => ha x k) (z2 _)
      --> x y : ι  ⊢ (long)
      · simpa only [Option.elim, hδ] using tr_xy S V o sV hon n2 (i x) (i y) _ _ (ha x) (hb y) _ (hd x y))
  simp only [Fintype.sum_option, Fintype.sum_prod_type, Option.elim, Option.map, mul_zero, zero_mul, sum_const_zero, add_zero, zero_add, one_mul, mul_one, sum_add_distrib] at this
  rw [sum_mid univ univ univ fun x y z => ∑ w, T x y * T z w * _, sum_mid univ univ univ fun x y z => ∑ w, T x y * T z w * (_ + _)] at this
  have P1 (F : ι → ι → ℝ) : ∑ x, ∑ z, P x z * F x z = ∑ x, ∑ z, ∑ y, ∑ w, T x y * T z w * (F x z * (d y w * S (a y) (a w))) := by simp only [hP]; push_sum; /-> ⊢ ∑ x, ∑ x_1, ∑ x_2, ∑ i, T x x_2 * T x_1 i * (d x_2 i * S (a x_2) (a i)) * F x x_1 = … -/ scr
  have P2 (F : ι → ι → ℝ) : ∑ x, ∑ z, P x z * F x z = ∑ x, ∑ z, ∑ y, ∑ w, T x y * T z w * (F y w * (d x z * S (a x) (a z))) := by
    rw [P1, sum_22]; /-> ⊢ ∑ c, ∑ d_1, ∑ a_1, ∑ b, T a_1 c * T b d_1 * (F a_1 b * (d c d_1 * S (a c) (a d_1))) = … -/ exact sum_cg fun x => sum_cg fun z => by simp only [sT x, sT z]
  rw [← P1, ← hν] at this
  rw [sub_mul _ _ ν, sub_le_iff_le_add]; refine (this pos).trans_eq ?_
  rw [hν, two_mul (∑ x, ∑ z, P x z * _)]; nth_rw 1 [P2]; rw [P1, P1]
  simp only [sV' (o (i _)) (a _) (o (i _)) (a _)]
  have G (e e' t A B C D F : ℝ) (h1 : e = e') (h2 : A = B + C + D + e' * F) : e + t + (t + A) = 2 * t + (B + C) + D + e' * (1 + F) := by rw [h1, h2]; /-> ⊢ e' + t + (t + (B + C + D + e' * F)) = 2 * t + (B + C) + D + e' * (1 + F) -/ ring
  refine G _ _ _ _ _ _ _ _ (by ring) ?_
  push_sum; sc
  --> i✝³ i✝² i✝¹ i✝ : ι  ⊢ (long)
  have s (p q) : ∑ k, V (o k) (o k) p q = ∑ k, V p q (o k) (o k) := sum_cg fun _ => sV ..
  simp only [hδ, trc, sum_add_distrib, sum_sub_distrib, ← mul_sum, s]; ring
end

end Pf
end
noncomputable section
namespace Pf
open MeasureTheory Real Finset
open Numerics

lemma tri_succ (a : ℕ) : tri (a + 1) = tri a + (a + 1) := by
  unfold tri; rw [show (a + 1) * (a + 1 + 1) = a * (a + 1) + 2 * (a + 1) by ring]; omega
lemma tri_mono : Monotone tri := monotone_nat_of_le_succ fun a => by rw [tri_succ]; omega
lemma ta_spec (t : ℕ) : tri (ta t) ≤ t ∧ t < tri (ta t + 1) := by
  induction t with
  | zero => rw [ta]; simp [tri]
  | succ t ih =>
    rw [ta]; simp only [Nat.add_sub_cancel, Nat.succ_ne_zero, if_false]
    have := tri_succ (ta t + 1); split_ifs <;> omega
lemma ta_lt {t n : ℕ} : ta t < n ↔ t < tri n :=
  ⟨fun h => (ta_spec t).2.trans_le (tri_mono h), fun h => tri_mono.reflect_lt ((ta_spec t).1.trans_lt h)⟩
lemma tb_le (t : ℕ) : tb t ≤ ta t := by have := ta_spec t; rw [tri_succ] at this; unfold tb; omega
lemma ta_tri {a b : ℕ} (h : b ≤ a) : ta (tri a + b) = a ∧ tb (tri a + b) = b := by
  have p := @ta_lt (tri a + b) a
  have q := @ta_lt (tri a + b) (a + 1)
  rw [tri_succ] at q
  have : ta (tri a + b) = a := by omega
  simp [tb, this]
lemma ts_comm (a b : ℕ) : ts a b = ts b a := by unfold ts; grind
lemma ts_cases (a b : ℕ) : (ta (ts a b) = a ∧ tb (ts a b) = b) ∨ (ta (ts a b) = b ∧ tb (ts a b) = a) := by
  unfold ts; split_ifs with h; /-> h : b ≤ a  ⊢ ta (tri a + b) = a ∧ tb (tri a + b) = b ∨ ta (tri a + b) = b ∧ tb (tri a + b) = a -/ exacts [.inl (ta_tri h), .inr (ta_tri (by omega))]
lemma ts_sym {α : Sort*} (f : ℕ → ℕ → α) (h : ∀ a b, f a b = f b a) (a b) : f (ta (ts a b)) (tb (ts a b)) = f a b := by
  rcases ts_cases a b with ⟨p, q⟩ | ⟨p, q⟩ <;> rw [p, q]; exact h ..
lemma ts_lt {a b n : ℕ} (p : a < n) (q : b < n) : ts a b < tri n := ta_lt.1 (by have := ts_cases a b; /-> this : ta (ts a b) = a ∧ tb (ts a b) = b ∨ ta (ts a b) = b ∧ tb (ts a b) = a  ⊢ ta (ts a b) < n -/ omega)
lemma sum_tri (f : ℕ → ℕ → ℝ) (h : ∀ a b, f a b = f b a) (n : ℕ) :
    ∑ t ∈ range (tri n), tm t * f (ta t) (tb t) = ∑ a ∈ range n, ∑ b ∈ range n, f a b := by
  induction n with
  --> ⊢ ∑ t ∈ range (tri 0), tm t * f (ta t) (tb t) = ∑ a ∈ range 0, ∑ b ∈ range 0, f a b
  | zero => simp [tri]
  | succ n ih =>
    --> ih : ∑ t ∈ range (tri n), tm t * f (ta t) (tb t) = ∑ a ∈ range n, ∑ b ∈ range n, f a b
    --> ⊢ ∑ t ∈ range (tri (n + 1)), tm t * f (ta t) (tb t) = ∑ a ∈ range (n + 1), ∑ b ∈ range (n + 1), f a b
    rw [tri_succ, sum_range_add, ih, sum_range_succ, sum_rc (f := fun b => tm (tri n + b) * _) (g := fun b => f b n + f n b) fun b hb => by
      --> b : ℕ;  hb : b < n  ⊢ tm (tri n + b) * f (ta (tri n + b)) (tb (tri n + b)) = f b n + f n b
      simp only [tm, ta_tri hb.le, hb.ne', if_false, h b n]; /-> ⊢ 2 * f n b = f n b + f n b -/ ring]
    --> ⊢ ∑ a ∈ range n, ∑ b ∈ range n, f a b + (∑ i ∈ range n, (f i n + f n i) + tm (tri n + n) * f (ta (tri n + n)) (tb (tri n + n))) = …
    simp only [tm, ta_tri le_rfl, sum_range_succ, sum_add_distrib, if_true]; /-> ⊢ ∑ a ∈ range n, ∑ b ∈ range n, f a b + (∑ x ∈ range n, f x n + ∑ x ∈ range n, f n x + 1 * f n n) = ∑ a ∈ range n, ∑ b ∈ range n, f a b + ∑ x ∈ range n, f n x + (∑ x ∈ range n, f x n + f n n) -/ ring

lemma sum_tri' (f : ℕ → ℕ → ℝ) (n : ℕ) : ∑ a ∈ range n, ∑ b ∈ range n, f a b = ∑ t ∈ range (tri n), tm t * ((f (ta t) (tb t) + f (tb t) (ta t)) / 2) := by
  rw [sum_tri (fun a b => (f a b + f b a) / 2) fun _ _ => by ring]
  --> ⊢ ∑ a ∈ range n, ∑ b ∈ range n, f a b = ∑ a ∈ range n, ∑ b ∈ range n, (f a b + f b a) / 2
  simp only [← sum_div, sum_add_distrib]; rw [sum_comm (f := fun a b => f b a)]; /-> ⊢ ∑ a ∈ range n, ∑ b ∈ range n, f a b = (∑ x ∈ range n, ∑ x_1 ∈ range n, f x x_1 + ∑ y ∈ range n, ∑ x ∈ range n, f y x) / 2 -/ ring
lemma ts_self (t) : ts (ta t) (tb t) = t := by rw [ts, if_pos (tb_le t), tb]; have := ta_spec t; /-> this : tri (ta t) ≤ t ∧ t < tri (ta t + 1)  ⊢ tri (ta t) + (t - tri (ta t)) = t -/ omega

def pt (x y z : ℝ) : Space := !₂[x, y, z]
def ptv (q : ℕ → ℝ) : Space := pt (q 1) (q 2) (q 3)
lemma dist_pt (p : Space) (x y z) : ‖p - pt x y z‖ ^ 2 = sq3 (p 0 - x) (p 1 - y) (p 2 - z) := by rw [nsq]; /-> ⊢ (p - pt x y z).ofLp 0 ^ 2 + (p - pt x y z).ofLp 1 ^ 2 + (p - pt x y z).ofLp 2 ^ 2 = … -/ simp [pt, sq3, sq]
lemma dist_pp (a b c x y z) : ‖pt a b c - pt x y z‖ ^ 2 = sq3 (a - x) (b - y) (c - z) := dist_pt ..
lemma dist_ptv (p q) : ‖ptv p - ptv q‖ ^ 2 = sq3 (p 1 - q 1) (p 2 - q 2) (p 3 - q 3) := dist_pt ..
lemma sq3_comm (a b c x y z : ℝ) : sq3 (a - x) (b - y) (c - z) = sq3 (x - a) (y - b) (z - c) := by unfold sq3; /-> ⊢ (a - x) * (a - x) + (b - y) * (b - y) + (c - z) * (c - z) = (x - a) * (x - a) + (y - b) * (y - b) + (z - c) * (z - c) -/ ring
lemma sq3_nonneg (a b c) : 0 ≤ sq3 a b c := by unfold sq3; nlinarith
lemma n32_eq : n32 = p32 := rfl
lemma pa_pos (i) : 0 < pa i := exp_pos _
def GG (i : ℕ) : Sw := gS (pa i) (ptv (pc i))
lemma GG_apply (i x) : GG i x = gs (pa i) (ptv (pc i)) x := gS_apply (pa_pos i) ..
lemma ip_GG (i j) : ip (GG i) (GG j) = pov i j := by rw [GG, GG, ip_gS (pa_pos _) (pa_pos _), dist_ptv]; /-> ⊢ ov (pa i) (pa j) (sq3 (pc i 1 - pc j 1) (pc i 2 - pc j 2) (pc i 3 - pc j 3)) = pov i j -/ rfl
lemma kin_GG (i j) : kin (GG i) (GG j) = pkin i j := by rw [GG, GG, kin_gS (pa_pos _) (pa_pos _), dist_ptv]; /-> ⊢ ov (pa i) (pa j) (sq3 (pc i 1 - pc j 1) (pc i 2 - pc j 2) (pc i 3 - pc j 3)) * (pa i * pa j / (pa i + pa j) * (3 - 2 * (pa i * pa j / (pa i + pa j)) * sq3 (pc i 1 - pc j 1) (pc i 2 - pc j 2) (pc i 3 - pc j 3))) = pkin i j -/ rfl
lemma pd_pos (i j) : 0 < pd i j 0 := by have := pa_pos i; have := pa_pos j; simp only [pd, if_true]; /-> this✝ : 0 < pa i;  this : 0 < pa j  ⊢ 0 < 1 / (pa i + pa j) -/ positivity
lemma GG_GG (i j x) : GG i x * GG j x = pd i j 4 * nd (pd i j 0) (ptv (pd i j)) x := by
  rw [GG_apply, GG_apply, gs_gs (add_pos (pa_pos _) (pa_pos _)), dist_ptv]
  --> ⊢ ov (pa i) (pa j) (sq3 (pc i 1 - pc j 1) (pc i 2 - pc j 2) (pc i 3 - pc j 3)) * nd (1 / (pa i + pa j)) (mid (pa i) (ptv (pc i)) (pa j) (ptv (pc j))) x = …
  have : mid (pa i) (ptv (pc i)) (pa j) (ptv (pc j)) = ptv (pd i j) := by ext k; /-> k : Fin 3  ⊢ (mid (pa i) (ptv (pc i)) (pa j) (ptv (pc j))).ofLp k = (ptv (pd i j)).ofLp k -/ fin_cases k <;> simp [mid, ptv, pt, pd]
  rw [this]; /-> ⊢ … * nd (1 / (pa i + pa j)) (ptv (pd i j)) x = … -/ rfl
lemma smear_eq (b s P B) : smear b s (‖P - B‖ ^ 2) = gs (b / (1 + b * s)) B P / p32 (1 + b * s) := rfl
lemma int_three (i j c : ℕ) {b : ℝ} (h : 0 < pa i + pa j + b) : HasInt (fun x => GG i x * GG j x * gs b (ptv (pc c)) x) (three i j b c) := by
  have := add_pos (pa_pos i) (pa_pos j)
  --> this : 0 < pa i + pa j
  refine ((int_nd_gs (b := b) (pd_pos i j) ?_ (ptv (pd i j)) (ptv (pc c))).cmul (pd i j 4)).congr (fun x => by rw [GG_GG]; ring) (by rw [← smear_eq, dist_ptv]; /-> ⊢ three i j b c = pd i j 4 * smear b (pd i j 0) (sq3 (pd i j 1 - pc c 1) (pd i j 2 - pc c 2) (pd i j 3 - pc c 3)) -/ rfl)
  --> ⊢ 0 < 1 + b * pd i j 0
  simp only [pd, if_true]; /-> ⊢ 0 < 1 + b * (1 / (pa i + pa j)) -/ exact (div_pos h this).trans_eq (by field_simp)
lemma ip_three (i j c) : ip (mulS (GG i) (GG j)) (GG c) = three i j (pa c) c :=
  ip_eq ((int_three i j c (add_pos (add_pos (pa_pos _) (pa_pos _)) (pa_pos _))).congr (fun x => by rw [mulS_apply, GG_apply c]) rfl)

lemma boys_eq : boys = F := rfl
lemma F_erf {x : ℝ} (h : 0 < x) : F 0 x = √π / 2 * Numerics.erf √x / √x := by
  have := intervalIntegral.integral_comp_mul_left (a := 0) (b := 1) (fun t => exp (-t ^ 2)) (sqrt_pos.2 h).ne'
  simp only [mul_pow, sq_sqrt h.le, mul_zero, mul_one, smul_eq_mul] at this
  simp only [F, Numerics.erf, mul_zero, pow_zero, one_mul, neg_mul, this]; field_simp
lemma boys0_eq (x) : boys0 x = F 0 x := by
  unfold boys0; split_ifs with h; exacts [(F_erf (by linarith)).symm, rfl]
lemma coulx_eq (t s) : coulx t s = coul t s := by rw [coulx, boys0_eq]; /-> ⊢ 2 / √(π * s) * F 0 (t / s) = coul t s -/ rfl
lemma F_nonneg (x) : 0 ≤ F 0 x := intervalIntegral.integral_nonneg zero_le_one fun t _ => by simp [exp_nonneg]
lemma F_le {x} (h : 0 ≤ x) : F 0 x ≤ 1 :=
  (intervalIntegral.integral_mono_on (g := fun _ => 1) zero_le_one (Continuous.intervalIntegrable (by fun_prop) _ _) (by simp)
    fun t _ => by simp; positivity).trans (by simp)

lemma fa_spec (H : Facts) (x k) : |fa x k - F 0 x| ≤ 0.000000000002 * F 0 x := by
  have F0 := F_nonneg x
  --> F0 : 0 ≤ F 0 x
  have ci {f : ℝ → ℝ} (h : Continuous f) (a b) : IntervalIntegrable f volume a b := h.intervalIntegrable a b
  simp only [fa, boys0_eq]; split_ifs with a b c
  --> a : k < 1940;  b : |bx k - x| < 1e-2
  --> ⊢ |bt k 0 + (bx k - x) * (bt k 1 + (bx k - x) * (bt k 2 + (bx k - x) * (bt k 3 + (bx k - x) * bt k 4))) - F 0 x| ≤ 2e-12 * F 0 x
  · obtain ⟨d, rfl⟩ : ∃ d, x = bx k - d := ⟨bx k - x, by ring⟩
    --> ⊢ |bt k 0 + (bx k - (bx k - d)) * (bt k 1 + (bx k - (bx k - d)) * (bt k 2 + (bx k - (bx k - d)) * (bt k 3 + (bx k - (bx k - d)) * bt k 4))) - F 0 (bx k - d)| ≤ 2e-12 * F 0 (bx k - d)
    rw [sub_sub_cancel] at b ⊢
    --> b : |d| < 1e-2
    --> ⊢ |bt k 0 + d * (bt k 1 + d * (bt k 2 + d * (bt k 3 + d * bt k 4))) - F 0 (bx k - d)| ≤ 2e-12 * F 0 (bx k - d)
    have : bt k 0 + d * (bt k 1 + d * (bt k 2 + d * (bt k 3 + d * bt k 4))) = ∫ t in (0:ℝ)..1, ∑ m ∈ range 5, d ^ m / m.factorial * (t ^ (2 * m) * exp (-bx k * t ^ 2)) := by
      rw [intervalIntegral.integral_finsetSum fun m _ => ci (by fun_prop) _ _]
      --> ⊢ … = ∑ i ∈ range 5, ∫ (x : ℝ) in 0..1, d ^ i / ↑i.factorial * (x ^ (2 * i) * rexp (-bx k * x ^ 2))
      simp only [intervalIntegral.integral_const_mul, sum_range_succ, sum_range_zero, bt, boys]; ring
    rw [this, F, ← intervalIntegral.integral_sub (ci (by fun_prop) _ _) (ci (by fun_prop) _ _), ← intervalIntegral.integral_const_mul, ← norm_eq_abs]
    --> ⊢ ‖∫ (x : ℝ) in 0..1, ∑ m ∈ range 5, d ^ m / ↑m.factorial * (x ^ (2 * m) * rexp (-bx k * x ^ 2)) - x ^ (2 * 0) * rexp (-(bx k - d) * x ^ 2)‖ ≤ ∫ (x : ℝ) in 0..1, 2e-12 * (x ^ (2 * 0) * rexp (-(bx k - d) * x ^ 2))
    refine intervalIntegral.norm_integral_le_of_norm_le zero_le_one (.of_forall fun t ht => ?_) (ci (by fun_prop) _ _)
    --> t : ℝ;  ht : t ∈ Set.Ioc 0 1
    --> ⊢ ‖∑ m ∈ range 5, d ^ m / ↑m.factorial * (t ^ (2 * m) * rexp (-bx k * t ^ 2)) - t ^ (2 * 0) * rexp (-(bx k - d) * t ^ 2)‖ ≤ 2e-12 * (t ^ (2 * 0) * rexp (-(bx k - d) * t ^ 2))
    have y : |d * t ^ 2| ≤ 0.01 := by
      rw [abs_mul, abs_sq]; /-> ⊢ |d| * t ^ 2 ≤ 1e-2 -/ exact (mul_le_of_le_one_right (abs_nonneg _) (pow_le_one₀ ht.1.le ht.2)).trans b.le
    have e := exp_bound (x := d * t ^ 2) (by linarith) (n := 5) (by norm_num)
    --> e : |rexp (d * t ^ 2) - ∑ m ∈ range 5, (d * t ^ 2) ^ m / ↑m.factorial| ≤ |d * t ^ 2| ^ 5 * (↑(Nat.succ 5) / (↑(Nat.factorial 5) * ↑5))
    have y5 := pow_le_pow_left₀ (abs_nonneg _) y 5
    --> y5 : |d * t ^ 2| ^ 5 ≤ 1e-2 ^ 5
    rw [show ∑ m ∈ range 5, d ^ m / m.factorial * (t ^ (2 * m) * exp (-bx k * t ^ 2)) = (∑ m ∈ range 5, (d * t ^ 2) ^ m / m.factorial) * exp (-bx k * t ^ 2) by push_sum; /-> ⊢ … = ∑ i ∈ range 5, (d * t ^ 2) ^ i / ↑i.factorial * rexp (-bx k * t ^ 2) -/ scr,
      show -(bx k - d) * t ^ 2 = d * t ^ 2 + -bx k * t ^ 2 by ring, exp_add, mul_zero, pow_zero, one_mul, ← sub_mul, norm_mul, norm_of_nonneg (exp_nonneg _), ← mul_assoc, norm_sub_rev]
    --> ⊢ ‖rexp (d * t ^ 2) - ∑ m ∈ range 5, (d * t ^ 2) ^ m / ↑m.factorial‖ * rexp (-bx k * t ^ 2) ≤ 2e-12 * rexp (d * t ^ 2) * rexp (-bx k * t ^ 2)
    gcongr; refine e.trans ?_
    --> ⊢ |d * t ^ 2| ^ 5 * (↑(Nat.succ 5) / (↑(Nat.factorial 5) * ↑5)) ≤ 2e-12 * rexp (d * t ^ 2)
    rw [show ((Nat.succ 5 : ℕ) : ℝ) / (Nat.factorial 5 * (5 : ℕ)) = 0.01 by norm_num [Nat.factorial]]
    --> ⊢ |d * t ^ 2| ^ 5 * 1e-2 ≤ 2e-12 * rexp (d * t ^ 2)
    linarith [add_one_le_exp (d * t ^ 2), (abs_le.1 y).1]
  --> a : k < 1940;  b : ¬|bx k - x| < 1e-2  ⊢ |F 0 x - F 0 x| ≤ 2e-12 * F 0 x
  · simp; /-> ⊢ 0 ≤ 2e-12 * F 0 x -/ linarith
  --> a : ¬k < 1940;  c : 30 < x  ⊢ |hrp / √x - F 0 x| ≤ 2e-12 * F 0 x
  · have h1 := H.1
    --> h1 : 1 ≤ (1 + 2e-12) * erf √30
    have m : Numerics.erf √30 ≤ Numerics.erf √x := mul_le_mul_of_nonneg_left (intervalIntegral.integral_mono_interval le_rfl (sqrt_nonneg _) (sqrt_le_sqrt c.le)
      (.of_forall fun t => exp_nonneg _) (ci (by fun_prop) _ _)) (by positivity)
    have u : Numerics.erf √x ≤ 1 := by
      have := setIntegral_mono_set (s := Set.Ioc 0 √x) (t := Set.Ioi 0) (integrable_exp_neg_mul_sq one_pos).integrableOn (.of_forall fun t => exp_nonneg _) Set.Ioc_subset_Ioi_self.eventuallyLE
      --> this : ∫ (x : ℝ) in Set.Ioc 0 √x, rexp (-1 * x ^ 2) ≤ ∫ (x : ℝ) in Set.Ioi 0, rexp (-1 * x ^ 2)
      rw [integral_gaussian_Ioi] at this
      --> this : ∫ (x : ℝ) in Set.Ioc 0 √x, rexp (-1 * x ^ 2) ≤ √(π / 1) / 2
      rw [Numerics.erf, intervalIntegral.integral_of_le (sqrt_nonneg _), div_mul_eq_mul_div, div_le_one (by positivity)]
      --> ⊢ 2 * ∫ (x : ℝ) in Set.Ioc 0 √x, rexp (-x ^ 2) ∂volume ≤ √π
      simp only [neg_mul, one_mul, div_one] at this; /-> this : ∫ (x : ℝ) in Set.Ioc 0 √x, rexp (-x ^ 2) ≤ √π / 2 -/ linarith
    have p : 0 ≤ √π / 2 / √x := by positivity
    rw [F_erf (by linarith), hrp, mul_div_right_comm (√π / 2), abs_le]; /-> ⊢ -(2e-12 * (√π / 2 / √x * erf √x)) ≤ √π / 2 / √x - √π / 2 / √x * erf √x ∧ √π / 2 / √x - √π / 2 / √x * erf √x ≤ 2e-12 * (√π / 2 / √x * erf √x) -/ constructor <;> nlinarith
  --> a : ¬k < 1940;  c : ¬30 < x  ⊢ |F 0 x - F 0 x| ≤ 2e-12 * F 0 x
  · simp; linarith

def raw (m : ℕ) : Sw := cb' (llen (li m)) (craw m) fun k => GG (lx (li m) k)
def RR (A : ℕ) : Space := ptv (nuc A)
lemma nuclei_eq : nuclei = (List.range 15).map fun A => (nuc A 0, RR A) := by
  simp [nuclei, List.range, List.range.loop, RR, ptv, pt, nuc, sel]
lemma lsum (f : ℕ → ℝ) (n) : ((List.range n).map f).sum = ∑ i ∈ range n, f i := by
  induction n with
  | zero => simp
  | succ n ih => rw [List.sum_range_succ, ih, sum_range_succ]
lemma vnuc_eq (x) : vnuc nuclei x = ∑ A ∈ range 15, nuc A 0 / ‖x - RR A‖ := by rw [nuclei_eq, vnuc, List.map_map, lsum]; /-> ⊢ ∑ i ∈ range 15, ((fun n => n.1 / ‖x - n.2‖) ∘ fun A => (nuc A 0, RR A)) i = … -/ rfl
lemma enn_eq : nuclearRepulsion nuclei = enn := by
  have A (l : List (ℝ × Space)) (m) : nuclearRepulsion (l ++ [m]) = nuclearRepulsion l + (l.map fun n => n.1 * m.1 / ‖n.2 - m.2‖).sum := by
    induction l with
    --> ⊢ nuclearRepulsion ([] ++ [m]) = nuclearRepulsion [] + (List.map (fun n => n.1 * m.1 / ‖n.2 - m.2‖) []).sum
    | nil => simp [nuclearRepulsion]
    --> a : ℝ × Space
    --> ih : nuclearRepulsion (l ++ [m]) = nuclearRepulsion l + (List.map (fun n => n.1 * m.1 / ‖n.2 - m.2‖) l).sum
    --> ⊢ nuclearRepulsion (a :: l ++ [m]) = nuclearRepulsion (a :: l) + (List.map (fun n => n.1 * m.1 / ‖n.2 - m.2‖) (a :: l)).sum
    | cons a l ih => simp [nuclearRepulsion, ih]; /-> ⊢ (List.map (fun m => a.1 * m.1 / ‖a.2 - m.2‖) l).sum + a.1 * m.1 / ‖a.2 - m.2‖ + (nuclearRepulsion l + (List.map (fun n => n.1 * m.1 / ‖n.2 - m.2‖) l).sum) = (List.map (fun m => a.1 * m.1 / ‖a.2 - m.2‖) l).sum + nuclearRepulsion l + (a.1 * m.1 / ‖a.2 - m.2‖ + (List.map (fun n => n.1 * m.1 / ‖n.2 - m.2‖) l).sum) -/ ring
  rw [nuclei_eq, enn]; generalize 15 = n
  --> n : ℕ
  --> ⊢ nuclearRepulsion (List.map (fun A => (nuc A 0, RR A)) (List.range n)) = ∑ i ∈ range n, ∑ j ∈ range i, nuc j 0 * nuc i 0 / √(sq3 (nuc j 1 - nuc i 1) (nuc j 2 - nuc i 2) (nuc j 3 - nuc i 3))
  induction n with
  --> ⊢ nuclearRepulsion (List.map (fun A => (nuc A 0, RR A)) (List.range 0)) = ∑ i ∈ range 0, …
  | zero => rfl
  | succ n ih =>
    --> ih : nuclearRepulsion (List.map (fun A => (nuc A 0, RR A)) (List.range n)) = ∑ i ∈ range n, ∑ j ∈ range i, nuc j 0 * nuc i 0 / √(sq3 (nuc j 1 - nuc i 1) (nuc j 2 - nuc i 2) (nuc j 3 - nuc i 3))
    --> ⊢ nuclearRepulsion (List.map (fun A => (nuc A 0, RR A)) (List.range (n + 1))) = ∑ i ∈ range (n + 1), …
    rw [List.range_succ, List.map_append, List.map_singleton, A, ih, sum_range_succ, List.map_map, lsum]
    --> ⊢ ∑ i ∈ range n, … + ∑ i ∈ range n, ((fun n_1 => n_1.1 * (nuc n 0, RR n).1 / ‖n_1.2 - (nuc n 0, RR n).2‖) ∘ fun A => (nuc A 0, RR A)) i = ∑ x ∈ range n, ∑ j ∈ range x, nuc j 0 * nuc x 0 / √(sq3 (nuc j 1 - nuc x 1) (nuc j 2 - nuc x 2) (nuc j 3 - nuc x 3)) + ∑ j ∈ range n, nuc j 0 * nuc n 0 / √(sq3 (nuc j 1 - nuc n 1) (nuc j 2 - nuc n 2) (nuc j 3 - nuc n 3))
    simp only [← dist_ptv, sqrt_sq (norm_nonneg _)]; /-> ⊢ ∑ x ∈ range n, ∑ x_1 ∈ range x, nuc x_1 0 * nuc x 0 / ‖ptv (nuc x_1) - ptv (nuc x)‖ + ∑ x ∈ range n, ((fun n_1 => n_1.1 * nuc n 0 / ‖n_1.2 - RR n‖) ∘ fun A => (nuc A 0, RR A)) x = ∑ x ∈ range n, ∑ x_1 ∈ range x, nuc x_1 0 * nuc x 0 / ‖ptv (nuc x_1) - ptv (nuc x)‖ + ∑ x ∈ range n, nuc x 0 * nuc n 0 / ‖ptv (nuc x) - ptv (nuc n)‖ -/ rfl

end Pf
end
noncomputable section
namespace Pf
open MeasureTheory Real Finset
open Numerics

lemma grid_find (g : ℕ → ℝ) {r : ℝ} (h : g 0 ≤ r) (n : ℕ) : g n ≤ r ∨ ∃ i < n, g i ≤ r ∧ r ≤ g (i + 1) := …  -- left out, as it's much like another proof

def wf (r : ℝ) : ℝ := ∑ t ∈ range nW, wc t * exp (-wa t * r ^ 2)
lemma wa_pos (t) : 0 < wa t := exp_pos _

lemma ee_split (H : Facts) {r : ℝ} (hr : 0 < r) : 1 / Rad k0 k1 k2 k3 r ≤ 1 / r - wf r := by
  obtain ⟨h0, h1', h2, h3, hc⟩ := H.2.1
  --> h0 : 0 < k0;  h1' : 0.25 < k1;  h2 : 0 < k2;  h3 : 0 < k3;  hc : ∀ t < nW, 0 < wc t
  have h1 : 0 < k1 := by linarith
  obtain ⟨a, b, c⟩ := H.2.2.1
  --> a : ∀ i < nE, (∑ t ∈ range nW, wc t * rexp (-wa t * egrid i ^ 2)) * (1 / (k1 + k0 * egrid i + k2 * egrid i ^ 2 + k3 * egrid i ^ 4) + egrid (i + 1)) ≤ 1 ∧ 0 ≤ egrid i
  --> b : 3 ≤ egrid nE;  c : ∑ t ∈ range nW, 2 * wc t * rexp (-wa t * egrid nE ^ 2 / 2) / wa t ≤ 1
  suffices wf r * (1 / (k1 + k0 * r + k2 * r ^ 2 + k3 * r ^ 4) + r) ≤ 1 by
    --> this : wf r * (1 / (k1 + k0 * r + k2 * r ^ 2 + k3 * r ^ 4) + r) ≤ 1
    rw [← le_div_iff₀ (by positivity)] at this
    --> this : wf r ≤ 1 / (1 / (k1 + k0 * r + k2 * r ^ 2 + k3 * r ^ 4) + r)
    rw [le_sub_comm]; refine this.trans_eq ?_; unfold Rad; field_simp; /-> ⊢ r * (k1 + k0 * r + r ^ 2 * k2 + r ^ 4 * k3) * (1 + k0 * r ^ 2 + k1 * r + r ^ 3 * k2 + r ^ 5 * k3) = (1 + r * (k1 + k0 * r + r ^ 2 * k2 + r ^ 4 * k3)) * (1 + k0 * r ^ 2 + k1 * r + r ^ 3 * k2 + r ^ 5 * k3 - 1) -/ ring
  rcases grid_find egrid (r := r) (by simp [egrid, hr.le]) nE with h | ⟨i, hi, l, u⟩
  --> h : egrid nE ≤ r
  · refine le_trans ?_ c
    --> ⊢ … ≤ ∑ t ∈ range nW, 2 * wc t * rexp (-wa t * egrid nE ^ 2 / 2) / wa t
    rw [wf, sum_mul]; refine sum_rl fun t ht => ?_
    --> t : ℕ;  ht : t < nW  ⊢ wc t * rexp (-wa t * r ^ 2) * … ≤ …
    have := hc t ht; have := wa_pos t
    --> this✝ : 0 < wc t;  this : 0 < wa t
    have : 1 / (k1 + k0 * r + k2 * r ^ 2 + k3 * r ^ 4) ≤ 4 := by
      rw [div_le_iff₀ (by positivity)]; /-> ⊢ 1 ≤ 4 * (k1 + k0 * r + k2 * r ^ 2 + k3 * r ^ 4) -/ linarith [show 0 ≤ k0 * r + k2 * r ^ 2 + k3 * r ^ 4 by positivity]
    calc _ ≤ wc t * exp (-wa t * r ^ 2) * (2 * exp (wa t * r ^ 2 / 2) / wa t) := by
          gcongr _ * ?_; trans r ^ 2; nlinarith; rw [le_div_iff₀ (wa_pos t)]; /-> ⊢ r ^ 2 * wa t ≤ 2 * rexp (wa t * r ^ 2 / 2) -/ linarith [add_one_le_exp (wa t * r ^ 2 / 2)]
      _ = 2 * wc t * exp (-wa t * r ^ 2 + wa t * r ^ 2 / 2) / wa t := by rw [exp_add]; /-> ⊢ … = 2 * wc t * (rexp (-wa t * r ^ 2) * rexp (wa t * r ^ 2 / 2)) / wa t -/ ring
      _ ≤ _ := by gcongr _ * exp ?_ / _; /-> ⊢ -wa t * r ^ 2 + wa t * r ^ 2 / 2 ≤ -wa t * egrid nE ^ 2 / 2 -/ nlinarith [pow_le_pow_left₀ (by linarith) h 2]
  --> i : ℕ;  hi : i < nE;  l : egrid i ≤ r;  u : r ≤ egrid (i + 1)
  · obtain ⟨a, p⟩ := a i hi
    --> a : (∑ t ∈ range nW, wc t * rexp (-wa t * egrid i ^ 2)) * (1 / (k1 + k0 * egrid i + k2 * egrid i ^ 2 + k3 * egrid i ^ 4) + egrid (i + 1)) ≤ 1
    --> p : 0 ≤ egrid i
    refine le_trans (mul_le_mul (sum_rl fun t ht => ?_) (by gcongr) (by positivity) (sum_nonneg fun t ht => ?_)) a
    --> t : ℕ;  ht : t < nW  ⊢ wc t * rexp (-wa t * r ^ 2) ≤ wc t * rexp (-wa t * egrid i ^ 2)
    · have := hc t ht; gcongr _ * exp ?_; /-> this : 0 < wc t  ⊢ -wa t * r ^ 2 ≤ -wa t * egrid i ^ 2 -/ nlinarith [pow_le_pow_left₀ p l 2, wa_pos t]
    --> t : ℕ;  ht : t ∈ range nW  ⊢ 0 ≤ wc t * rexp (-wa t * egrid i ^ 2)
    · have := hc t (mem_range.1 ht); /-> this : 0 < wc t -/ positivity

def ex (ς : ℝ) (q : ℕ → ℝ) (x : Space) : ℝ := exp (q 4 - q 0 * sq3 (x 0) (x 1) (x 2) + 2 * (ς * q 1 * x 0 + q 2 * x 1 + q 3 * x 2))
lemma ex_pos (ς q x) : 0 < ex ς q x := exp_pos _
def PG (ς : ℝ) (B : ℕ) (z : Space × Space) : ℝ := ex ς (qpart B) z.1 * ex ς (qpart B) z.2
lemma PG_pos (ς B z) : 0 < PG ς B z := mul_pos (ex_pos ..) (ex_pos ..)
def share (ς : ℝ) (B : ℕ) (z : Space × Space) : ℝ := PG ς B z / ∑ C ∈ range (2 * nF), PG ς C z
lemma sgn_cases (B) : sgn B = 1 ∨ sgn B = -1 := by unfold sgn; split_ifs <;> simp
lemma share_mirror (B z) : share (sgn B) (2 * (B / 2)) z = share 1 B z := by
  unfold share; congr 1
  --> ⊢ PG (sgn B) (2 * (B / 2)) z = PG 1 B z
  · rcases sgn_cases B with h | h <;> simp [PG, ex, qpart, quad, sel, h, sq3, show sgn (2 * (B / 2)) = 1 by simp [sgn]]
  --> ⊢ ∑ C ∈ range (2 * nF), PG (sgn B) C z = ∑ C ∈ range (2 * nF), PG 1 C z
  rcases sgn_cases B with h | h <;> rw [h]
  --> h : sgn B = -1  ⊢ ∑ C ∈ range (2 * nF), PG (-1) C z = ∑ C ∈ range (2 * nF), PG 1 C z
  induction nF with
  --> ⊢ ∑ C ∈ range (2 * 0), PG (-1) C z = ∑ C ∈ range (2 * 0), PG 1 C z
  | zero => rfl
  | succ n ih =>
    --> n : ℕ;  ih : ∑ C ∈ range (2 * n), PG (-1) C z = ∑ C ∈ range (2 * n), PG 1 C z
    --> ⊢ ∑ C ∈ range (2 * (n + 1)), PG (-1) C z = ∑ C ∈ range (2 * (n + 1)), PG 1 C z
    rw [mul_add_one, sum_range_add, sum_range_add, ih]; congr 1
    --> ⊢ ∑ x ∈ range 2, PG (-1) (2 * n + x) z = ∑ x ∈ range 2, PG 1 (2 * n + x) z
    simp only [sum_range_succ, sum_range_zero, zero_add]; rw [add_comm]
    --> ⊢ PG (-1) (2 * n + 1) z + PG (-1) (2 * n + 0) z = PG 1 (2 * n + 0) z + PG 1 (2 * n + 1) z
    simp [PG, ex, qpart, quad, sel, sgn, sq3, show (2 * n + 1) / 2 = n by omega]

def chi (ς : ℝ) (A a : ℕ) (x : Space) : ℝ := fnorm A a * ex ς (qprim A a) x
def Wt (ς : ℝ) (A : ℕ) (z : Space × Space) : ℝ := Rad k0 k1 k2 k3 ‖z.1 - z.2‖ / share ς (2 * A) z

lemma chi_chi {ς : ℝ} (hς : ς = 1 ∨ ς = -1) {A t B} (h : 0 < qsum A t B 0) (x) :
    chi ς A (ta t) x * chi ς A (tb t) x * ex ς (qpart B) x / ex ς (qpart (2 * A)) x =
      fq A t B 4 * nd (fq A t B 0) (pt (ς * fq A t B 1) (fq A t B 2) (fq A t B 3)) x := by
  trans fnorm A (ta t) * fnorm A (tb t) * ex ς (qsum A t B) x
  --> ⊢ … = fnorm A (ta t) * fnorm A (tb t) * ex ς (qsum A t B) x
  · trans fnorm A (ta t) * fnorm A (tb t) * (ex ς (qprim A (ta t)) x * ex ς (qprim A (tb t)) x * ex ς (qpart B) x / ex ς (qpart (2 * A)) x)
    --> ⊢ … = fnorm A (ta t) * fnorm A (tb t) * (ex ς (qprim A (ta t)) x * ex ς (qprim A (tb t)) x * ex ς (qpart B) x / ex ς (qpart (2 * A)) x)
    · unfold chi; /-> ⊢ fnorm A (ta t) * ex ς (qprim A (ta t)) x * (fnorm A (tb t) * ex ς (qprim A (tb t)) x) * ex ς (qpart B) x / ex ς (qpart (2 * A)) x = … -/ ring
    --> ⊢ fnorm A (ta t) * fnorm A (tb t) * (ex ς (qprim A (ta t)) x * ex ς (qprim A (tb t)) x * ex ς (qpart B) x / ex ς (qpart (2 * A)) x) = …
    · simp only [ex, ← exp_add, ← exp_sub, qsum]; congr 2; ring
  --> ⊢ fnorm A (ta t) * fnorm A (tb t) * ex ς (qsum A t B) x = …
  simp only [fq, nd, gs, dist_pt, n32_eq, Nat.reduceEqDiff, if_true, if_false, one_div_one_div, mul_one_div, mul_assoc]
  --> ⊢ fnorm A (ta t) * (fnorm A (tb t) * ex ς (qsum A t B) x) = fnorm A (ta t) * (fnorm A (tb t) * (rexp (qsum A t B 4 + sq3 (qsum A t B 1) (qsum A t B 2) (qsum A t B 3) / qsum A t B 0) * (p32 (π / qsum A t B 0) * (rexp (-qsum A t B 0 * sq3 (x.ofLp 0 - ς * (qsum A t B 1 / qsum A t B 0)) (x.ofLp 1 - qsum A t B 2 / qsum A t B 0) (x.ofLp 2 - qsum A t B 3 / qsum A t B 0)) / p32 (π / qsum A t B 0)))))
  generalize qsum A t B = q at *
  --> q : ℕ → ℝ;  h : 0 < q 0
  --> ⊢ fnorm A (ta t) * (fnorm A (tb t) * ex ς q x) = fnorm A (ta t) * (fnorm A (tb t) * (rexp (q 4 + sq3 (q 1) (q 2) (q 3) / q 0) * (p32 (π / q 0) * (rexp (-q 0 * sq3 (x.ofLp 0 - ς * (q 1 / q 0)) (x.ofLp 1 - q 2 / q 0) (x.ofLp 2 - q 3 / q 0)) / p32 (π / q 0)))))
  rw [mul_div_cancel₀ _ (p32_pos (by positivity)).ne', ← exp_add, ex]; congr 3
  --> ⊢ q 4 - q 0 * sq3 (x.ofLp 0) (x.ofLp 1) (x.ofLp 2) + 2 * (ς * q 1 * x.ofLp 0 + q 2 * x.ofLp 1 + q 3 * x.ofLp 2) = q 4 + sq3 (q 1) (q 2) (q 3) / q 0 + -q 0 * …
  unfold sq3; /-> ⊢ q 4 - q 0 * (x.ofLp 0 * x.ofLp 0 + x.ofLp 1 * x.ofLp 1 + x.ofLp 2 * x.ofLp 2) + … = q 4 + (q 1 * q 1 + q 2 * q 2 + q 3 * q 3) / q 0 + -q 0 * ((x.ofLp 0 - ς * (q 1 / q 0)) * (x.ofLp 0 - ς * (q 1 / q 0)) + (x.ofLp 1 - q 2 / q 0) * (x.ofLp 1 - q 2 / q 0) + (x.ofLp 2 - q 3 / q 0) * (x.ofLp 2 - q 3 / q 0)) -/ rcases hς with rfl | rfl <;> field_simp <;> ring

lemma radv_eq (t k) {s : ℝ} (h : 0 < s) : radv t s k = RA k0 t s * fa (t / s) k + RB k0 k1 k2 k3 t s := by
  obtain ⟨x, rfl⟩ : ∃ x, t = x * s := ⟨t / s, by field_simp⟩
  --> ⊢ radv (x * s) s k = RA k0 (x * s) s * fa (x * s / s) k + RB k0 k1 k2 k3 (x * s) s
  simp only [radv, RA, RB, Mo, mul_div_cancel_right₀ _ h.ne']; norm_num; ring

lemma fterm_spec (H : Facts) {ς : ℝ} (hς : ς = 1 ∨ ς = -1) {A t u B} (hA : A < nF) (ht : t < tri nN) (hu : u < tri nN) (hB : B < 2 * nF) :
    ∃ v, HasInt (fun z : Space × Space => chi ς A (ta t) z.1 * chi ς A (tb t) z.1 * (chi ς A (ta u) z.2 * chi ς A (tb u) z.2) *
      (Rad k0 k1 k2 k3 ‖z.1 - z.2‖ * PG ς B z / PG ς (2 * A) z)) v ∧ |v - fterm A t u B| ≤ 0.000000000003 * fterm A t u B + ftol := by
  obtain ⟨h0, h1', h2, h3, -⟩ := H.2.1
  --> h0 : 0 < k0;  h1' : 0.25 < k1;  h2 : 0 < k2;  h3 : 0 < k3
  have h1 : 0 < k1 := by linarith
  obtain ⟨p, w, z⟩ := H.2.2.2.1 A hA t ht B hB
  --> p : 0 < qsum A t B 0;  w : 0 ≤ fq A t B 4;  z : fsize A t B * 2 ^ fh A t B 4 ≤ 2 ^ 40
  obtain ⟨p', w', z'⟩ := H.2.2.2.1 A hA u hu B hB
  --> p' : 0 < qsum A u B 0;  w' : 0 ≤ fq A u B 4;  z' : fsize A u B * 2 ^ fh A u B 4 ≤ 2 ^ 40
  have s : 0 < fq A t B 0 := one_div_pos.2 p
  have s' : 0 < fq A u B 0 := one_div_pos.2 p'
  have I := int_Rad s s' (pt (ς * fq A t B 1) (fq A t B 2) (fq A t B 3)) (pt (ς * fq A u B 1) (fq A u B 2) (fq A u B 3)) h0.le h1.le h2.le h3.le
  rw [show ‖pt (ς * fq A t B 1) (fq A t B 2) (fq A t B 3) - pt (ς * fq A u B 1) (fq A u B 2) (fq A u B 3)‖ ^ 2 = ‖ptv (fq A t B) - ptv (fq A u B)‖ ^ 2 by
    rw [dist_pp, dist_ptv]; unfold sq3; rcases hς with rfl | rfl <;> ring] at I
  --> I : HasInt (fun z => nd (fq A t B 0) (pt (ς * fq A t B 1) (fq A t B 2) (fq A t B 3)) z.1 * nd (fq A u B 0) (pt (ς * fq A u B 1) (fq A u B 2) (fq A u B 3)) z.2 * Rad k0 k1 k2 k3 ‖z.1 - z.2‖) (RA k0 (‖ptv (fq A t B) - ptv (fq A u B)‖ ^ 2) (fq A t B 0 + fq A u B 0) * F 0 (‖ptv (fq A t B) - ptv (fq A u B)‖ ^ 2 / (fq A t B 0 + fq A u B 0)) + RB k0 k1 k2 k3 (‖ptv (fq A t B) - ptv (fq A u B)‖ ^ 2) (fq A t B 0 + fq A u B 0))
  refine ⟨_, (I.cmul (fq A t B 4 * fq A u B 4)).congr (fun z => ?_) rfl, ?_⟩
  --> z : Space × Space
  --> ⊢ … = fq A t B 4 * fq A u B 4 * (nd (fq A t B 0) (pt (ς * fq A t B 1) (fq A t B 2) (fq A t B 3)) z.1 * nd (fq A u B 0) (pt (ς * fq A u B 1) (fq A u B 2) (fq A u B 3)) z.2 * Rad k0 k1 k2 k3 ‖z.1 - z.2‖)
  · unfold PG; /-> ⊢ … * (Rad k0 k1 k2 k3 ‖z.1 - z.2‖ * (ex ς (qpart B) z.1 * ex ς (qpart B) z.2) / (ex ς (qpart (2 * A)) z.1 * ex ς (qpart (2 * A)) z.2)) = … -/ linear_combination Rad k0 k1 k2 k3 ‖z.1 - z.2‖ * congr($(chi_chi hς p z.1) * $(chi_chi hς p' z.2))
  --> ⊢ |fq A t B 4 * fq A u B 4 * (RA k0 (‖ptv (fq A t B) - ptv (fq A u B)‖ ^ 2) (fq A t B 0 + fq A u B 0) * F 0 (‖ptv (fq A t B) - ptv (fq A u B)‖ ^ 2 / (fq A t B 0 + fq A u B 0)) + RB k0 k1 k2 k3 (‖ptv (fq A t B) - ptv (fq A u B)‖ ^ 2) (fq A t B 0 + fq A u B 0)) - fterm A t u B| ≤ 3e-12 * fterm A t u B + ftol
  clear I p p'
  rw [fterm, ← dist_ptv]; unfold fsize at z z'; rw [← dist_ptv] at z z'
  --> z : fq A t B 4 * (1 + (2 * ‖ptv (fq A t B) - ptv (fpart A)‖ ^ 2 + 4 * fq A t B 0)) ^ 3 * 2 ^ fh A t B 4 ≤ 2 ^ 40
  --> z' : fq A u B 4 * (1 + (2 * ‖ptv (fq A u B) - ptv (fpart A)‖ ^ 2 + 4 * fq A u B 0)) ^ 3 * 2 ^ fh A u B 4 ≤ 2 ^ 40
  --> ⊢ (long)
  generalize fq A t B = q at *; generalize fq A u B = q' at *
  --> q : ℕ → ℝ;  w : 0 ≤ q 4
  --> z : q 4 * (1 + (2 * ‖ptv q - ptv (fpart A)‖ ^ 2 + 4 * q 0)) ^ 3 * 2 ^ fh A t B 4 ≤ 2 ^ 40
  --> s : 0 < q 0;  q' : ℕ → ℝ;  w' : 0 ≤ q' 4
  --> z' : q' 4 * (1 + (2 * ‖ptv q' - ptv (fpart A)‖ ^ 2 + 4 * q' 0)) ^ 3 * 2 ^ fh A u B 4 ≤ 2 ^ 40
  --> s' : 0 < q' 0  ⊢ (long)
  have tr : ‖ptv q - ptv q'‖ ^ 2 ≤ 2 * (‖ptv q - ptv (fpart A)‖ ^ 2 + ‖ptv q' - ptv (fpart A)‖ ^ 2) :=
    (pow_le_pow_left₀ (norm_nonneg _) (by simpa only [dist_eq_norm] using dist_triangle_right (ptv q) (ptv q') (ptv (fpart A))) 2).trans add_sq_le
  generalize ptv q - ptv q' = D at *
  --> D : Space;  tr : ‖D‖ ^ 2 ≤ 2 * (‖ptv q - ptv (fpart A)‖ ^ 2 + ‖ptv q' - ptv (fpart A)‖ ^ 2)  ⊢ (long)
  have S := add_pos s s'
  --> S : 0 < q 0 + q' 0  ⊢ (long)
  split_ifs with c
  --> c : 117 ≤ fh A t B 4 + fh A u B 4
  --> ⊢ |q 4 * q' 4 * (RA k0 (‖D‖ ^ 2) (q 0 + q' 0) * F 0 (‖D‖ ^ 2 / (q 0 + q' 0)) + RB k0 k1 k2 k3 (‖D‖ ^ 2) (q 0 + q' 0)) - 0| ≤ 3e-12 * 0 + ftol
  · have I := int_Rad1 S D k0 k1 k2 k3
    --> I : HasInt (fun x => nd (q 0 + q' 0) D x * Rad k0 k1 k2 k3 ‖x‖) (RA k0 (‖D‖ ^ 2) (q 0 + q' 0) * F 0 (‖D‖ ^ 2 / (q 0 + q' 0)) + RB k0 k1 k2 k3 (‖D‖ ^ 2) (q 0 + q' 0))
    have v0 := I.nonneg fun x => by have := nd_pos S D x; unfold Rad; /-> x : Space;  this : 0 < nd (q 0 + q' 0) D x  ⊢ 0 ≤ nd (q 0 + q' 0) D x * (‖x‖ + k0 * ‖x‖ ^ 3 + k1 * ‖x‖ ^ 2 + k2 * ‖x‖ ^ 4 + k3 * ‖x‖ ^ 6) -/ positivity
    --> v0 : 0 ≤ RA k0 (‖D‖ ^ 2) (q 0 + q' 0) * F 0 (‖D‖ ^ 2 / (q 0 + q' 0)) + RB k0 k1 k2 k3 (‖D‖ ^ 2) (q 0 + q' 0)
    have v1 := I.le (((int_nd S D).add (int_even S D 3 le_rfl)).cmul (1 + k0 + k1 + k2 + k3)) fun x => by
      --> x : Space
      --> ⊢ nd (q 0 + q' 0) D x * Rad k0 k1 k2 k3 ‖x‖ ≤ (1 + k0 + k1 + k2 + k3) * (nd (q 0 + q' 0) D x + nd (q 0 + q' 0) D x * (‖x‖ ^ 2) ^ 3)
      have b (n) (hn : n ≤ 6) : ‖x‖ ^ n ≤ 1 + ‖x‖ ^ 6 := (le_total ‖x‖ 1).elim (fun h => le_add_of_le_of_nonneg (pow_le_one₀ (norm_nonneg _) h) (by positivity))
        fun h => le_add_of_nonneg_of_le zero_le_one (pow_le_pow_right₀ h hn)
      have := nd_pos S D x
      --> this : 0 < nd (q 0 + q' 0) D x
      unfold Rad; /-> ⊢ nd (q 0 + q' 0) D x * (‖x‖ + k0 * ‖x‖ ^ 3 + k1 * ‖x‖ ^ 2 + k2 * ‖x‖ ^ 4 + k3 * ‖x‖ ^ 6) ≤ … -/ linear_combination nd (q 0 + q' 0) D x * (b 1 (by omega) + k0 * b 3 (by omega) + k1 * b 2 (by omega) + k2 * b 4 (by omega) + k3 * b 6 le_rfl)
    --> v1 : RA k0 (‖D‖ ^ 2) (q 0 + q' 0) * F 0 (‖D‖ ^ 2 / (q 0 + q' 0)) + RB k0 k1 k2 k3 (‖D‖ ^ 2) (q 0 + q' 0) ≤ (1 + k0 + k1 + k2 + k3) * (1 + Mo 3 (‖D‖ ^ 2) (q 0 + q' 0))
    have m : 1 + Mo 3 (‖D‖ ^ 2) (q 0 + q' 0) ≤ ((1 + (2 * ‖ptv q - ptv (fpart A)‖ ^ 2 + 4 * q 0)) * (1 + (2 * ‖ptv q' - ptv (fpart A)‖ ^ 2 + 4 * q' 0))) ^ 3 := by
      trans (1 + ‖D‖ ^ 2 + 4 * (q 0 + q' 0)) ^ 3
      --> ⊢ 1 + Mo 3 (‖D‖ ^ 2) (q 0 + q' 0) ≤ (1 + ‖D‖ ^ 2 + 4 * (q 0 + q' 0)) ^ 3
      · generalize q 0 + q' 0 = y at S; rw [← sub_nonneg]; simp only [Mo]; ring_nf; /-> y : ℝ;  S : 0 < y  ⊢ 0 ≤ ‖D‖ ^ 2 * 3 + ‖D‖ ^ 2 * y * 24 + ‖D‖ ^ 2 * y ^ 2 * (87 / 4) + ‖D‖ ^ 4 * 3 + ‖D‖ ^ 4 * y * (3 / 2) + y * 12 + y ^ 2 * 48 + y ^ 3 * (407 / 8) -/ positivity
      --> ⊢ (1 + ‖D‖ ^ 2 + 4 * (q 0 + q' 0)) ^ 3 ≤ …
      · gcongr ?_ ^ 3; /-> ⊢ 1 + ‖D‖ ^ 2 + 4 * (q 0 + q' 0) ≤ … * … -/ linarith [show 0 ≤ (2 * ‖ptv q - ptv (fpart A)‖ ^ 2 + 4 * q 0) * (2 * ‖ptv q' - ptv (fpart A)‖ ^ 2 + 4 * q' 0) by positivity]
    have zz := mul_le_mul z z' (by positivity) (by positivity)
    --> zz : q 4 * (1 + (2 * ‖ptv q - ptv (fpart A)‖ ^ 2 + 4 * q 0)) ^ 3 * 2 ^ fh A t B 4 * (q' 4 * (1 + (2 * ‖ptv q' - ptv (fpart A)‖ ^ 2 + 4 * q' 0)) ^ 3 * 2 ^ fh A u B 4) ≤ 2 ^ 40 * 2 ^ 40
    rw [mul_mul_mul_comm, ← pow_add] at zz
    --> zz : … * (q' 4 * …) * 2 ^ (fh A t B 4 + fh A u B 4) ≤ 2 ^ 40 * 2 ^ 40
    have := le_trans (mul_le_mul_of_nonneg_left (pow_le_pow_right₀ one_le_two c) (by positivity)) zz
    --> this : q 4 * (1 + (2 * ‖ptv q - ptv (fpart A)‖ ^ 2 + 4 * q 0)) ^ 3 * (q' 4 * (1 + (2 * ‖ptv q' - ptv (fpart A)‖ ^ 2 + 4 * q' 0)) ^ 3) * 2 ^ 117 ≤ 2 ^ 40 * 2 ^ 40
    rw [sub_zero, abs_of_nonneg (by positivity), ftol]
    --> ⊢ … ≤ 3e-12 * 0 + (1 + k0 + k1 + k2 + k3) / 2 ^ 37
    linear_combination q 4 * q' 4 * (v1 + (1 + k0 + k1 + k2 + k3) * m) + (1 + k0 + k1 + k2 + k3) / 2 ^ 117 * this
  --> c : ¬117 ≤ fh A t B 4 + fh A u B 4  ⊢ (long)
  · rw [radv_eq _ _ S]
    generalize (_ / _ : ℕ) = k
    --> k : ℕ
    --> ⊢ |q 4 * q' 4 * (RA k0 (‖D‖ ^ 2) (q 0 + q' 0) * F 0 (‖D‖ ^ 2 / (q 0 + q' 0)) + RB k0 k1 k2 k3 (‖D‖ ^ 2) (q 0 + q' 0)) - q 4 * q' 4 * (RA k0 (‖D‖ ^ 2) (q 0 + q' 0) * fa (‖D‖ ^ 2 / (q 0 + q' 0)) k + RB k0 k1 k2 k3 (‖D‖ ^ 2) (q 0 + q' 0))| ≤ 3e-12 * (q 4 * q' 4 * (RA k0 (‖D‖ ^ 2) (q 0 + q' 0) * fa (‖D‖ ^ 2 / (q 0 + q' 0)) k + RB k0 k1 k2 k3 (‖D‖ ^ 2) (q 0 + q' 0))) + ftol
    obtain ⟨a, b⟩ := abs_le.1 (fa_spec H (‖D‖ ^ 2 / (q 0 + q' 0)) k)
    --> a : -(2e-12 * F 0 (‖D‖ ^ 2 / (q 0 + q' 0))) ≤ fa (‖D‖ ^ 2 / (q 0 + q' 0)) k - F 0 (‖D‖ ^ 2 / (q 0 + q' 0))
    --> b : fa (‖D‖ ^ 2 / (q 0 + q' 0)) k - F 0 (‖D‖ ^ 2 / (q 0 + q' 0)) ≤ 2e-12 * F 0 (‖D‖ ^ 2 / (q 0 + q' 0))
    have ra : 0 ≤ q 4 * q' 4 * RA k0 (‖D‖ ^ 2) (q 0 + q' 0) := by unfold RA; /-> ⊢ 0 ≤ q 4 * q' 4 * ((2 * ‖D‖ ^ 2 + (q 0 + q' 0) + k0 * (2 * ‖D‖ ^ 2 * ‖D‖ ^ 2 + 6 * ‖D‖ ^ 2 * (q 0 + q' 0) + 3 / 2 * (q 0 + q' 0) * (q 0 + q' 0))) / √(π * (q 0 + q' 0))) -/ positivity
    have rb : 0 ≤ q 4 * q' 4 * RB k0 k1 k2 k3 (‖D‖ ^ 2) (q 0 + q' 0) := by simp only [RB, Mo]; positivity
    have : 0 ≤ ftol := by unfold ftol; /-> ⊢ 0 ≤ (1 + k0 + k1 + k2 + k3) / 2 ^ 37 -/ positivity
    have a := mul_le_mul_of_nonneg_left a ra
    --> a : q 4 * q' 4 * RA k0 (‖D‖ ^ 2) (q 0 + q' 0) * … ≤ q 4 * q' 4 * RA k0 (‖D‖ ^ 2) (q 0 + q' 0) * (fa (‖D‖ ^ 2 / (q 0 + q' 0)) k - F 0 (‖D‖ ^ 2 / (q 0 + q' 0)))
    have b := mul_le_mul_of_nonneg_left b ra
    --> b : q 4 * q' 4 * RA k0 (‖D‖ ^ 2) (q 0 + q' 0) * (fa (‖D‖ ^ 2 / (q 0 + q' 0)) k - F 0 (‖D‖ ^ 2 / (q 0 + q' 0))) ≤ q 4 * q' 4 * RA k0 (‖D‖ ^ 2) (q 0 + q' 0) * (2e-12 * F 0 (‖D‖ ^ 2 / (q 0 + q' 0)))
    have c := mul_nonneg ra (F_nonneg (‖D‖ ^ 2 / (q 0 + q' 0)))
    --> c : 0 ≤ q 4 * q' 4 * RA k0 (‖D‖ ^ 2) (q 0 + q' 0) * F 0 (‖D‖ ^ 2 / (q 0 + q' 0))
    rw [abs_le]; constructor <;> linarith only [a, b, c, rb, this]

lemma r0_spec (H : Facts) {ς : ℝ} (hς : ς = 1 ∨ ς = -1) {A a b c d} (hA : A < nF) (ha : a < nN) (hb : b < nN) (hc : c < nN) (hd : d < nN) :
    ∃ v, HasInt (fun z : Space × Space => chi ς A a z.1 * chi ς A c z.1 * (chi ς A b z.2 * chi ς A d z.2) * Wt ς A z) v ∧
      |v - r0 A (ts (ts a c) (ts b d))| ≤ 0.000000000003 * r0 A (ts (ts a c) (ts b d)) + 2 * nF * ftol := by
  have K {t u} (ht : t < tri nN) (hu : u < tri nN) : ∃ v, HasInt (fun z : Space × Space => chi ς A (ta t) z.1 * chi ς A (tb t) z.1 * (chi ς A (ta u) z.2 * chi ς A (tb u) z.2) * Wt ς A z) v ∧
      |v - ∑ B ∈ range (2 * nF), fterm A t u B| ≤ 0.000000000003 * ∑ B ∈ range (2 * nF), fterm A t u B + 2 * nF * ftol := by
    choose! v I e using fun B (hB : B ∈ range (2 * nF)) => fterm_spec H hς hA ht hu (mem_range.1 hB)
    --> v : ℕ → ℝ
    --> I : ∀ B ∈ range (2 * nF), HasInt (fun z => chi ς A (ta t) z.1 * chi ς A (tb t) z.1 * (chi ς A (ta u) z.2 * chi ς A (tb u) z.2) * (Rad k0 k1 k2 k3 ‖z.1 - z.2‖ * PG ς B z / PG ς (2 * A) z)) (v B)
    --> e : ∀ B ∈ range (2 * nF), |v B - fterm A t u B| ≤ 3e-12 * fterm A t u B + ftol
    refine ⟨_, (HasInt.sum _ I).congr (fun z => by rw [Wt, share, div_div_eq_mul_div]; push_sum) rfl, ?_⟩
    --> ⊢ |∑ i ∈ range (2 * nF), v i - ∑ B ∈ range (2 * nF), fterm A t u B| ≤ …
    rw [← sum_sub_distrib]
    --> ⊢ |∑ x ∈ range (2 * nF), (v x - fterm A t u x)| ≤ 3e-12 * ∑ B ∈ range (2 * nF), fterm A t u B + 2 * ↑nF * ftol
    exact (abs_sum_le_sum_abs _ _).trans ((sum_le_sum e).trans (by simp [sum_add_distrib, mul_sum]))
  have E (a c x) := ts_sym (fun a c => chi ς A a x * chi ς A c x) (fun _ _ => mul_comm ..) a c
  --> E : ∀ (a c : ℕ) (x : Space), chi ς A (ta (ts a c)) x * chi ς A (tb (ts a c)) x = chi ς A a x * chi ς A c x
  rw [r0]; rcases ts_cases (ts a c) (ts b d) with ⟨p, q⟩ | ⟨p, q⟩ <;> rw [p, q]
  --> p : ta (ts (ts a c) (ts b d)) = ts a c;  q : tb (ts (ts a c) (ts b d)) = ts b d
  --> ⊢ ∃ v, … ∧ |v - ∑ B ∈ range (2 * nF), fterm A (ts a c) (ts b d) B| ≤ 3e-12 * ∑ B ∈ range (2 * nF), fterm A (ts a c) (ts b d) B + 2 * ↑nF * ftol
  · simpa only [E] using K (ts_lt ha hc) (ts_lt hb hd)
  --> p : ta (ts (ts a c) (ts b d)) = ts b d;  q : tb (ts (ts a c) (ts b d)) = ts a c
  --> ⊢ ∃ v, … ∧ |v - ∑ B ∈ range (2 * nF), fterm A (ts b d) (ts a c) B| ≤ 3e-12 * ∑ B ∈ range (2 * nF), fterm A (ts b d) (ts a c) B + 2 * ↑nF * ftol
  · obtain ⟨v, I, e⟩ := K (ts_lt hb hd) (ts_lt ha hc)
    --> v : ℝ
    --> I : HasInt (fun z => chi ς A (ta (ts b d)) z.1 * chi ς A (tb (ts b d)) z.1 * (chi ς A (ta (ts a c)) z.2 * chi ς A (tb (ts a c)) z.2) * Wt ς A z) v
    --> e : |v - ∑ B ∈ range (2 * nF), fterm A (ts b d) (ts a c) B| ≤ 3e-12 * ∑ B ∈ range (2 * nF), fterm A (ts b d) (ts a c) B + 2 * ↑nF * ftol
    refine ⟨v, HasInt.congr ⟨I.1.swap, (integral_prod_swap _).trans I.2⟩ (fun z => ?_) rfl, e⟩
    --> z : Space × Space
    --> ⊢ … = ((fun z => chi ς A (ta (ts b d)) z.1 * chi ς A (tb (ts b d)) z.1 * (chi ς A (ta (ts a c)) z.2 * chi ς A (tb (ts a c)) z.2) * Wt ς A z) ∘ Prod.swap) z
    simp only [Function.comp, E, Wt, share, PG, Prod.swap, norm_sub_rev z.2]; /-> ⊢ … * (Rad k0 k1 k2 k3 ‖z.1 - z.2‖ / (ex ς (qpart (2 * A)) z.1 * ex ς (qpart (2 * A)) z.2 / ∑ C ∈ range (2 * nF), ex ς (qpart C) z.1 * ex ς (qpart C) z.2)) = chi ς A b z.2 * chi ς A d z.2 * (chi ς A a z.1 * chi ς A c z.1) * (Rad k0 k1 k2 k3 ‖z.1 - z.2‖ / (ex ς (qpart (2 * A)) z.2 * ex ς (qpart (2 * A)) z.1 / ∑ C ∈ range (2 * nF), ex ς (qpart C) z.2 * ex ς (qpart C) z.1)) -/ simp only [mul_comm]

lemma r4_eq (A p q r s) : r4 A (ts q s) (ts p r) = ∑ a ∈ range nN, ∑ b ∈ range nN, ∑ c ∈ range nN, ∑ d ∈ range nN,
    fcon A p a * fcon A q b * (fcon A r c * fcon A s d) * (r0 A (ts (ts a c) (ts b d)) + if (a, b) = (c, d) then rerr A a b else 0) := by
  have S (f : ℕ → ℕ → ℝ) (h : ∀ a b, f a b = f b a) := ts_sym (fun p r => ∑ a ∈ range nN, fcon A p a * ∑ c ∈ range nN, fcon A r c * f a c)
    fun p r => by push_sum; rw [sum_comm]; sc; rw [h]; /-> f : ℕ → ℕ → ℝ;  h : ∀ (a b : ℕ), f a b = f b a  ⊢ fcon A p i✝ * (fcon A r i✝¹ * f i✝¹ i✝) = fcon A r i✝¹ * (fcon A p i✝ * f i✝¹ i✝) -/ ring
  --> S : ∀ (f : ℕ → ℕ → ℝ), (∀ (a b : ℕ), f a b = f b a) → ∀ (a b : ℕ), ∑ a_1 ∈ range nN, fcon A (ta (ts a b)) a_1 * ∑ c ∈ range nN, fcon A (tb (ts a b)) c * f a_1 c = ∑ a_1 ∈ range nN, fcon A a a_1 * ∑ c ∈ range nN, fcon A b c * f a_1 c
  simp only [r4, r3]; rw [S (fun a c => r2 A (ts q s) (ts a c)) fun a c => by rw [ts_comm a]]
  --> ⊢ ∑ a ∈ range nN, fcon A p a * ∑ c ∈ range nN, fcon A r c * r2 A (ts q s) (ts a c) = …
  simp only [r2, r1, fun t => S (r0e A t) fun b d => by unfold r0e; rw [ts_comm b]; /-> t b d : ℕ  ⊢ (if b = d ∧ ta t = tb t then r0 A (ts t (ts d b)) + rerr A (ta t) b else r0 A (ts t (ts d b))) = if d = b ∧ ta t = tb t then r0 A (ts t (ts d b)) + rerr A (ta t) d else r0 A (ts t (ts d b)) -/ grind]
  --> ⊢ ∑ x ∈ range nN, fcon A p x * ∑ x_1 ∈ range nN, fcon A r x_1 * ∑ a ∈ range nN, fcon A q a * ∑ c ∈ range nN, fcon A s c * r0e A (ts x x_1) a c = …
  push_sum; rw [sum_mid]
  --> ⊢ ∑ a ∈ range nN, ∑ c ∈ range nN, ∑ b ∈ range nN, ∑ i ∈ range nN, fcon A p a * (fcon A r b * (fcon A q c * (fcon A s i * r0e A (ts a b) c i))) = …
  refine sum_cg fun a => sum_cg fun b => sum_cg fun c => sum_cg fun d => ?_
  --> a b c d : ℕ  ⊢ fcon A p a * (fcon A r c * (fcon A q b * (fcon A s d * r0e A (ts a c) b d))) = …
  unfold r0e; /-> ⊢ fcon A p a * (fcon A r c * (fcon A q b * (fcon A s d * if b = d ∧ ta (ts a c) = tb (ts a c) then r0 A (ts (ts a c) (ts b d)) + rerr A (ta (ts a c)) b else r0 A (ts (ts a c) (ts b d))))) = … -/ rcases ts_cases a c with ⟨p, q⟩ | ⟨p, q⟩ <;> rw [p, q] <;> grind

lemma r4_comm (A p q r s) : r4 A (ts q s) (ts p r) = r4 A (ts p r) (ts q s) := by
  have e (a b) : rerr A a b = rerr A b a := by unfold rerr; rw [sum_comm]; sc; /-> ⊢ 3e-12 * r0 A (ts (ts a i✝) (ts b i✝¹)) + ↑(2 * nF) * ftol = 3e-12 * r0 A (ts (ts b i✝¹) (ts a i✝)) + ↑(2 * nF) * ftol -/ rw [ts_comm]
  rw [r4_eq, r4_eq, sum_comm]; refine sum_cg fun a => sum_cg fun b => ?_
  --> a b : ℕ
  --> ⊢ ∑ c ∈ range nN, ∑ d ∈ range nN, fcon A p b * fcon A q a * (fcon A r c * fcon A s d) * (r0 A (ts (ts b c) (ts a d)) + if (b, a) = (c, d) then rerr A b a else 0) = ∑ c ∈ range nN, ∑ d ∈ range nN, fcon A q a * fcon A p b * (fcon A s c * fcon A r d) * (r0 A (ts (ts a c) (ts b d)) + if (a, b) = (c, d) then rerr A a b else 0)
  rw [sum_comm]; sc; rw [ts_comm, e]; simp only [Prod.mk.injEq, and_comm]; /-> ⊢ fcon A p b * fcon A q a * (fcon A r i✝ * fcon A s i✝¹) * (r0 A (ts (ts a i✝¹) (ts b i✝)) + if a = i✝¹ ∧ b = i✝ then rerr A a b else 0) = fcon A q a * fcon A p b * (fcon A s i✝¹ * fcon A r i✝) * (r0 A (ts (ts a i✝¹) (ts b i✝)) + if a = i✝¹ ∧ b = i✝ then rerr A a b else 0) -/ ring

lemma r4_spec (H : Facts) {ς : ℝ} (hς : ς = 1 ∨ ς = -1) {A} (hA : A < nF) (θ : ℕ → Sw) {ι : Type} (s : Finset ι) (c : ι → ℝ) (p q : ι → ℕ)
    (hθ : ∀ p < nI, ∀ x, θ p x = ∑ a ∈ range nN, fcon A p a * chi ς A a x) (hp : ∀ i ∈ s, p i < nI ∧ q i < nI) :
    ∃ v, HasInt (fun z : Space × Space => (∑ i ∈ s, c i * (θ (p i) z.1 * θ (q i) z.2)) ^ 2 * Wt ς A z) v ∧
      v ≤ ∑ i ∈ s, ∑ j ∈ s, c i * c j * r4 A (ts (q i) (q j)) (ts (p i) (p j)) := by
  choose! v I e using fun i (hi : i ∈ range nN ×ˢ range nN) j (hj : j ∈ range nN ×ˢ range nN) =>
    r0_spec H hς hA (mem_range.1 (mem_product.1 hi).1) (mem_range.1 (mem_product.1 hi).2) (mem_range.1 (mem_product.1 hj).1) (mem_range.1 (mem_product.1 hj).2)
  --> v : ℕ × ℕ → ℕ × ℕ → ℝ
  --> I : ∀ i ∈ range nN ×ˢ range nN, ∀ j ∈ range nN ×ˢ range nN, HasInt (fun z => chi ς A i.1 z.1 * chi ς A j.1 z.1 * (chi ς A i.2 z.2 * chi ς A j.2 z.2) * Wt ς A z) (v i j)
  --> e : ∀ i ∈ range nN ×ˢ range nN, ∀ j ∈ range nN ×ˢ range nN, |v i j - r0 A (ts (ts i.1 j.1) (ts i.2 j.2))| ≤ 3e-12 * r0 A (ts (ts i.1 j.1) (ts i.2 j.2)) + 2 * ↑nF * ftol
  obtain ⟨x, hx⟩ : ∃ x : ℕ × ℕ → ℝ, ∀ a, x a = ∑ i ∈ s, c i * (fcon A (p i) a.1 * fcon A (q i) a.2) := ⟨_, fun _ => rfl⟩
  refine ⟨_, (HasInt.sum _ fun i hi => .sum _ fun j hj => (I i hi j hj).cmul (x i * x j)).congr (fun z => ?_) rfl,
    (qf_err _ _ _ _ x e fun i j => by rw [ts_comm i.1, ts_comm i.2]).trans_eq ?_⟩
  --> z : Space × Space
  --> ⊢ … = ∑ i ∈ range nN ×ˢ range nN, ∑ i_1 ∈ range nN ×ˢ range nN, x i * x i_1 * (chi ς A i.1 z.1 * chi ς A i_1.1 z.1 * (chi ς A i.2 z.2 * chi ς A i_1.2 z.2) * Wt ς A z)
  · have : ∑ i ∈ s, c i * (θ (p i) z.1 * θ (q i) z.2) = ∑ a ∈ range nN ×ˢ range nN, x a * (chi ς A a.1 z.1 * chi ς A a.2 z.2) := by
      simp only [hx, sum_mul]; rw [sum_comm]; refine sum_congr rfl fun i hi => ?_
      --> i : ι;  hi : i ∈ s
      --> ⊢ … = ∑ x ∈ range nN ×ˢ range nN, c i * (fcon A (p i) x.1 * fcon A (q i) x.2) * (chi ς A x.1 z.1 * chi ς A x.2 z.2)
      rw [hθ _ (hp i hi).1, hθ _ (hp i hi).2, sum_mul_sum, sum_product]; push_sum; /-> ⊢ ∑ x ∈ range nN, ∑ i_1 ∈ range nN, c i * (fcon A (p i) x * chi ς A x z.1 * (fcon A (q i) i_1 * chi ς A i_1 z.2)) = ∑ x ∈ range nN, ∑ x_1 ∈ range nN, c i * (fcon A (p i) x * fcon A (q i) x_1) * (chi ς A x z.1 * chi ς A x_1 z.2) -/ scr
    rw [this, sq, sum_mul_sum]; push_sum; /-> ⊢ ∑ x_1 ∈ range nN ×ˢ range nN, ∑ i ∈ range nN ×ˢ range nN, x x_1 * (chi ς A x_1.1 z.1 * chi ς A x_1.2 z.2) * (x i * (chi ς A i.1 z.1 * chi ς A i.2 z.2)) * Wt ς A z = … -/ scr
  --> ⊢ ∑ i ∈ range nN ×ˢ range nN, ∑ j ∈ range nN ×ˢ range nN, x i * x j * r0 A (ts (ts i.1 j.1) (ts i.2 j.2)) + ∑ i ∈ range nN ×ˢ range nN, x i * x i * ∑ j ∈ range nN ×ˢ range nN, (3e-12 * r0 A (ts (ts i.1 j.1) (ts i.2 j.2)) + 2 * ↑nF * ftol) = …
  trans ∑ a ∈ range nN ×ˢ range nN, ∑ b ∈ range nN ×ˢ range nN, x a * x b * (r0 A (ts (ts a.1 b.1) (ts a.2 b.2)) + if a = b then rerr A a.1 a.2 else 0)
  --> ⊢ … = ∑ a ∈ range nN ×ˢ range nN, ∑ b ∈ range nN ×ˢ range nN, x a * x b * (r0 A (ts (ts a.1 b.1) (ts a.2 b.2)) + if a = b then rerr A a.1 a.2 else 0)
  · rw [← sum_add_distrib]; refine sum_congr rfl fun a ha => ?_
    --> a : ℕ × ℕ;  ha : a ∈ range nN ×ˢ range nN
    --> ⊢ ∑ j ∈ range nN ×ˢ range nN, x a * x j * r0 A (ts (ts a.1 j.1) (ts a.2 j.2)) + x a * x a * ∑ j ∈ range nN ×ˢ range nN, (3e-12 * r0 A (ts (ts a.1 j.1) (ts a.2 j.2)) + 2 * ↑nF * ftol) = …
    conv_rhs => simp only [mul_add, sum_add_distrib, mul_ite, mul_zero, sum_ite_eq, ha, if_true]
    --> ⊢ … = ∑ x_1 ∈ range nN ×ˢ range nN, x a * x x_1 * r0 A (ts (ts a.1 x_1.1) (ts a.2 x_1.2)) + x a * x a * rerr A a.1 a.2
    congr 2; rw [rerr, sum_product]; push_cast; /-> ⊢ ∑ x ∈ range nN, ∑ x_1 ∈ range nN, (3e-12 * r0 A (ts (ts a.1 x) (ts a.2 x_1)) + 2 * ↑nF * ftol) = ∑ x ∈ range nN, ∑ x_1 ∈ range nN, (3e-12 * r0 A (ts (ts a.1 x) (ts a.2 x_1)) + 2 * ↑nF * ftol) -/ rfl
  --> ⊢ ∑ a ∈ range nN ×ˢ range nN, ∑ b ∈ range nN ×ˢ range nN, x a * x b * (r0 A (ts (ts a.1 b.1) (ts a.2 b.2)) + if a = b then rerr A a.1 a.2 else 0) = …
  · simp only [hx, sum_mul_sum]; simp only [sum_mul]; rw [sum_22]
    --> ⊢ ∑ c_1 ∈ s, ∑ d ∈ s, ∑ a ∈ range nN ×ˢ range nN, ∑ b ∈ range nN ×ˢ range nN, c c_1 * (fcon A (p c_1) a.1 * fcon A (q c_1) a.2) * (c d * (fcon A (p d) b.1 * fcon A (q d) b.2)) * … = …
    simp only [r4_eq, sum_product, mul_sum]; scr

def pm (ξ : ℕ → ℕ → ℝ) (e t : ℕ) : ℝ := tm t * ((ξ (ta t) (tb t) + sgn e * ξ (tb t) (ta t)) / 2)
def q4 (n : ℕ) (O : ℕ → ℕ → ℕ → ℕ → ℝ) (ξ : ℕ → ℕ → ℝ) : ℝ :=
  ∑ p ∈ range n, ∑ q ∈ range n, ∑ r ∈ range n, ∑ s ∈ range n, O p q r s * (ξ p q * ξ r s)
lemma sgn0 : sgn 0 = 1 := rfl
lemma sgn1 : sgn 1 = -1 := rfl

lemma gy_comm (A c p r s q) : gy A c p r s q = gy A c s q p r := by simp only [gy, ts_comm (p * nM + r)]; push_cast; /-> ⊢ gscale A c (p * nM + r) * gscale A c (s * nM + q) * (↑(gdot A c (ts (s * nM + q) (p * nM + r))) + ↑(grank A c) * 4503599627370496 - 67108864 * (↑(gsum A c (p * nM + r)) + ↑(gsum A c (s * nM + q)))) = gscale A c (s * nM + q) * gscale A c (p * nM + r) * (↑(gdot A c (ts (s * nM + q) (p * nM + r))) + ↑(grank A c) * 4503599627370496 - 67108864 * (↑(gsum A c (s * nM + q)) + ↑(gsum A c (p * nM + r)))) -/ ring
lemma gt_comm (A p r s q) : gt A p r s q = gt A s q p r := by unfold gt; /-> ⊢ gy A 1 p r s q + gb3 A (ts p s) (ts r q) = gy A 1 s q p r + gb3 A (ts s p) (ts q r) -/ rw [gy_comm, ts_comm p, ts_comm r]
lemma go_swap (A p q r s) : go A p q r s = go A q p s r := by unfold go; /-> ⊢ (gw A p q r s + gw A q p s r) / 2 = (gw A q p s r + gw A p q r s) / 2 -/ ring
lemma go_comm (A p q r s) : go A p q r s + go A p q s r = go A r s p q + go A r s q p ∧ go A p q r s - go A p q s r = go A r s p q - go A r s q p := by
  simp only [go, gw, gy_comm A 0 r _ p, gy_comm A 0 r _ q, gy_comm A 0 s _ p, gy_comm A 0 s _ q, gt_comm A r _ p, gt_comm A r _ q, gt_comm A s _ p, gt_comm A s _ q]
  constructor <;> ring
lemma bo_eq (A e t u) : bo A e t u = (go A (ta t) (tb t) (ta u) (tb u) + sgn e * go A (ta t) (tb t) (tb u) (ta u)) / 2 :=
  ts_sym (fun t u => (go A (ta t) (tb t) (ta u) (tb u) + sgn e * go A (ta t) (tb t) (tb u) (ta u)) / 2) (fun t u => by
    --> ⊢ (go A (ta t) (tb t) (ta u) (tb u) + sgn e * go A (ta t) (tb t) (tb u) (ta u)) / 2 = (go A (ta u) (tb u) (ta t) (tb t) + sgn e * go A (ta u) (tb u) (tb t) (ta t)) / 2
    obtain ⟨a, b⟩ := go_comm A (ta t) (tb t) (ta u) (tb u)
    --> a : go A (ta t) (tb t) (ta u) (tb u) + go A (ta t) (tb t) (tb u) (ta u) = go A (ta u) (tb u) (ta t) (tb t) + go A (ta u) (tb u) (tb t) (ta t)
    --> b : go A (ta t) (tb t) (ta u) (tb u) - go A (ta t) (tb t) (tb u) (ta u) = go A (ta u) (tb u) (ta t) (tb t) - go A (ta u) (tb u) (tb t) (ta t)
    rcases sgn_cases e with h | h <;> rw [h] <;> linarith) t u

lemma ae_off : ∀ᵐ z : Space × Space, 0 < ‖z.1 - z.2‖ :=
  (Measure.ae_prod_iff_ae_ae (measurableSet_lt (by fun_prop) (by fun_prop))).2 (.of_forall fun x => by simpa only [norm_sub_rev x] using ae_ne x)

lemma frag_D (H : Facts) {B} (hB : B < 2 * nF) (θ : ℕ → Sw) (hθ : ∀ p < nI, ∀ x, θ p x = ∑ a ∈ range nN, fcon (B / 2) p a * chi (sgn B) (B / 2) a x)
    {Ψ : Two} (c : Continuous Ψ) (cs : HasCompactSupport Ψ) {t : ℝ} (It : HasInt (fun z => share 1 B z * ((1 / ‖z.1 - z.2‖ - wf ‖z.1 - z.2‖) * Ψ z ^ 2)) t) :
    q4 nM (go (B / 2)) (fun p q => xi (θ p) (θ q) Ψ) ≤ t := by
  have hA : B / 2 < nF := by omega
  simp only [← share_mirror B] at It
  --> It : HasInt (fun z => share (sgn B) (2 * (B / 2)) z * ((1 / ‖z.1 - z.2‖ - wf ‖z.1 - z.2‖) * Ψ z ^ 2)) t
  generalize B / 2 = A at *
  --> A : ℕ;  hθ : ∀ p < nI, ∀ (x : Space), (θ p) x = ∑ a ∈ range nN, fcon A p a * chi (sgn B) A a x
  --> hA : A < nF
  --> It : HasInt (fun z => share (sgn B) (2 * A) z * ((1 / ‖z.1 - z.2‖ - wf ‖z.1 - z.2‖) * Ψ z ^ 2)) t
  --> ⊢ (q4 nM (go A) fun p q => xi (θ p) (θ q) Ψ) ≤ t
  obtain ⟨h0, h1', h2, h3, -⟩ := H.2.1
  --> h0 : 0 < k0;  h1' : 0.25 < k1;  h2 : 0 < k2;  h3 : 0 < k3
  have h1 : 0 < k1 := by linarith
  have sp (z) : 0 < share (sgn B) (2 * A) z := div_pos (PG_pos ..) (sum_pos (fun _ _ => PG_pos ..) ⟨B, mem_range.2 hB⟩)
  set ξ := fun p q => xi (θ p) (θ q) Ψ with hξ
  --> ⊢ q4 nM (go A) ξ ≤ t
  have Ix (p q) : HasInt (fun z : Space × Space => θ p z.1 * θ q z.2 * Ψ z) (ξ p q) := hasInt (Continuous.integrable_of_hasCompactSupport (by fun_prop) cs.mul_left)
  have K (a b : ℕ → ℝ) : ∃ v, 0 ≤ v ∧ 2 * (dot (tri nI) a (pm ξ 0) + dot (tri nI) b (pm ξ 1)) - v ≤ t ∧
      v ≤ (qf (tri nI) (br A 0) a - ∑ i ∈ range (tri nI), 0.000000001 * (a i * a i)) + (qf (tri nI) (br A 1) b - ∑ i ∈ range (tri nI), 0.000000001 * (b i * b i)) := by
    let cc (i : ℕ × Bool) : ℝ := tm i.1 * (bif i.2 then a i.1 + b i.1 else a i.1 - b i.1) / 2
    let p (i : ℕ × Bool) := bif i.2 then ta i.1 else tb i.1
    let q (i : ℕ × Bool) := bif i.2 then tb i.1 else ta i.1
    obtain ⟨v, I, e⟩ := r4_spec H (sgn_cases B) hA θ (range (tri nI) ×ˢ univ) cc p q hθ fun ⟨i, b⟩ hi => by
      --> x✝ : ℕ × Bool;  i : ℕ;  b : Bool;  hi : (i, b) ∈ range (tri nI) ×ˢ univ
      --> ⊢ p (i, b) < nI ∧ q (i, b) < nI
      have := ta_lt.2 (mem_range.1 (mem_product.1 hi).1); have := tb_le i; /-> this✝ : ta (i, b).1 < nI;  this : tb i ≤ ta i -/ cases b <;> simp only [p, q, cond] at * <;> omega
    --> v : ℝ
    --> I : HasInt (fun z => (∑ i ∈ range (tri nI) ×ˢ univ, cc i * ((θ (p i)) z.1 * (θ (q i)) z.2)) ^ 2 * Wt (sgn B) A z) v
    --> e : v ≤ ∑ i ∈ range (tri nI) ×ˢ univ, ∑ j ∈ range (tri nI) ×ˢ univ, cc i * cc j * r4 A (ts (q i) (q j)) (ts (p i) (p j))
    refine ⟨v, I.nonneg fun z => by have := sp z; unfold Wt Rad; positivity, ?_, e.trans_eq ?_⟩
    --> ⊢ 2 * (dot (tri nI) a (pm ξ 0) + dot (tri nI) b (pm ξ 1)) - v ≤ t
    · refine le_trans (le_of_eq ?_) ((((HasInt.sum (range (tri nI) ×ˢ univ) fun i _ => (Ix (p i) (q i)).cmul (cc i)).cmul 2).sub I).le_ae It (ae_off.mono fun z hz => ?_))
      --> ⊢ … = 2 * ∑ i ∈ range (tri nI) ×ˢ univ, cc i * ξ (p i) (q i) - v
      · congr 2; simp only [dot, sum_product, Fintype.sum_bool, ← sum_add_distrib, cc, p, q, cond, pm, sgn0, sgn1]; /-> ⊢ ∑ x ∈ range (tri nI), (a x * (tm x * ((ξ (ta x) (tb x) + 1 * ξ (tb x) (ta x)) / 2)) + b x * (tm x * ((ξ (ta x) (tb x) + -1 * ξ (tb x) (ta x)) / 2))) = ∑ x ∈ range (tri nI), (tm x * (a x + b x) / 2 * ξ (ta x) (tb x) + tm x * (a x - b x) / 2 * ξ (tb x) (ta x)) -/ scr
      --> z : Space × Space;  hz : 0 < ‖z.1 - z.2‖
      --> ⊢ 2 * ∑ i ∈ range (tri nI) ×ˢ univ, cc i * ((θ (p i)) z.1 * (θ (q i)) z.2 * Ψ z) - (∑ i ∈ range (tri nI) ×ˢ univ, cc i * ((θ (p i)) z.1 * (θ (q i)) z.2)) ^ 2 * Wt (sgn B) A z ≤ share (sgn B) (2 * A) z * ((1 / ‖z.1 - z.2‖ - wf ‖z.1 - z.2‖) * Ψ z ^ 2)
      simp only [← mul_assoc (cc _) _ (Ψ z), ← sum_mul, Wt]
      --> ⊢ 2 * (… * Ψ z) - (∑ i ∈ range (tri nI) ×ˢ univ, cc i * ((θ (p i)) z.1 * (θ (q i)) z.2)) ^ 2 * (Rad k0 k1 k2 k3 ‖z.1 - z.2‖ / share (sgn B) (2 * A) z) ≤ …
      generalize ∑ i ∈ range (tri nI) ×ˢ univ, cc i * _ = g
      --> g : ℝ  ⊢ 2 * (g * Ψ z) - g ^ 2 * … ≤ …
      have R : 0 < Rad k0 k1 k2 k3 ‖z.1 - z.2‖ := by unfold Rad; /-> ⊢ 0 < ‖z.1 - z.2‖ + k0 * ‖z.1 - z.2‖ ^ 3 + k1 * ‖z.1 - z.2‖ ^ 2 + k2 * ‖z.1 - z.2‖ ^ 4 + k3 * ‖z.1 - z.2‖ ^ 6 -/ positivity
      have S := sp z
      --> S : 0 < share (sgn B) (2 * A) z
      refine le_trans ?_ (mul_le_mul_of_nonneg_left (mul_le_mul_of_nonneg_right (ee_split H hz) (sq_nonneg _)) S.le)
      --> ⊢ … ≤ share (sgn B) (2 * A) z * (1 / Rad k0 k1 k2 k3 ‖z.1 - z.2‖ * Ψ z ^ 2)
      generalize Rad k0 k1 k2 k3 _ = r at *; generalize share (sgn B) _ z = s at *
      --> r : ℝ;  R : 0 < r;  s : ℝ;  S : 0 < s  ⊢ 2 * (g * Ψ z) - g ^ 2 * (r / s) ≤ s * (1 / r * Ψ z ^ 2)
      field_simp; /-> ⊢ g * r * (2 * Ψ z * s - g * r) ≤ Ψ z ^ 2 * s ^ 2 -/ linarith [sq_nonneg (g * r - s * Ψ z)]
    --> ⊢ ∑ i ∈ range (tri nI) ×ˢ univ, ∑ j ∈ range (tri nI) ×ˢ univ, cc i * cc j * r4 A (ts (q i) (q j)) (ts (p i) (p j)) = …
    · rw [← qf_diag, ← qf_diag, ← qf_sub, ← qf_sub]
      --> ⊢ … = qf (tri nI) (fun i j => br A 0 i j - if i = j then 1e-9 else 0) a + qf (tri nI) (fun i j => br A 1 i j - if i = j then 1e-9 else 0) b
      simp only [br, add_sub_cancel_right, qf, sum_product, Fintype.sum_bool, ← sum_add_distrib, cc, p, q, cond, sgn0, sgn1]
      refine sum_cg fun t => sum_cg fun u => ?_
      --> It : HasInt (fun z => share (sgn B) (2 * A) z * ((1 / ‖z.1 - z.2‖ - wf ‖z.1 - z.2‖) * Ψ z ^ 2)) t✝
      --> t u : ℕ  ⊢ (long)
      simp only [r4_comm A (ta t) (tb t)]; ring
  obtain ⟨le, P⟩ := H.2.2.2.2.1
  --> le : nI ≤ nM
  --> P : ∀ A < nF, ∀ e < 2, psd (tri nM) fun t u => if u < t then 2 * bz A e t u else if u = t then bz A e t u else 0
  obtain ⟨k, hk⟩ := Nat.exists_eq_add_of_le (tri_mono le)
  --> k : ℕ;  hk : tri nM = tri nI + k
  have IP (e) (he : e < 2) (t) (h : ∀ a, 2 * dot (tri nI) a (pm ξ e) - qf (tri nI) (br A e) a ≤ t) : qf (tri nM) (bo A e) (pm ξ e) ≤ t := by
    rw [hk] at P ⊢
    --> P : ∀ A < nF, ∀ e < 2, psd (tri nI + k) …  ⊢ qf (tri nI + k) (bo A e) (pm ξ e) ≤ t
    refine inner_proj (br A e) _ (fun t => if e = 1 ∧ ta t = tb t then 1 else 0) _ t 0.000000001 (by norm_num) (fun i j => by simp only [bo, ts_comm i]) (fun x => ?_) h
      (fun i => by split_ifs with h <;> simp [pm, h, sgn1]) (bz A e) (fun i j => by simp only [bz, bro, bor, ← ite_and]) (P A hA e he)
    --> x : ℕ → ℝ  ⊢ ∑ i ∈ range (tri nI), 1e-9 * (x i * x i) ≤ qf (tri nI) (br A e) x
    have z (m) : qf (tri nI) m 0 = 0 := by simp [qf]
    interval_cases e
    --> he : 0 < 2;  h : ∀ (a : ℕ → ℝ), 2 * dot (tri nI) a (pm ξ 0) - qf (tri nI) (br A 0) a ≤ t
    --> ⊢ ∑ i ∈ range (tri nI), 1e-9 * (x i * x i) ≤ qf (tri nI) (br A 0) x
    · obtain ⟨v, a, -, b⟩ := K x 0; /-> v : ℝ;  a : 0 ≤ v;  b : v ≤ qf (tri nI) (br A 0) x - ∑ i ∈ range (tri nI), 1e-9 * (x i * x i) + (qf (tri nI) (br A 1) 0 - ∑ i ∈ range (tri nI), 1e-9 * (0 i * 0 i)) -/ simpa [z] using a.trans b
    --> he : 1 < 2;  h : ∀ (a : ℕ → ℝ), 2 * dot (tri nI) a (pm ξ 1) - qf (tri nI) (br A 1) a ≤ t
    --> ⊢ ∑ i ∈ range (tri nI), 1e-9 * (x i * x i) ≤ qf (tri nI) (br A 1) x
    · obtain ⟨v, a, -, b⟩ := K 0 x; /-> v : ℝ;  a : 0 ≤ v;  b : v ≤ qf (tri nI) (br A 0) 0 - ∑ i ∈ range (tri nI), 1e-9 * (0 i * 0 i) + (qf (tri nI) (br A 1) x - ∑ i ∈ range (tri nI), 1e-9 * (x i * x i)) -/ simpa [z] using a.trans b
  have := IP 0 (by omega) (t - qf (tri nM) (bo A 1) (pm ξ 1)) fun a => le_sub_comm.1 (IP 1 (by omega) _ fun b => by
    --> a b : ℕ → ℝ
    --> ⊢ 2 * dot (tri nI) b (pm ξ 1) - qf (tri nI) (br A 1) b ≤ t - (2 * dot (tri nI) a (pm ξ 0) - qf (tri nI) (br A 0) a)
    obtain ⟨v, -, p, q⟩ := K a b
    --> v : ℝ;  p : 2 * (dot (tri nI) a (pm ξ 0) + dot (tri nI) b (pm ξ 1)) - v ≤ t
    --> q : v ≤ qf (tri nI) (br A 0) a - ∑ i ∈ range (tri nI), 1e-9 * (a i * a i) + (qf (tri nI) (br A 1) b - ∑ i ∈ range (tri nI), 1e-9 * (b i * b i))
    have n (a : ℕ → ℝ) : 0 ≤ ∑ i ∈ range (tri nI), 0.000000001 * (a i * a i) := sum_nonneg fun i _ => by linarith [mul_self_nonneg (a i)]
    linarith [n a, n b])
  --> this : qf (tri nM) (bo A 0) (pm ξ 0) ≤ t - qf (tri nM) (bo A 1) (pm ξ 1)
  refine le_trans (le_of_eq ?_) (le_sub_iff_add_le.1 this)
  --> ⊢ q4 nM (go A) ξ = qf (tri nM) (bo A 0) (pm ξ 0) + qf (tri nM) (bo A 1) (pm ξ 1)
  rw [q4, sum_tri']; simp only [sum_tri' _ nM]
  --> ⊢ ∑ x ∈ range (tri nM), tm x * ((∑ t ∈ range (tri nM), tm t * ((go A (ta x) (tb x) (ta t) (tb t) * (ξ (ta x) (tb x) * ξ (ta t) (tb t)) + go A (ta x) (tb x) (tb t) (ta t) * (ξ (ta x) (tb x) * ξ (tb t) (ta t))) / 2) + ∑ t ∈ range (tri nM), tm t * ((go A (tb x) (ta x) (ta t) (tb t) * (ξ (tb x) (ta x) * ξ (ta t) (tb t)) + go A (tb x) (ta x) (tb t) (ta t) * (ξ (tb x) (ta x) * ξ (tb t) (ta t))) / 2)) / 2) = …
  simp only [qf]; push_sum; refine sum_cg fun t => sum_cg fun u => ?_
  --> It : HasInt (fun z => share (sgn B) (2 * A) z * ((1 / ‖z.1 - z.2‖ - wf ‖z.1 - z.2‖) * Ψ z ^ 2)) t✝
  --> K : ∀ (a b : ℕ → ℝ), ∃ v, 0 ≤ v ∧ … ≤ t✝ ∧ …
  --> this : qf (tri nM) (bo A 0) (pm ξ 0) ≤ t✝ - qf (tri nM) (bo A 1) (pm ξ 1);  t u : ℕ
  --> ⊢ tm t * ((tm u * ((go A (ta t) (tb t) (ta u) (tb u) * (ξ (ta t) (tb t) * ξ (ta u) (tb u)) + go A (ta t) (tb t) (tb u) (ta u) * (ξ (ta t) (tb t) * ξ (tb u) (ta u))) / 2) + tm u * ((go A (tb t) (ta t) (ta u) (tb u) * (ξ (tb t) (ta t) * ξ (ta u) (tb u)) + go A (tb t) (ta t) (tb u) (ta u) * (ξ (tb t) (ta t) * ξ (tb u) (ta u))) / 2)) / 2) = pm ξ 0 t * bo A 0 t u * pm ξ 0 u + pm ξ 1 t * bo A 1 t u * pm ξ 1 u
  simp only [bo_eq, pm, sgn0, sgn1, go_swap A (tb t) (ta t)]; ring

lemma frags_D (H : Facts) (θ : ℕ → ℕ → Sw) (hθ : ∀ B < 2 * nF, ∀ p < nI, ∀ x, θ B p x = ∑ a ∈ range nN, fcon (B / 2) p a * chi (sgn B) (B / 2) a x)
    {Ψ : Two} (c : Continuous Ψ) (cs : HasCompactSupport Ψ) :
    ∑ B ∈ range (2 * nF), q4 nM (go (B / 2)) (fun p q => xi (θ B p) (θ B q) Ψ) ≤ (∫ z, 1 / ‖z.1 - z.2‖ * Ψ z ^ 2) - ∫ z, wf ‖z.1 - z.2‖ * Ψ z ^ 2 := by
  obtain ⟨h0, h1', h2, h3, -⟩ := H.2.1
  --> h0 : 0 < k0;  h1' : 0.25 < k1;  h2 : 0 < k2;  h3 : 0 < k3
  have h1 : 0 < k1 := by linarith
  have I := (hasInt (int_ee_2 c cs)).sub (hasInt (f := fun z => wf ‖z.1 - z.2‖ * Ψ z ^ 2)
    (Continuous.integrable_of_hasCompactSupport (by unfold wf; fun_prop) (by simp only [sq]; /-> ⊢ HasCompactSupport fun z => wf ‖z.1 - z.2‖ * (Ψ z * Ψ z) -/ exact cs.mul_left.mul_left)))
  --> I : HasInt (fun x => 1 / ‖x.1 - x.2‖ * Ψ x ^ 2 - wf ‖x.1 - x.2‖ * Ψ x ^ 2) ((∫ (x : Space × Space), 1 / ‖x.1 - x.2‖ * Ψ x ^ 2) - ∫ (x : Space × Space), wf ‖x.1 - x.2‖ * Ψ x ^ 2)
  simp only [← sub_mul] at I
  --> I : HasInt (fun x => (1 / ‖x.1 - x.2‖ - wf ‖x.1 - x.2‖) * Ψ x ^ 2) …
  have J (B) (hB : B ∈ range (2 * nF)) := hasInt (I.1.bdd_mul (f := share 1 B) (c := 1) (Measurable.aestronglyMeasurable (by unfold share PG ex sq3; /-> B : ℕ;  hB : B ∈ range (2 * nF)  ⊢ (long) -/ fun_prop))
    (.of_forall fun z => by
      --> B : ℕ;  hB : B ∈ range (2 * nF);  z : Space × Space  ⊢ ‖share 1 B z‖ ≤ 1
      have p := sum_nonneg (s := range (2 * nF)) fun C _ => (PG_pos 1 C z).le
      --> p : 0 ≤ ∑ i ∈ range (2 * nF), PG 1 i z
      rw [share, norm_of_nonneg (div_nonneg (PG_pos ..).le p)]; /-> ⊢ PG 1 B z / ∑ i ∈ range (2 * nF), PG 1 i z ≤ 1 -/ exact div_le_one_of_le₀ (single_le_sum (fun C _ => (PG_pos 1 C z).le) hB) p))
  --> J : ∀ B ∈ range (2 * nF), HasInt (fun x => share 1 B x * ((1 / ‖x.1 - x.2‖ - wf ‖x.1 - x.2‖) * Ψ x ^ 2)) (∫ (x : Space × Space), share 1 B x * ((1 / ‖x.1 - x.2‖ - wf ‖x.1 - x.2‖) * Ψ x ^ 2))
  refine (sum_le_sum fun B hB => frag_D H (mem_range.1 hB) _ (hθ B (mem_range.1 hB)) c cs (J B hB)).trans ((HasInt.sum _ J).le_ae I (ae_off.mono fun z hz => ?_))
  --> z : Space × Space;  hz : 0 < ‖z.1 - z.2‖
  --> ⊢ ∑ i ∈ range (2 * nF), share 1 i z * ((1 / ‖z.1 - z.2‖ - wf ‖z.1 - z.2‖) * Ψ z ^ 2) ≤ (1 / ‖z.1 - z.2‖ - wf ‖z.1 - z.2‖) * Ψ z ^ 2
  simp only [← sum_mul, share, ← sum_div]
  --> ⊢ ((∑ C ∈ range (2 * nF), PG 1 C z) / ∑ C ∈ range (2 * nF), PG 1 C z) * … ≤ …
  exact mul_le_of_le_one_left (mul_nonneg (le_trans (by unfold Rad; positivity) (ee_split H hz)) (sq_nonneg _)) (div_self_le_one _)

end Pf
end
noncomputable section
namespace Pf
open MeasureTheory Real Finset
open Numerics

lemma gy_eq (A c p r s q) : gy A c p r s q = ∑ k ∈ range (grank A c), gl A c p r k * gl A c s q k := by
  simp only [gy, gl, gdot, gsum, ts_sym (fun i j => ∑ k ∈ range (grank A c), gint A c i k * gint A c j k) (by simp [mul_comm])]
  push_cast; rw [show (grank A c : ℝ) = ∑ k ∈ range (grank A c), 1 by simp]; push_sum; /-> ⊢ ∑ i ∈ range (grank A c), gscale A c (p * nM + r) * gscale A c (s * nM + q) * (↑(gint A c (p * nM + r) i) * ↑(gint A c (s * nM + q) i) + 1 * 4503599627370496 - 67108864 * (↑(gint A c (p * nM + r) i) + ↑(gint A c (s * nM + q) i))) = ∑ k ∈ range (grank A c), gscale A c (p * nM + r) * (↑(gint A c (p * nM + r) k) - 67108864) * (gscale A c (s * nM + q) * (↑(gint A c (s * nM + q) k) - 67108864)) -/ scr

def s4 (n : ℕ) (f : ℕ → ℕ → ℕ → ℕ → ℝ) : ℝ := ∑ p ∈ range n, ∑ r ∈ range n, ∑ s ∈ range n, ∑ q ∈ range n, f p r s q
lemma gy_sum (A c) (f : ℕ → ℕ → ℕ → ℕ → ℝ) :
    ∑ k ∈ range (grank A c), ∑ p ∈ range nM, ∑ r ∈ range nM, ∑ s ∈ range nM, ∑ q ∈ range nM, gl A c p r k * gl A c s q k * f p r s q =
      s4 nM fun p r s q => gy A c p r s q * f p r s q := by
  rw [sum_rot]; refine sum_cg fun _ => sum_cg fun _ => ?_
  --> ⊢ ∑ a ∈ range (grank A c), ∑ s ∈ range nM, ∑ q ∈ range nM, gl A c x✝¹ x✝ a * gl A c s q a * f x✝¹ x✝ s q = ∑ s ∈ range nM, ∑ q ∈ range nM, (fun p r s q => gy A c p r s q * f p r s q) x✝¹ x✝ s q
  rw [sum_rot]; /-> ⊢ ∑ b ∈ range nM, ∑ c_1 ∈ range nM, ∑ a ∈ range (grank A c), gl A c x✝¹ x✝ a * gl A c b c_1 a * f x✝¹ x✝ b c_1 = … -/ simp only [gy_eq, sum_mul]

lemma Valid.swap {S : State 42} {c p q} : Valid S c p q → Valid S c p fun Ψ => q (Ψ ∘ Prod.swap) := by
  rintro ⟨u, v, a, ⟨w, b, e⟩, h⟩
  --> u v : ℝ;  a : L1 S p u;  h : 0 ≤ c + u + v;  w : Fin 42 → Fin 42 → ℝ
  --> b : ∀ (i j : Fin 42), i ≠ j → Sl (s2 i j) (fun x => q fun z => S.ψ.f (s2 i j x z)) (w i j)
  --> e : v = ∑ i, ∑ j ∈ univ.erase i, w i j
  refine ⟨u, v, a, ⟨fun i j => w j i, fun i j n => ?_, e.trans (sum_comm' (by simp [eq_comm]))⟩, h⟩
  --> i j : Fin 42;  n : i ≠ j
  --> ⊢ Sl (s2 i j) (fun x => (fun Ψ => q (Ψ ∘ Prod.swap)) fun z => S.ψ.f (s2 i j x z)) ((fun i j => w j i) i j)
  obtain ⟨Φ, m, I, k⟩ := b j i n.symm
  --> Φ : Cfg 42 → ℝ;  m : Measurable Φ;  I : HasInt Φ (w j i)
  --> k : ∀ (x : Cfg 42), HasInt (fun y => Φ (s2 j i x y)) ((fun x => q fun z => S.ψ.f (s2 j i x z)) x)
  have E (x z) : s2 j i x z = s2 i j x z.swap := Function.update_comm n.symm ..
  refine ⟨Φ, m, I, fun x => HasInt.congr ⟨(k x).1.swap, (integral_prod_swap _).trans (k x).2⟩ (by simp [E]) (by simp only [E]; /-> x : Cfg 42  ⊢ q ((fun z => S.ψ.f (s2 i j x z)) ∘ Prod.swap) = q fun z => S.ψ.f (s2 i j x z.swap) -/ rfl)⟩
lemma xi_swap (a b Ψ) : xi a b (Ψ ∘ Prod.swap) = xi b a Ψ := by
  rw [xi, xi, Measure.volume_eq_prod, ← integral_prod_swap]; /-> ⊢ ∫ (z : Space × Space), a z.swap.1 * b z.swap.2 * (Ψ ∘ Prod.swap) z.swap ∂volume.prod volume = ∫ (z : Space × Space), b z.1 * a z.2 * Ψ z ∂volume.prod volume -/ simp [mul_comm]

lemma frag_valid (S : State 42) (B) (θ : ℕ → Sw) (hs : ∀ r q, ip (θ r) (θ q) = stt B r q) :
    Valid S (∑ k ∈ range (grank (B / 2) 0), gconst (B / 2) k * gconst (B / 2) k) (fun φ => qf nM (gf B) fun p => ip (θ p) φ)
      fun Ψ => q4 nM (go (B / 2)) fun p q => xi (θ p) (θ q) Ψ := by
  suffices h : Valid S (∑ k ∈ range (grank (B / 2) 0), gconst (B / 2) k * gconst (B / 2) k) (fun φ => qf nM (gf B) fun p => ip (θ p) φ)
      fun Ψ => q4 nM (gw (B / 2)) fun p q => xi (θ p) (θ q) Ψ by
    --> h : Valid S (∑ k ∈ range (grank (B / 2) 0), gconst (B / 2) k * gconst (B / 2) k) (fun φ => qf nM (gf B) fun p => (ip (θ p)) φ) fun Ψ => q4 nM (gw (B / 2)) fun p q => xi (θ p) (θ q) Ψ
    refine ((h.add h.swap).cmul one_half_pos.le).congr (by ring) (fun _ => by ring) fun Ψ => ?_
    --> Ψ : Space × Space → ℝ
    --> ⊢ (q4 nM (go (B / 2)) fun p q => xi (θ p) (θ q) Ψ) = 1 / 2 * ((q4 nM (gw (B / 2)) fun p q => xi (θ p) (θ q) Ψ) + q4 nM (gw (B / 2)) fun p q => xi (θ p) (θ q) (Ψ ∘ Prod.swap))
    have e1 (O) (ξ : ℕ → ℕ → ℝ) : q4 nM O ξ = q4 nM (fun p q r s => O q p s r) fun p q => ξ q p := by
      unfold q4; rw [sum_comm]; /-> ⊢ ∑ y ∈ range nM, ∑ x ∈ range nM, ∑ r ∈ range nM, ∑ s ∈ range nM, O x y r s * (ξ x y * ξ r s) = ∑ p ∈ range nM, ∑ q ∈ range nM, ∑ r ∈ range nM, ∑ s ∈ range nM, (fun p q r s => O q p s r) p q r s * ((fun p q => ξ q p) p q * (fun p q => ξ q p) r s) -/ exact sum_cg fun _ => sum_cg fun _ => sum_comm
    nth_rw 3 [e1]; simp only [xi_swap, q4, go]; push_sum; /-> ⊢ ∑ p ∈ range nM, ∑ q ∈ range nM, ∑ r ∈ range nM, ∑ s ∈ range nM, (gw (B / 2) p q r s + gw (B / 2) q p s r) / 2 * (xi (θ p) (θ q) Ψ * xi (θ r) (θ s) Ψ) = ∑ x ∈ range nM, ∑ x_1 ∈ range nM, ∑ x_2 ∈ range nM, ∑ i ∈ range nM, 1 / 2 * (gw (B / 2) x x_1 x_2 i * (xi (θ x) (θ x_1) Ψ * xi (θ x_2) (θ i) Ψ) + gw (B / 2) x_1 x i x_2 * (xi (θ x) (θ x_1) Ψ * xi (θ x_2) (θ i) Ψ)) -/ scr
  have a := Valid.sum (range (grank (B / 2) 0)) fun k _ => valid_S S (range nM ×ˢ range nM) (fun m => gl (B / 2) 0 m.1 m.2 k) (θ ·.2) (θ ·.1) (gconst (B / 2) k)
  have b := Valid.sum (range (grank (B / 2) 1)) fun k _ => valid_T S (range nM ×ˢ range nM) (fun m => gl (B / 2) 1 m.1 m.2 k) (θ ·.2) (θ ·.1)
  have c := Valid.sum (range nM) fun u _ => .sum (range nM) fun v _ => valid_T S (range nM ×ˢ range nM)
    (fun m => gdiag (B / 2) u v * gbas (B / 2) u m.1 * gbas (B / 2) v m.2) (θ ·.2) (θ ·.1)
  have d (A) (f : ℕ → ℕ → ℕ → ℕ → ℝ) : s4 nM (fun p r s q => gy A 1 p r s q * f p r s q) + ∑ u ∈ range nM, ∑ v ∈ range nM, ∑ p ∈ range nM, ∑ r ∈ range nM, ∑ s ∈ range nM, ∑ q ∈ range nM,
      gdiag A u v * gbas A u p * gbas A v r * (gdiag A u v * gbas A u s * gbas A v q) * f p r s q = s4 nM fun p r s q => gt A p r s q * f p r s q := by
    simp only [s4, gt, add_mul, sum_add_distrib]; congr 1
    --> ⊢ … = ∑ x ∈ range nM, ∑ x_1 ∈ range nM, ∑ x_2 ∈ range nM, ∑ x_3 ∈ range nM, gb3 A (ts x x_2) (ts x_1 x_3) * f x x_1 x_2 x_3
    rw [sum_22]; refine sum_cg fun p => sum_cg fun r => ?_; rw [sum_22]
    --> p r : ℕ
    --> ⊢ ∑ c ∈ range nM, ∑ d ∈ range nM, ∑ a ∈ range nM, ∑ b ∈ range nM, gdiag A a b * gbas A a p * gbas A b r * (gdiag A a b * gbas A a c * gbas A b d) * f p r c d = ∑ x ∈ range nM, ∑ x_1 ∈ range nM, gb3 A (ts p x) (ts r x_1) * f p r x x_1
    simp only [gb3, gb2, gb1, fun u => ts_sym (fun a b => gbas A u a * gbas A u b) fun _ _ => mul_comm ..]; push_sum; /-> ⊢ … = ∑ x ∈ range nM, ∑ x_1 ∈ range nM, ∑ x_2 ∈ range nM, ∑ i ∈ range nM, gbas A x_2 p * gbas A x_2 x * (gdiag A x_2 i ^ 2 * (gbas A i r * gbas A i x_1)) * f p r x x_1 -/ scr
  refine (a.add (b.add c)).congr (by simp) (fun φ => ?_) fun Ψ => ?_ <;> clear a b c
  --> φ : Sw  ⊢ (long)
  · simp only [sum_product, sum_add_distrib, gy_sum, hs]; rw [d]
    --> ⊢ (qf nM (gf B) fun p => (ip (θ p)) φ) = (s4 nM fun p r s q => gy (B / 2) 0 p r s q * (stt B r q * ((ip (θ p)) φ * (ip (θ s)) φ))) + ∑ x ∈ range (grank (B / 2) 0), 2 * gconst (B / 2) x * ∑ x_1 ∈ range nM, ∑ x_2 ∈ range nM, gl (B / 2) 0 x_1 x_2 x * ((ip (θ x_2)) φ * (ip (θ x_1)) φ) + s4 nM fun p r s q => gt (B / 2) p r s q * (3 * stt B r q * ((ip (θ p)) φ * (ip (θ s)) φ))
    unfold gf; rw [qf_add, add_right_comm]; congr 1
    --> ⊢ (qf nM (fun p s => ∑ r ∈ range nM, ∑ q ∈ range nM, gft (B / 2) p s r q * stt B r q) fun p => (ip (θ p)) φ) = … + …
    · simp only [qf, s4, gft]; push_sum; rw [sum_mid]; /-> ⊢ ∑ a ∈ range nM, ∑ c ∈ range nM, ∑ b ∈ range nM, ∑ i ∈ range nM, (ip (θ a)) φ * ((gy (B / 2) 0 a c b i + 3 * gt (B / 2) a c b i) * stt B c i) * (ip (θ b)) φ = ∑ x ∈ range nM, ∑ x_1 ∈ range nM, ∑ x_2 ∈ range nM, ∑ x_3 ∈ range nM, (gy (B / 2) 0 x x_1 x_2 x_3 * (stt B x_1 x_3 * ((ip (θ x)) φ * (ip (θ x_2)) φ)) + gt (B / 2) x x_1 x_2 x_3 * (3 * stt B x_1 x_3 * ((ip (θ x)) φ * (ip (θ x_2)) φ))) -/ scr
    --> ⊢ (qf nM (fun p s => 2 * ∑ k ∈ range (grank (B / 2) 0), gconst (B / 2) k * gl (B / 2) 0 p s k) fun p => (ip (θ p)) φ) = …
    · rw [qf]; push_sum; rw [← sum_rot]; /-> ⊢ ∑ a ∈ range (grank (B / 2) 0), ∑ b ∈ range nM, ∑ c ∈ range nM, (ip (θ b)) φ * (2 * (gconst (B / 2) a * gl (B / 2) 0 b c a)) * (ip (θ c)) φ = ∑ x ∈ range (grank (B / 2) 0), ∑ x_1 ∈ range nM, ∑ i ∈ range nM, 2 * gconst (B / 2) x * (gl (B / 2) 0 x_1 i x * ((ip (θ i)) φ * (ip (θ x_1)) φ)) -/ scr
  --> Ψ : Space × Space → ℝ  ⊢ (long)
  · simp only [sum_product, gy_sum]
    obtain ⟨ξ, h⟩ : ∃ ξ : ℕ → ℕ → ℝ, ∀ p q, xi (θ p) (θ q) Ψ = ξ p q := ⟨_, fun _ _ => rfl⟩
    simp only [h]; generalize B / 2 = A
    --> A : ℕ  ⊢ (long)
    have o1 (f) : s4 nM f = s4 nM fun p q r s => f p r s q := sum_cg fun _ => (sum_rot ..).symm
    have o2 (f) : s4 nM f = s4 nM fun p q r s => f p q s r := sum_cg fun _ => sum_mid ..
    rw [d A fun p r s q => -1 * (ξ p q * ξ r s) + -2 * (ξ p q * ξ s r), o1, o1 fun p r s q => gt A p r s q * _]
    --> ⊢ (q4 nM (gw A) fun p q => ξ p q) = (s4 nM fun p q r s => gy A 0 p r s q * (ξ p q * ξ r s)) + s4 nM fun p q r s => gt A p r s q * (-1 * (ξ p q * ξ r s) + -2 * (ξ p q * ξ s r))
    have := o2 fun p q r s => gt A p r s q * (ξ p q * ξ s r)
    --> this : (s4 nM fun p q r s => gt A p r s q * (ξ p q * ξ s r)) = s4 nM fun p q r s => gt A p s r q * (ξ p q * ξ r s)
    linear_combination (norm := skip) 2 * this
    --> ⊢ ((q4 nM (gw A) fun p q => ξ p q) + 2 * s4 nM fun p q r s => gt A p s r q * (ξ p q * ξ r s)) - ((… + …) + 2 * s4 nM fun p q r s => gt A p r s q * (ξ p q * ξ s r)) = 0
    simp only [q4, s4, gw]; push_sum
    --> ⊢ ∑ x ∈ range nM, ∑ x_1 ∈ range nM, ∑ x_2 ∈ range nM, ∑ x_3 ∈ range nM, ((gy A 0 x x_2 x_3 x_1 - gt A x x_2 x_3 x_1 - 2 * gt A x x_3 x_2 x_1) * (ξ x x_1 * ξ x_2 x_3) + 2 * (gt A x x_3 x_2 x_1 * (ξ x x_1 * ξ x_2 x_3)) - (gy A 0 x x_2 x_3 x_1 * (ξ x x_1 * ξ x_2 x_3) + gt A x x_2 x_3 x_1 * (-1 * (ξ x x_1 * ξ x_2 x_3) + -2 * (ξ x x_1 * ξ x_3 x_2)) + 2 * (gt A x x_2 x_3 x_1 * (ξ x x_1 * ξ x_3 x_2)))) = 0
    exact sum_eq_zero fun _ _ => sum_eq_zero fun _ _ => sum_eq_zero fun _ _ => sum_eq_zero fun _ _ => by ring

def KB : (ℕ → Sw) →ₗ[ℝ] (ℕ → Sw) →ₗ[ℝ] ℝ := ∑ t ∈ range nW, (wc t * p32 (π / wa t)) • ip.compl₁₂ (LinearMap.proj t) (LinearMap.proj t)
lemma KB_apply (f g) : KB f g = ∑ t ∈ range nW, wc t * p32 (π / wa t) * ip (f t) (g t) := by simp [KB]
lemma KB_comm (f g) : KB f g = KB g f := by simp only [KB_apply, ip_comm (f _)]
def feat (t : ℕ) (s : ℝ) (X : Space) : ℕ → Sw := Pi.single t (nS (s + 1 / (2 * wa t)) X)
lemma KB_feat {t} (ht : t < nW) (u) {s r : ℝ} (hs : 0 ≤ s) (hr : 0 ≤ r) (X Y) :
    KB (feat t s X) (feat u r Y) = if t = u then wc t * smear (wa t) (s + r) (‖X - Y‖ ^ 2) else 0 := by
  rw [KB_apply, sum_eq_single_of_mem t (mem_range.2 ht) fun j _ h => by simp [feat, h]]
  --> ⊢ wc t * p32 (π / wa t) * (ip (feat t s X t)) (feat u r Y t) = …
  split_ifs with h; swap; /-> h : ¬t = u  ⊢ wc t * p32 (π / wa t) * (ip (feat t s X t)) (feat u r Y t) = 0 -/ simp [feat, h]
  --> h : t = u
  --> ⊢ wc t * p32 (π / wa t) * (ip (feat t s X t)) (feat u r Y t) = wc t * smear (wa t) (s + r) (‖X - Y‖ ^ 2)
  subst h; have := wa_pos t
  --> this : 0 < wa t
  --> ⊢ wc t * p32 (π / wa t) * (ip (feat t s X t)) (feat t r Y t) = wc t * smear (wa t) (s + r) (‖X - Y‖ ^ 2)
  have a : 0 < s + 1 / (2 * wa t) := by positivity
  have b : 0 < r + 1 / (2 * wa t) := by positivity
  have := p32_pos (div_pos pi_pos this)
  --> this : 0 < p32 (π / wa t)
  simp only [feat, Pi.single_eq_same]
  --> ⊢ wc t * p32 (π / wa t) * (ip (nS (s + 1 / (2 * wa t)) X)) (nS (r + 1 / (2 * wa t)) Y) = …
  rw [ip_eq ((int_nd_nd a b X Y).congr (fun x => by rw [nS_apply a, nS_apply b]) rfl), smear_eq, nd,
    show s + 1 / (2 * wa t) + (r + 1 / (2 * wa t)) = (1 + wa t * (s + r)) / wa t by field_simp; ring, one_div_div, ← mul_comm_div π, p32_mul (by positivity)]
  --> ⊢ wc t * p32 (π / wa t) * (gs (wa t / (1 + wa t * (s + r))) Y X / (p32 (π / wa t) * p32 (1 + wa t * (s + r)))) = wc t * (gs (wa t / (1 + wa t * (s + r))) Y X / p32 (1 + wa t * (s + r)))
  field_simp

def hv : Sw := ∑ A ∈ range 15, cb' nH (fun k => hq A k * wc (ht k) / n32 (1 + wa (ht k) * hs A k)) fun k => gS (wa (ht k) / (1 + wa (ht k) * hs A k)) (RR A)

lemma kernel_ineq (H : Facts) : ∃ k : ℕ → ℝ, ∀ (x : Cfg 42) (t : ℝ) (q : ℕ → ℝ), 2 * t * ∑ i, (t * hv (x i) + ∑ a ∈ range nZ, q a * raw (ipot a) (x i)) ≤
    t * t * ∑ i, ∑ j, wf ‖x i - x j‖ + (hconst * (t * t) + ∑ a ∈ range nZ, k a * (t * q a) + ∑ a ∈ range nZ, ∑ b ∈ range nZ, kk a b * (q a * q b)) := by
  have hc := H.2.1.2.2.2.2
  --> hc : ∀ t < nW, 0 < wc t
  obtain ⟨hp, hh⟩ := H.2.2.2.2.2.2.1
  --> hp : ∀ z < nZ, ∀ j < llen (li (ipot z)), ptype (lx (li (ipot z)) j) < nW ∧ prim (lx (li (ipot z)) j) 0 = wl (ptype (lx (li (ipot z)) j))
  --> hh : ∀ A < 15, ∀ k < nH, ht k < nW ∧ 0 ≤ hs A k
  obtain ⟨D, hD⟩ : ∃ D : Space → ℕ → Sw, ∀ x, D x = ∑ t ∈ range nW, feat t 0 x := ⟨_, fun _ => rfl⟩
  obtain ⟨V, hV⟩ : ∃ V, V = ∑ A ∈ range 15, cb' nH (hq A) fun k => feat (ht k) (hs A k) (RR A) := ⟨_, rfl⟩
  obtain ⟨Z, hZ⟩ : ∃ Z : ℕ → ℕ → Sw, ∀ z, Z z = cb' (llen (li (ipot z))) (fun j => craw (ipot z) j / wc (ptype (lx (li (ipot z)) j)))
    fun j => feat (ptype (lx (li (ipot z)) j)) 0 (ptv (pc (lx (li (ipot z)) j))) := ⟨_, fun _ => rfl⟩
  have d {t} (ht : t < nW) {s} (hs : 0 ≤ s) (X x) : KB (feat t s X) (D x) = wc t * smear (wa t) s (‖x - X‖ ^ 2) := by
    simp [hD, KB_feat ht _ hs le_rfl, ht, norm_sub_rev]
  have s0 (b t) : smear b 0 t = exp (-b * t) := by simp [smear, n32]
  have DD (x y) : KB (D x) (D y) = wf ‖x - y‖ := by
    rw [hD x, LinearMap.map_sum₂]; /-> ⊢ ∑ i ∈ range nW, (KB (feat i 0 x)) (D y) = wf ‖x - y‖ -/ exact sum_rc fun t h => by rw [d h le_rfl, s0, norm_sub_rev]
  have VD (x) : KB V (D x) = hv x := by
    rw [hV, LinearMap.map_sum₂, hv, sumS]; refine sum_rc fun A a => ?_
    --> A : ℕ;  a : A < 15
    --> ⊢ (KB (cb' nH (hq A) fun k => feat (ht k) (hs A k) (RR A))) (D x) = (cb' nH (fun k => hq A k * wc (ht k) / n32 (1 + wa (ht k) * hs A k)) fun k => gS (wa (ht k) / (1 + wa (ht k) * hs A k)) (RR A)) x
    rw [bil_cb, cb_apply]; refine sum_rc fun k b => ?_
    --> k : ℕ;  b : k < nH  ⊢ hq A k * (KB (feat (ht k) (hs A k) (RR A))) (D x) = … * (gS … (RR A)) x
    obtain ⟨p, q⟩ := hh A a k b; have := wa_pos (ht k)
    --> p : ht k < nW;  q : 0 ≤ hs A k;  this : 0 < wa (ht k)
    rw [d p q, gS_apply (by positivity), smear_eq, n32_eq]; /-> ⊢ hq A k * (wc (ht k) * (gs … (RR A) x / p32 (1 + wa (ht k) * hs A k))) = hq A k * wc (ht k) / p32 (1 + wa (ht k) * hs A k) * gs (wa (ht k) / (1 + wa (ht k) * hs A k)) (RR A) x -/ ring
  have ZD (z) (hz : z < nZ) (x) : KB (Z z) (D x) = raw (ipot z) x := by
    rw [hZ, bil_cb, raw, cb_apply]; refine sum_rc fun j hj => ?_
    --> j : ℕ;  hj : j < llen (li (ipot z))
    --> ⊢ craw (ipot z) j / wc (ptype (lx (li (ipot z)) j)) * (KB (feat (ptype (lx (li (ipot z)) j)) 0 (ptv (pc (lx (li (ipot z)) j))))) (D x) = craw (ipot z) j * (GG (lx (li (ipot z)) j)) x
    obtain ⟨p, q⟩ := hp z hz j hj; have := hc _ p
    --> p : ptype (lx (li (ipot z)) j) < nW
    --> q : prim (lx (li (ipot z)) j) 0 = wl (ptype (lx (li (ipot z)) j))
    --> this : 0 < wc (ptype (lx (li (ipot z)) j))
    rw [d p le_rfl, s0, GG_apply, gs, pa, q, wa]; /-> ⊢ … * (wc (ptype (lx (li (ipot z)) j)) * rexp (-rexp (wl (ptype (lx (li (ipot z)) j))) * ‖x - ptv (pc (lx (li (ipot z)) j))‖ ^ 2)) = craw (ipot z) j * rexp (-rexp (wl (ptype (lx (li (ipot z)) j))) * ‖x - ptv (pc (lx (li (ipot z)) j))‖ ^ 2) -/ field_simp
  have VV : KB V V = hconst := by
    rw [hV, LinearMap.map_sum₂]; refine sum_rc fun A a => ?_
    --> A : ℕ;  a : A < 15
    --> ⊢ (KB (cb' nH (hq A) fun k => feat (ht k) (hs A k) (RR A))) (∑ A ∈ range 15, cb' nH (hq A) fun k => feat (ht k) (hs A k) (RR A)) = ∑ k ∈ range nH, ∑ B ∈ range 15, ∑ l ∈ range nH, hq A k * hq B l * if ht k = ht l then wc (ht k) * smear (wa (ht k)) (hs A k + hs B l) (sq3 (nuc A 1 - nuc B 1) (nuc A 2 - nuc B 2) (nuc A 3 - nuc B 3)) else 0
    rw [bil_cb]; refine sum_rc fun k b => ?_
    --> k : ℕ;  b : k < nH  ⊢ hq A k * (KB (feat (ht k) (hs A k) (RR A))) … = …
    simp only [map_sum, lin_cb, mul_sum]; refine sum_rc fun B c => sum_rc fun l e => ?_
    --> B : ℕ;  c : B < 15;  l : ℕ;  e : l < nH
    --> ⊢ hq A k * (hq B l * (KB (feat (ht k) (hs A k) (RR A))) (feat (ht l) (hs B l) (RR B))) = …
    rw [KB_feat (hh A a k b).1 _ (hh A a k b).2 (hh B c l e).2, RR, RR, dist_ptv, mul_assoc]
  have ZZ (y) (hy : y < nZ) (z) : KB (Z y) (Z z) = kk y z := by
    rw [hZ y, bil_cb]; refine sum_rc fun j hj => ?_
    --> j : ℕ;  hj : j < llen (li (ipot y))
    --> ⊢ craw (ipot y) j / wc (ptype (lx (li (ipot y)) j)) * (KB (feat (ptype (lx (li (ipot y)) j)) 0 (ptv (pc (lx (li (ipot y)) j))))) (Z z) = craw (ipot y) j * kf z (lx (li (ipot y)) j)
    obtain ⟨p, q⟩ := hp y hy j hj; have := hc _ p
    --> p : ptype (lx (li (ipot y)) j) < nW
    --> q : prim (lx (li (ipot y)) j) 0 = wl (ptype (lx (li (ipot y)) j))
    --> this : 0 < wc (ptype (lx (li (ipot y)) j))
    rw [hZ, lin_cb, kf, mul_sum, mul_sum]; refine sum_cg fun l => ?_
    --> l : ℕ
    --> ⊢ … * (craw (ipot z) l / wc (ptype (lx (li (ipot z)) l)) * … (feat (ptype (lx (li (ipot z)) l)) 0 (ptv (pc (lx (li (ipot z)) l))))) = craw (ipot y) j * (craw (ipot z) l * if ptype (lx (li (ipot y)) j) = ptype (lx (li (ipot z)) l) then rexp (-pa (lx (li (ipot y)) j) * pdist (lx (li (ipot y)) j) (lx (li (ipot z)) l)) / wc (ptype (lx (li (ipot y)) j)) else 0)
    rw [KB_feat p _ le_rfl le_rfl, add_zero, s0, dist_ptv, pdist, pa, q, wa]
    split_ifs with e
    --> e : ptype (lx (li (ipot y)) j) = ptype (lx (li (ipot z)) l)  ⊢ (long)
    · rw [← e]; field_simp
    --> e : ¬ptype (lx (li (ipot y)) j) = ptype (lx (li (ipot z)) l)
    --> ⊢ … * (… * 0) = craw (ipot y) j * (craw (ipot z) l * 0)
    · simp
  refine ⟨fun a => 2 * KB V (Z a), fun x t q => ?_⟩
  --> x : Cfg 42;  t : ℝ;  q : ℕ → ℝ
  --> ⊢ … ≤ t * t * ∑ i, ∑ j, wf ‖x i - x j‖ + (hconst * (t * t) + ∑ a ∈ range nZ, (fun a => 2 * (KB V) (Z a)) a * (t * q a) + …)
  have : 0 ≤ KB (t • ∑ i, D (x i) - (t • V + cb' nZ q Z)) (t • ∑ i, D (x i) - (t • V + cb' nZ q Z)) := by
    rw [KB_apply]; /-> ⊢ 0 ≤ ∑ t_1 ∈ range nW, wc t_1 * p32 (π / wa t_1) * (ip (… t_1)) (… t_1) -/ exact sum_nonneg fun t h => mul_nonneg (mul_pos (hc t (mem_range.1 h)) (p32_pos (div_pos pi_pos (wa_pos t)))).le (ip_nonneg _)
  have e1 : ∑ i, (t * hv (x i) + ∑ a ∈ range nZ, q a * raw (ipot a) (x i)) = KB (t • V + cb' nZ q Z) (∑ i, D (x i)) := by
    rw [map_sum]; refine sum_cg fun i => ?_
    --> i : Fin 42
    --> ⊢ t * hv (x i) + ∑ a ∈ range nZ, q a * (raw (ipot a)) (x i) = (KB (t • V + cb' nZ q Z)) (D (x i))
    simp only [map_add, map_smul, LinearMap.add_apply, LinearMap.smul_apply, smul_eq_mul, VD, bil_cb]; congr 1
    --> ⊢ ∑ a ∈ range nZ, q a * (raw (ipot a)) (x i) = ∑ k ∈ range nZ, q k * (KB (Z k)) (D (x i))
    exact sum_rc fun a h => by rw [ZD a h]
  have e2 : ∑ i, ∑ j, wf ‖x i - x j‖ = KB (∑ i, D (x i)) (∑ i, D (x i)) := by simp only [bil_sum, DD]
  have e3 : ∑ a ∈ range nZ, 2 * KB V (Z a) * (t * q a) = 2 * t * KB V (cb' nZ q Z) := by rw [lin_cb]; push_sum; /-> ⊢ ∑ a ∈ range nZ, 2 * (KB V) (Z a) * (t * q a) = ∑ i ∈ range nZ, 2 * t * (q i * (KB V) (Z i)) -/ scr
  have e4 : ∑ a ∈ range nZ, ∑ b ∈ range nZ, kk a b * (q a * q b) = KB (cb' nZ q Z) (cb' nZ q Z) := by
    rw [cb', bil_comb]; /-> ⊢ … = ∑ i ∈ range nZ, ∑ j ∈ range nZ, q i * q j * (KB (Z i)) (Z j) -/ exact sum_rc fun a h => sum_cg fun b => by rw [ZZ a h]; /-> a : ℕ;  h : a < nZ;  b : ℕ  ⊢ kk a b * (q a * q b) = q a * q b * kk a b -/ ring
  rw [e1, e2, e3, e4]
  --> ⊢ 2 * t * (KB (t • V + cb' nZ q Z)) (∑ i, D (x i)) ≤ t * t * (KB (∑ i, D (x i))) (∑ i, D (x i)) + (hconst * (t * t) + 2 * t * (KB V) (cb' nZ q Z) + (KB (cb' nZ q Z)) (cb' nZ q Z))
  generalize ∑ i, D (x i) = X at this; generalize cb' nZ q Z = Y at this
  --> X Y : ℕ → Sw;  this : 0 ≤ (KB (t • X - (t • V + Y))) (t • X - (t • V + Y))
  --> ⊢ 2 * t * (KB (t • V + Y)) X ≤ t * t * (KB X) X + (hconst * (t * t) + 2 * t * (KB V) Y + (KB Y) Y)
  simp only [map_add, map_sub, map_smul, LinearMap.add_apply, LinearMap.sub_apply, LinearMap.smul_apply, smul_eq_mul, KB_comm X V, KB_comm X Y, KB_comm Y V, VV] at this ⊢
  --> this : 0 ≤ t * (t * (KB X) X - (t * (KB V) X + (KB Y) X)) - (t * (t * (KB V) X - (t * hconst + (KB V) Y)) + (t * (KB Y) X - (t * (KB V) Y + (KB Y) Y)))
  --> ⊢ 2 * t * (t * (KB V) X + (KB Y) X) ≤ t * t * (KB X) X + (hconst * (t * t) + 2 * t * (KB V) Y + (KB Y) Y)
  linarith

lemma ip_raw (m n) : ip (raw m) (raw n) = sff m n := by rw [raw, bil_cb]; simp only [raw, lin_cb, ip_GG]; /-> ⊢ ∑ x ∈ range (llen (li m)), craw m x * ∑ x_1 ∈ range (llen (li n)), craw n x_1 * pov (lx (li m) x) (lx (li n) x_1) = sff m n -/ rfl
def PF (J j a : ℕ) : Sw := mulS (GG (lx (jl J 0) j)) (GG (lx (jl J 1) a))
def JY (J m : ℕ) : Sw := ∑ j ∈ range (llen (jl J 0)), cb' (llen (jl J 1)) (jc J j · m) (PF J j)

lemma jres_eq (J) (h : ∀ m < jn J, li (jf J m) = jl J 2) : ∑ m ∈ range (jn J), ip (JY J m - raw (jf J m)) (JY J m - raw (jf J m)) = jres J := by
  have a : ∑ m ∈ range (jn J), ip (JY J m) (JY J m) = jyy J / 2 := by
    obtain ⟨I, hI⟩ : ∃ I : ℕ → ℕ → ℕ → ℕ → ℝ, ∀ j k a b, ip (PF J j a) (PF J k b) = I j k a b := ⟨_, fun _ _ _ _ => rfl⟩
    have s1 (j k a b) : I j k a b = I k j a b := by rw [← hI, ← hI]; /-> ⊢ (ip (PF J j a)) (PF J k b) = (ip (PF J k a)) (PF J j b) -/ exact ip_eq ((has_ip _ _).congr (fun x => by simp only [PF, mulS_apply]; ring) rfl)
    have s2 (j k a b) : I j k a b = I j k b a := by rw [s1, ← hI, ← hI, ip_comm]
    have ev (t u) : I (ta t) (tb t) (ta u) (tb u) = jp J 0 t 4 * jp J 1 u 4 * ndv (jp J 0 t 0 + jp J 1 u 0) (‖ptv (jp J 0 t) - ptv (jp J 1 u)‖ ^ 2) := by
      rw [← hI]; refine ip_eq (((int_nd_nd (s := jp J 0 t 0) (t := jp J 1 u 0) (pd_pos ..) (pd_pos ..) (ptv (jp J 0 t)) (ptv (jp J 1 u))).cmul (jp J 0 t 4 * jp J 1 u 4)).congr (fun x => ?_) (by rw [ndv, nd, gs, n32_eq, neg_mul, one_div_mul_eq_div]))
      --> x : Space
      --> ⊢ (PF J (ta t) (ta u)) x * (PF J (tb t) (tb u)) x = jp J 0 t 4 * jp J 1 u 4 * (nd (jp J 0 t 0) (ptv (jp J 0 t)) x * nd (jp J 1 u 0) (ptv (jp J 1 u)) x)
      simp only [PF, mulS_apply]; rw [mul_mul_mul_comm, GG_GG, GG_GG]; /-> ⊢ pd (lx (jl J 0) (ta t)) (lx (jl J 0) (tb t)) 4 * nd (pd (lx (jl J 0) (ta t)) (lx (jl J 0) (tb t)) 0) (ptv (pd (lx (jl J 0) (ta t)) (lx (jl J 0) (tb t)))) x * (pd (lx (jl J 1) (ta u)) (lx (jl J 1) (tb u)) 4 * nd (pd (lx (jl J 1) (ta u)) (lx (jl J 1) (tb u)) 0) (ptv (pd (lx (jl J 1) (ta u)) (lx (jl J 1) (tb u)))) x) = … -/ exact mul_mul_mul_comm ..
    trans ∑ j ∈ range (llen (jl J 0)), ∑ k ∈ range (llen (jl J 0)), ∑ a ∈ range (llen (jl J 1)), ∑ b ∈ range (llen (jl J 1)), ∑ m ∈ range (jn J), jc J j a m * jc J k b m * I j k a b
    --> ⊢ … = ∑ j ∈ range (llen (jl J 0)), ∑ k ∈ range (llen (jl J 0)), ∑ a ∈ range (llen (jl J 1)), ∑ b ∈ range (llen (jl J 1)), ∑ m ∈ range (jn J), jc J j a m * jc J k b m * I j k a b
    · unfold JY; simp only [bil_sum]; simp only [cb', bil_comb, hI]; rw [sum_rot]; /-> ⊢ ∑ b ∈ range (llen (jl J 0)), ∑ c ∈ range (llen (jl J 0)), ∑ a ∈ range (jn J), ∑ x ∈ range (llen (jl J 1)), ∑ x_1 ∈ range (llen (jl J 1)), jc J b x a * jc J c x_1 a * I b c x x_1 = … -/ exact sum_cg fun _ => sum_cg fun _ => sum_rot ..
    --> ⊢ ∑ j ∈ range (llen (jl J 0)), ∑ k ∈ range (llen (jl J 0)), ∑ a ∈ range (llen (jl J 1)), ∑ b ∈ range (llen (jl J 1)), ∑ m ∈ range (jn J), jc J j a m * jc J k b m * I j k a b = jyy J / 2
    rw [sum_tri']; simp only [sum_tri' _ (llen (jl J 1))]; rw [jyy]; push_sum
    refine sum_cg fun t => sum_cg fun u => sum_cg fun m => ?_
    --> t u m : ℕ  ⊢ (long)
    simp only [s1 (tb t), s2 _ _ (tb u), ev, dist_ptv]; ring
  have b : ∑ m ∈ range (jn J), ip (JY J m) (raw (jf J m)) = ∑ j ∈ range (llen (jl J 0)), ∑ a ∈ range (llen (jl J 1)), ∑ k ∈ range (llen (jl J 2)),
      (∑ m ∈ range (jn J), jc J j a m * craw (jf J m) k) * jo J j a (lx (jl J 2) k) := by
    rw [sum_rc fun m hm => by rw [raw, h m hm]]
    --> ⊢ ∑ i ∈ range (jn J), (ip (JY J i)) (cb' (llen (jl J 2)) (craw (jf J i)) fun k => GG (lx (jl J 2) k)) = …
    simp only [JY, LinearMap.map_sum₂, bil_cb]; simp only [lin_cb, PF, ip_three]; push_sum
    --> ⊢ ∑ x ∈ range (jn J), ∑ x_1 ∈ range (llen (jl J 0)), ∑ x_2 ∈ range (llen (jl J 1)), ∑ i ∈ range (llen (jl J 2)), jc J x_1 x_2 x * (craw (jf J x) i * three (lx (jl J 0) x_1) (lx (jl J 1) x_2) (pa (lx (jl J 2) i)) (lx (jl J 2) i)) = ∑ x ∈ range (llen (jl J 0)), ∑ x_1 ∈ range (llen (jl J 1)), ∑ x_2 ∈ range (llen (jl J 2)), ∑ i ∈ range (jn J), jc J x x_1 i * craw (jf J i) x_2 * jo J x x_1 (lx (jl J 2) x_2)
    rw [sum_rot]; refine sum_cg fun j => sum_cg fun a => ?_
    --> j a : ℕ
    --> ⊢ ∑ a_1 ∈ range (jn J), ∑ i ∈ range (llen (jl J 2)), jc J j a a_1 * (craw (jf J a_1) i * three (lx (jl J 0) j) (lx (jl J 1) a) (pa (lx (jl J 2) i)) (lx (jl J 2) i)) = ∑ x ∈ range (llen (jl J 2)), ∑ i ∈ range (jn J), jc J j a i * craw (jf J i) x * jo J j a (lx (jl J 2) x)
    rw [sum_comm]; sc; /-> ⊢ jc J j a i✝ * (craw (jf J i✝) i✝¹ * three (lx (jl J 0) j) (lx (jl J 1) a) (pa (lx (jl J 2) i✝¹)) (lx (jl J 2) i✝¹)) = jc J j a i✝ * craw (jf J i✝) i✝¹ * jo J j a (lx (jl J 2) i✝¹) -/ exact (mul_assoc ..).symm
  simp only [map_sub, LinearMap.sub_apply, ip_comm (raw _) (JY _ _), sum_sub_distrib, a, b, ip_raw, jres]; ring

def QU (l : ℕ → ℝ) : ℝ := ∑ z ∈ range nZ, l (iu z) * (∑ y ∈ range nZ, muu z y * l (iu y) + 2 * l (ife z)) +
  ∑ g ∈ range nG, l (ie g) * (∑ h ∈ range nG, mee g h * l (ie h) + -2 * l (ifu g))

lemma modes_valid (H : Facts) : ∃ p : Sw → ℝ, (∀ φ, p φ ≤ QU (fun m => ip (raw m) φ) - 2 * ip hv (mulS φ φ)) ∧
    ∀ S : State 42, Valid S uconst p fun Ψ => ∫ z, wf ‖z.1 - z.2‖ * Ψ z ^ 2 := by
  obtain ⟨z0, hg⟩ := H.2.2.2.2.2.1
  --> z0 : zo 0 = 0
  --> hg : ∀ g < nG, zo (g + 1) = zo g + zn g ∧ li (ie g) = jl (2 * g + 1) 1 ∧ li (ifu g) = jl (2 * g) 2 ∧ 0 < jw (2 * g) ∧ 0 < jw (2 * g + 1) ∧ ∀ m < zn g, grp (zo g + m) = g ∧ li (ipot (zo g + m)) = jl (2 * g) 0 ∧ li (ipot (zo g + m)) = jl (2 * g + 1) 0 ∧ li (iu (zo g + m)) = jl (2 * g) 1 ∧ li (ife (zo g + m)) = jl (2 * g + 1) 2
  have P := H.2.2.2.2.2.2.2.1
  --> P : psd (nZ + nZ) fun i j => if i < nZ then if j < nZ then (if i = j then 1 else 0) - beta (ts i j) - kk i j else kk i (j - nZ) else if j < nZ then kk (i - nZ) j else beta (ts (i - nZ) (j - nZ)) - kk (i - nZ) (j - nZ)
  obtain ⟨k, hk⟩ := kernel_ineq H
  --> k : ℕ → ℝ
  --> hk : ∀ (x : Cfg 42) (t : ℝ) (q : ℕ → ℝ), 2 * t * ∑ i, (t * hv (x i) + ∑ a ∈ range nZ, q a * (raw (ipot a)) (x i)) ≤ t * t * ∑ i, ∑ j, wf ‖x i - x j‖ + (hconst * (t * t) + ∑ a ∈ range nZ, k a * (t * q a) + ∑ a ∈ range nZ, ∑ b ∈ range nZ, kk a b * (q a * q b))
  have V (S : State 42) := valid_U S nZ (fun z => raw (ie (grp z))) (fun z => raw (iu z)) (fun z => raw (ipot z)) hv kk (fun a b => beta (ts a b)) k hconst
    (∑ t ∈ range nW, wc t) (fun z => wf ‖z.1 - z.2‖) (by unfold wf; fun_prop) (by simp [wf]) (fun x y => by
      --> S : State 42;  x y : ℕ → ℝ
      --> ⊢ ∑ a ∈ range nZ, ∑ b ∈ range nZ, kk a b * ((y a - x a) * (y b - x b)) ≤ ∑ a ∈ range nZ, x a * x a + ∑ a ∈ range nZ, ∑ b ∈ range nZ, beta (ts a b) * (y a * y b - x a * x b)
      have := P fun i => if i < nZ then x i else y (i - nZ)
      --> this : 0 ≤ ∑ i ∈ range (nZ + nZ), ∑ j ∈ range (nZ + nZ), (if i < nZ then x i else y (i - nZ)) * (fun i j => if i < nZ then if j < nZ then (if i = j then 1 else 0) - beta (ts i j) - kk i j else kk i (j - nZ) else if j < nZ then kk (i - nZ) j else beta (ts (i - nZ) (j - nZ)) - kk (i - nZ) (j - nZ)) i j * if j < nZ then x j else y (j - nZ)
      have e := qf_diag nZ (fun _ => 1) x
      --> e : qf nZ (fun i j => if i = j then 1 else 0) x = ∑ i ∈ range nZ, 1 * (x i * x i)
      simp only [one_mul] at e
      --> e : qf nZ (fun i j => if i = j then 1 else 0) x = ∑ x_1 ∈ range nZ, x x_1 * x x_1
      rw [← sub_nonneg, ← e, qf]; refine this.trans_eq ?_
      simp only [sum_range_add]; push_sum; refine sum_rc fun i a => sum_rc fun j b => ?_
      --> i : ℕ;  a : i < nZ;  j : ℕ;  b : j < nZ  ⊢ (long)
      simp only [a, b, if_true, add_lt_iff_neg_left, Nat.not_lt_zero, if_false, Nat.add_sub_cancel_left]; ring) hk
  have R (S : State 42) (J) (h : 0 < jw J) := (Valid.sum (range (jn J)) fun m _ => valid_pauli S (JY J m - raw (jf J m))).cmul (inv_pos.2 h).le
  --> R : ∀ (S : State 42) (J : ℕ), 0 < jw J → Valid S ((jw J)⁻¹ * ∑ i ∈ range (jn J), 2 * (ip (JY J i - raw (jf J i))) (JY J i - raw (jf J i))) (fun x => (jw J)⁻¹ * ∑ i ∈ range (jn J), -1 * ((ip (JY J i - raw (jf J i))) x * (ip (JY J i - raw (jf J i))) x)) fun x => (jw J)⁻¹ * ∑ i ∈ range (jn J), 0
  have d1 (g) : (2 * g + 1) / 2 = g := by omega
  have n0 (g) : jn (2 * g) = 1 := by simp [jn]
  have n1 (g) : jn (2 * g + 1) = zn g := by simp [jn, d1]
  have f0 (g m) : jf (2 * g) m = ifu g := by simp [jf]
  have f1 (g m) : jf (2 * g + 1) m = ife (zo g + m) := by simp [jf, d1]
  refine ⟨_, ?_, fun S => ((V S).add (Valid.sum (range nG) fun g h => (R S (2 * g) (hg g (mem_range.1 h)).2.2.2.1).add
    (R S (2 * g + 1) (hg g (mem_range.1 h)).2.2.2.2.1))).congr ?_ (fun _ => rfl) (by simp)⟩ <;> clear V R hk P
  swap
  --> S : State 42
  --> ⊢ uconst = ↑42 * ∑ t ∈ range nW, wc t + hconst + ∑ i ∈ range nG, ((jw (2 * i))⁻¹ * ∑ i_1 ∈ range (jn (2 * i)), 2 * (ip (JY (2 * i) i_1 - raw (jf (2 * i) i_1))) (JY (2 * i) i_1 - raw (jf (2 * i) i_1)) + (jw (2 * i + 1))⁻¹ * ∑ i_1 ∈ range (jn (2 * i + 1)), 2 * (ip (JY (2 * i + 1) i_1 - raw (jf (2 * i + 1) i_1))) (JY (2 * i + 1) i_1 - raw (jf (2 * i + 1) i_1)))
  · rw [uconst]; congr 1; refine sum_rc fun g h => ?_
    --> g : ℕ;  h : g < nG
    --> ⊢ 2 * jres (2 * g) / jw (2 * g) + 2 * jres (2 * g + 1) / jw (2 * g + 1) = (jw (2 * g))⁻¹ * ∑ i ∈ range (jn (2 * g)), 2 * (ip (JY (2 * g) i - raw (jf (2 * g) i))) (JY (2 * g) i - raw (jf (2 * g) i)) + (jw (2 * g + 1))⁻¹ * ∑ i ∈ range (jn (2 * g + 1)), 2 * (ip (JY (2 * g + 1) i - raw (jf (2 * g + 1) i))) (JY (2 * g + 1) i - raw (jf (2 * g + 1) i))
    obtain ⟨-, -, a, -, -, b⟩ := hg g h
    --> a : li (ifu g) = jl (2 * g) 2
    --> b : ∀ m < zn g, grp (zo g + m) = g ∧ li (ipot (zo g + m)) = jl (2 * g) 0 ∧ li (ipot (zo g + m)) = jl (2 * g + 1) 0 ∧ li (iu (zo g + m)) = jl (2 * g) 1 ∧ li (ife (zo g + m)) = jl (2 * g + 1) 2
    rw [← mul_sum, ← mul_sum, jres_eq _ fun m _ => by rw [f0, a], jres_eq _ fun m hm => by rw [f1, (b m (n1 g ▸ hm)).2.2.2.2]]; /-> ⊢ … = (jw (2 * g))⁻¹ * (2 * jres (2 * g)) + (jw (2 * g + 1))⁻¹ * (2 * jres (2 * g + 1)) -/ ring
  intro φ
  --> φ : Sw  ⊢ (long)
  have so (f : ℕ → ℝ) : ∑ z ∈ range nZ, f z = _ := sum_off z0 f fun g h => (hg g h).1
  --> so : ∀ (f : ℕ → ℝ), ∑ z ∈ range nZ, f z = ∑ g ∈ range nG, ∑ m ∈ range (zn g), f (zo g + m)  ⊢ (long)
  have am {w : ℝ} (h : 0 < w) (a r : ℝ) : w⁻¹ * (-1 * (r * r)) ≤ w * (a * a) + 2 * a * r := by field_simp; /-> ⊢ -r ^ 2 ≤ w * a * (w * a + r * 2) -/ linarith [sq_nonneg (w * a + r)]
  obtain ⟨l, hl⟩ : ∃ l : ℕ → ℝ, ∀ m, ip (raw m) φ = l m := ⟨_, fun _ => rfl⟩
  have E1 : ∑ z ∈ range nZ, l (iu z) * (∑ y ∈ range nZ, muu z y * l (iu y) + 2 * l (ife z)) = ∑ z ∈ range nZ, 2 * sff (ie (grp z)) (ie (grp z)) * (l (iu z) * l (iu z)) -
      ∑ a ∈ range nZ, ∑ b ∈ range nZ, beta (ts a b) * (sff (ie (grp a)) (ie (grp b)) * (l (iu a) * l (iu b))) + ∑ z ∈ range nZ, l (iu z) * (jw (2 * grp z + 1) * l (iu z) + 2 * l (ife z)) := by
    rw [← sum_sub_distrib, ← sum_add_distrib]; refine sum_rc fun z h => ?_
    --> z : ℕ;  h : z < nZ
    --> ⊢ … = … - ∑ b ∈ range nZ, beta (ts z b) * (sff (ie (grp z)) (ie (grp b)) * (l (iu z) * l (iu b))) + …
    simp only [muu, see, sub_mul, sum_sub_distrib, ite_mul, zero_mul, sum_ite_eq, mem_range, h, if_true, mul_assoc, mul_left_comm _ (l (iu z)), ← mul_sum]; /-> ⊢ l (iu z) * ((2 * sff (ie (grp z)) (ie (grp z)) + jw (2 * grp z + 1)) * l (iu z) - ∑ x ∈ range nZ, beta (ts z x) * (sff (ie (grp z)) (ie (grp x)) * l (iu x)) + 2 * l (ife z)) = l (iu z) * (2 * (sff (ie (grp z)) (ie (grp z)) * l (iu z))) - l (iu z) * ∑ i ∈ range nZ, beta (ts z i) * (sff (ie (grp z)) (ie (grp i)) * l (iu i)) + … -/ ring
  have E2 : ∑ g ∈ range nG, l (ie g) * (∑ h ∈ range nG, mee g h * l (ie h) + -2 * l (ifu g)) =
      ∑ a ∈ range nZ, ∑ b ∈ range nZ, beta (ts a b) * (sff (iu a) (iu b) * (l (ie (grp a)) * l (ie (grp b)))) + ∑ g ∈ range nG, l (ie g) * (jw (2 * g) * l (ie g) - 2 * l (ifu g)) := by
    simp only [so]; rw [← sum_add_distrib]; refine sum_rc fun g a => ?_
    --> g : ℕ;  a : g < nG
    --> ⊢ … = ∑ m ∈ range (zn g), ∑ g_1 ∈ range nG, ∑ m_1 ∈ range (zn g_1), beta (ts (zo g + m) (zo g_1 + m_1)) * (sff (iu (zo g + m)) (iu (zo g_1 + m_1)) * (l (ie (grp (zo g + m))) * l (ie (grp (zo g_1 + m_1))))) + …
    rw [sum_comm]
    --> ⊢ … = ∑ y ∈ range nG, ∑ x ∈ range (zn g), ∑ m ∈ range (zn y), beta (ts (zo g + x) (zo y + m)) * (sff (iu (zo g + x)) (iu (zo y + m)) * (l (ie (grp (zo g + x))) * l (ie (grp (zo y + m))))) + …
    simp only [mee, add_mul, sum_add_distrib, ite_mul, zero_mul, sum_ite_eq, mem_range, a, if_true]
    --> ⊢ l (ie g) * (jw (2 * g) * l (ie g) + ∑ x ∈ range nG, (∑ m ∈ range (zn g), ∑ n ∈ range (zn x), beta (ts (zo g + m) (zo x + n)) * szz (zo g + m) (zo x + n)) * l (ie x) + -2 * l (ifu g)) = …
    rw [show ∀ x y z w : ℝ, x * (y + z + -2 * w) = x * z + x * (y - 2 * w) by intros; ring]; congr 1
    --> ⊢ l (ie g) * … = …
    push_sum; refine sum_rc fun h b => sum_rc fun m c => sum_rc fun n d => ?_
    --> h : ℕ;  b : h < nG;  m : ℕ;  c : m < zn g;  n : ℕ;  d : n < zn h
    --> ⊢ l (ie g) * (beta (ts (zo g + m) (zo h + n)) * szz (zo g + m) (zo h + n) * l (ie h)) = beta (ts (zo g + m) (zo h + n)) * (sff (iu (zo g + m)) (iu (zo h + n)) * (l (ie (grp (zo g + m))) * l (ie (grp (zo h + n)))))
    rw [((hg g a).2.2.2.2.2 m c).1, ((hg h b).2.2.2.2.2 n d).1, show szz (zo g + m) (zo h + n) = sff (iu (zo g + m)) (iu (zo h + n)) from rfl]; /-> ⊢ l (ie g) * (beta (ts (zo g + m) (zo h + n)) * sff (iu (zo g + m)) (iu (zo h + n)) * l (ie h)) = beta (ts (zo g + m) (zo h + n)) * (sff (iu (zo g + m)) (iu (zo h + n)) * (l (ie g) * l (ie h))) -/ ring
  have E3 : ∑ g ∈ range nG, ((jw (2 * g))⁻¹ * ∑ m ∈ range (jn (2 * g)), -1 * (ip (JY (2 * g) m - raw (jf (2 * g) m)) φ * ip (JY (2 * g) m - raw (jf (2 * g) m)) φ) +
      (jw (2 * g + 1))⁻¹ * ∑ m ∈ range (jn (2 * g + 1)), -1 * (ip (JY (2 * g + 1) m - raw (jf (2 * g + 1) m)) φ * ip (JY (2 * g + 1) m - raw (jf (2 * g + 1) m)) φ)) ≤
      2 * ∑ a ∈ range nZ, (ip (mulS (raw (ipot a)) (raw (iu a))) φ * l (ie (grp a)) - ip (mulS (raw (ipot a)) (raw (ie (grp a)))) φ * l (iu a)) +
      ∑ z ∈ range nZ, l (iu z) * (jw (2 * grp z + 1) * l (iu z) + 2 * l (ife z)) + ∑ g ∈ range nG, l (ie g) * (jw (2 * g) * l (ie g) - 2 * l (ifu g)) := by
    rw [mul_sum, ← sum_add_distrib, so, ← sum_add_distrib]; refine sum_rl fun g h => ?_
    --> g : ℕ;  h : g < nG
    --> ⊢ … + … ≤ ∑ m ∈ range (zn g), (2 * ((ip (mulS (raw (ipot (zo g + m))) (raw (iu (zo g + m))))) φ * l (ie (grp (zo g + m))) - (ip (mulS (raw (ipot (zo g + m))) (raw (ie (grp (zo g + m)))))) φ * l (iu (zo g + m))) + l (iu (zo g + m)) * (jw (2 * grp (zo g + m) + 1) * l (iu (zo g + m)) + 2 * l (ife (zo g + m)))) + …
    obtain ⟨-, a, -, w0, w1, b⟩ := hg g h
    --> a : li (ie g) = jl (2 * g + 1) 1;  w0 : 0 < jw (2 * g);  w1 : 0 < jw (2 * g + 1)
    --> b : ∀ m < zn g, grp (zo g + m) = g ∧ li (ipot (zo g + m)) = jl (2 * g) 0 ∧ li (ipot (zo g + m)) = jl (2 * g + 1) 0 ∧ li (iu (zo g + m)) = jl (2 * g) 1 ∧ li (ife (zo g + m)) = jl (2 * g + 1) 2
    have y0 : JY (2 * g) 0 = ∑ m ∈ range (zn g), mulS (raw (ipot (zo g + m))) (raw (iu (zo g + m))) := by
      ext x; simp only [JY, sumS, cb_apply, PF, mulS_apply, jc, Nat.mul_mod_right, if_true, Nat.mul_div_cancel_left _ zero_lt_two, sum_mul]
      --> x : Space
      --> ⊢ ∑ x_1 ∈ range (llen (jl (2 * g) 0)), ∑ k ∈ range (llen (jl (2 * g) 1)), ∑ i ∈ range (zn g), craw (ipot (zo g + i)) x_1 * craw (iu (zo g + i)) k * ((GG (lx (jl (2 * g) 0) x_1)) x * (GG (lx (jl (2 * g) 1) k)) x) = ∑ i ∈ range (zn g), (raw (ipot (zo g + i))) x * (raw (iu (zo g + i))) x
      rw [← sum_rot]; refine sum_rc fun m c => ?_
      --> m : ℕ;  c : m < zn g
      --> ⊢ ∑ b ∈ range (llen (jl (2 * g) 0)), ∑ c ∈ range (llen (jl (2 * g) 1)), craw (ipot (zo g + m)) b * craw (iu (zo g + m)) c * ((GG (lx (jl (2 * g) 0) b)) x * (GG (lx (jl (2 * g) 1) c)) x) = (raw (ipot (zo g + m))) x * (raw (iu (zo g + m))) x
      rw [raw, raw, cb_apply, cb_apply, sum_mul_sum, (b m c).2.1, (b m c).2.2.2.1]; /-> ⊢ … = ∑ i ∈ range (llen (jl (2 * g) 0)), ∑ j ∈ range (llen (jl (2 * g) 1)), craw (ipot (zo g + m)) i * (GG (lx (jl (2 * g) 0) i)) x * (craw (iu (zo g + m)) j * (GG (lx (jl (2 * g) 1) j)) x) -/ scr
    have y1 (m) (c : m < zn g) : JY (2 * g + 1) m = mulS (raw (ipot (zo g + m))) (raw (ie g)) := by
      ext x; simp only [JY, sumS, cb_apply, PF, mulS_apply, jc, d1, show (2 * g + 1) % 2 ≠ 0 by omega, if_false]
      --> x : Space
      --> ⊢ ∑ i ∈ range (llen (jl (2 * g + 1) 0)), ∑ k ∈ range (llen (jl (2 * g + 1) 1)), craw (ipot (zo g + m)) i * craw (ie g) k * ((GG (lx (jl (2 * g + 1) 0) i)) x * (GG (lx (jl (2 * g + 1) 1) k)) x) = (raw (ipot (zo g + m))) x * (raw (ie g)) x
      rw [raw, raw, cb_apply, cb_apply, sum_mul_sum, (b m c).2.2.1, a]; /-> ⊢ … = ∑ i ∈ range (llen (jl (2 * g + 1) 0)), ∑ j ∈ range (llen (jl (2 * g + 1) 1)), craw (ipot (zo g + m)) i * (GG (lx (jl (2 * g + 1) 0) i)) x * (craw (ie g) j * (GG (lx (jl (2 * g + 1) 1) j)) x) -/ scr
    rw [n0, n1, sum_range_one, mul_sum]
    --> ⊢ (jw (2 * g))⁻¹ * (-1 * ((ip (JY (2 * g) 0 - raw (jf (2 * g) 0))) φ * (ip (JY (2 * g) 0 - raw (jf (2 * g) 0))) φ)) + ∑ i ∈ range (zn g), (jw (2 * g + 1))⁻¹ * (-1 * ((ip (JY (2 * g + 1) i - raw (jf (2 * g + 1) i))) φ * (ip (JY (2 * g + 1) i - raw (jf (2 * g + 1) i))) φ)) ≤ …
    refine (add_le_add (am w0 (l (ie g)) _) (sum_le_sum fun m _ => am w1 (-l (iu (zo g + m))) _)).trans_eq ?_
    --> ⊢ jw (2 * g) * (l (ie g) * l (ie g)) + 2 * l (ie g) * … + ∑ i ∈ range (zn g), (jw (2 * g + 1) * (-l (iu (zo g + i)) * -l (iu (zo g + i))) + 2 * -l (iu (zo g + i)) * …) = …
    simp only [map_sub, LinearMap.sub_apply, hl, f0, f1, y0, LinearMap.map_sum₂]
    --> ⊢ jw (2 * g) * (l (ie g) * l (ie g)) + 2 * l (ie g) * (∑ i ∈ range (zn g), (ip (mulS (raw (ipot (zo g + i))) (raw (iu (zo g + i))))) φ - l (ifu g)) + ∑ x ∈ range (zn g), (jw (2 * g + 1) * (-l (iu (zo g + x)) * -l (iu (zo g + x))) + 2 * -l (iu (zo g + x)) * ((ip (JY (2 * g + 1) x)) φ - l (ife (zo g + x)))) = …
    rw [show ∀ w e s t r : ℝ, w * (e * e) + 2 * e * (s - t) + r = (2 * e * s + r) + e * (w * e - 2 * t) by intros; ring]; congr 1
    --> ⊢ 2 * l (ie g) * … + … = …
    push_sum; /-> ⊢ ∑ x ∈ range (zn g), (2 * l (ie g) * (ip (mulS (raw (ipot (zo g + x))) (raw (iu (zo g + x))))) φ + …) = … -/ exact sum_rc fun m c => by rw [y1 m c, (b m c).1]; ring
  simp only [hl, ip_raw, QU, E1, E2, mul_sub (beta _), sum_sub_distrib] at E3 ⊢
  --> E3 : … ≤ 2 * (∑ x ∈ range nZ, (ip (mulS (raw (ipot x)) (raw (iu x)))) φ * l (ie (grp x)) - ∑ x ∈ range nZ, (ip (mulS (raw (ipot x)) (raw (ie (grp x))))) φ * l (iu x)) + … + …
  --> ⊢ (long)
  linarith

end Pf
end
noncomputable section
namespace Pf
open MeasureTheory Real Finset
open Numerics

lemma rlow_le (A) {s h d : ℝ} (hs : 0 < s) (d0 : 0 ≤ d) (d1 : d ≤ h) (e : 0 ≤ veta A) (z : 0 ≤ nuc A 0) (a : ∀ k < nH + vn A, 0 ≤ ra A k) :
    rlow A s h d ≤ vdel A + veta A / (s + d) - nuc A 0 / √(s + d) + ∑ k ∈ range (nH + vn A), rc A k * exp (-ra A k * (s + d)) := by
  refine add_le_add (sub_le_sub (add_le_add le_rfl ?_) ?_) (sum_rl fun k hk => ?_)
  --> ⊢ veta A / s * (1 - d / s) ≤ veta A / (s + d)
  · field_simp; /-> ⊢ veta A * (s - d) * (s + d) ≤ veta A * s ^ 2 -/ nlinarith [mul_nonneg e (sq_nonneg d)]
  --> ⊢ nuc A 0 / √(s + d) ≤ nuc A 0 / √s * (1 - d / s / 2 + (h / s) ^ 2)
  · obtain ⟨x, x0, rfl⟩ : ∃ x, 0 ≤ x ∧ d = s * ((1 + x) ^ 2 - 1) :=
      ⟨√(1 + d / s) - 1, by simp; positivity, by rw [add_sub_cancel, sq_sqrt (by positivity)]; field_simp; /-> ⊢ d = s + d - s -/ ring⟩
    --> ⊢ nuc A 0 / √(s + s * ((1 + x) ^ 2 - 1)) ≤ nuc A 0 / √s * (1 - s * ((1 + x) ^ 2 - 1) / s / 2 + (h / s) ^ 2)
    trans nuc A 0 / √s * (1 - s * ((1 + x) ^ 2 - 1) / s / 2 + (s * ((1 + x) ^ 2 - 1) / s) ^ 2); swap; /-> ⊢ nuc A 0 / √s * (1 - s * ((1 + x) ^ 2 - 1) / s / 2 + (s * ((1 + x) ^ 2 - 1) / s) ^ 2) ≤ … -/ gcongr
    --> ⊢ … ≤ nuc A 0 / √s * (1 - s * ((1 + x) ^ 2 - 1) / s / 2 + (s * ((1 + x) ^ 2 - 1) / s) ^ 2)
    rw [show s + s * ((1 + x) ^ 2 - 1) = s * (1 + x) ^ 2 by ring, sqrt_mul hs.le, sqrt_sq (by positivity), ← div_div, div_eq_mul_one_div _ (1 + x), mul_div_cancel_left₀ _ hs.ne']
    --> ⊢ nuc A 0 / √s * (1 / (1 + x)) ≤ nuc A 0 / √s * (1 - ((1 + x) ^ 2 - 1) / 2 + ((1 + x) ^ 2 - 1) ^ 2)
    gcongr; rw [div_le_iff₀ (by positivity), ← sub_nonneg]; ring_nf; /-> ⊢ 0 ≤ x ^ 2 * (5 / 2) + x ^ 3 * (15 / 2) + x ^ 4 * 5 + x ^ 5 -/ positivity
  --> k : ℕ;  hk : k < nH + vn A
  --> ⊢ rexp (-ra A k * s) * (rc A k * (1 - ra A k * d) - |rc A k| * (ra A k * h) ^ 2) ≤ rc A k * rexp (-ra A k * (s + d))
  · have p := mul_nonneg (a k hk) d0
    --> p : 0 ≤ ra A k * d
    have q := pow_le_pow_left₀ p (mul_le_mul_of_nonneg_left d1 (a k hk)) 2
    --> q : (ra A k * d) ^ 2 ≤ (ra A k * h) ^ 2
    rw [mul_add (-_), exp_add, mul_left_comm, neg_mul _ d]; gcongr
    --> ⊢ rc A k * (1 - ra A k * d) - |rc A k| * (ra A k * h) ^ 2 ≤ rc A k * rexp (-(ra A k * d))
    generalize ra A k * d = x at *
    --> x : ℝ;  p : 0 ≤ x;  q : x ^ 2 ≤ (ra A k * h) ^ 2
    --> ⊢ rc A k * (1 - x) - |rc A k| * (ra A k * h) ^ 2 ≤ rc A k * rexp (-x)
    have l := add_one_le_exp (-x)
    --> l : -x + 1 ≤ rexp (-x)
    have u : exp (-x) ≤ 1 - x + x ^ 2 := by
      rw [exp_neg]; refine (inv_anti₀ (by positivity) (add_one_le_exp x)).trans ?_
      --> ⊢ (x + 1)⁻¹ ≤ 1 - x + x ^ 2
      field_simp; /-> ⊢ 1 ≤ (x + 1) * (1 - x + x ^ 2) -/ nlinarith [pow_nonneg p 3]
    nlinarith [neg_abs_le (rc A k), abs_nonneg (rc A k)]

lemma radial (H : Facts) {A} (hA : A < 15) {s : ℝ} (hs : 0 < s) :
    0 ≤ vdel A + veta A / s - nuc A 0 / √s + ∑ k ∈ range (nH + vn A), rc A k * exp (-ra A k * s) := by
  obtain ⟨g, h⟩ := H.2.2.2.2.2.2.2.2.2.1
  --> g : ∀ i < Numerics.nS + 1, 0 < sgrid i
  --> h : ∀ A < 15, 0 ≤ veta A ∧ 0 ≤ vdel A ∧ 0 ≤ nuc A 0 ∧ (∀ k < nH + vn A, 0 ≤ ra A k) ∧ (∑ k ∈ range (nH + vn A), |rc A k|) * sgrid 0 + nuc A 0 * √(sgrid 0) ≤ veta A ∧ nuc A 0 / √(sgrid Numerics.nS) + ∑ k ∈ range (nH + vn A), |rc A k| * rexp (-ra A k * sgrid Numerics.nS) ≤ vdel A ∧ ∀ i < Numerics.nS, 0 ≤ rlow A (sgrid i) (sgrid (i + 1) - sgrid i) 0 ∧ 0 ≤ rlow A (sgrid i) (sgrid (i + 1) - sgrid i) (sgrid (i + 1) - sgrid i)
  obtain ⟨e, d, z, a, lo, hi, m⟩ := h A hA
  --> e : 0 ≤ veta A;  d : 0 ≤ vdel A;  z : 0 ≤ nuc A 0;  a : ∀ k < nH + vn A, 0 ≤ ra A k
  --> lo : (∑ k ∈ range (nH + vn A), |rc A k|) * sgrid 0 + nuc A 0 * √(sgrid 0) ≤ veta A
  --> hi : nuc A 0 / √(sgrid Numerics.nS) + ∑ k ∈ range (nH + vn A), |rc A k| * rexp (-ra A k * sgrid Numerics.nS) ≤ vdel A
  --> m : ∀ i < Numerics.nS, 0 ≤ rlow A (sgrid i) (sgrid (i + 1) - sgrid i) 0 ∧ 0 ≤ rlow A (sgrid i) (sgrid (i + 1) - sgrid i) (sgrid (i + 1) - sgrid i)
  have B {t} (h : t ≤ s) : -∑ k ∈ range (nH + vn A), |rc A k| * exp (-ra A k * t) ≤ ∑ k ∈ range (nH + vn A), rc A k * exp (-ra A k * s) := by
    rw [← sum_neg_distrib]; refine sum_rl fun k hk => ?_
    --> k : ℕ;  hk : k < nH + vn A  ⊢ -(|rc A k| * rexp (-ra A k * t)) ≤ rc A k * rexp (-ra A k * s)
    rw [neg_le, ← neg_mul]; /-> ⊢ -rc A k * rexp (-ra A k * s) ≤ |rc A k| * rexp (-ra A k * t) -/ exact mul_le_mul (neg_le_abs _) (exp_le_exp.2 (by nlinarith [a k hk])) (exp_nonneg _) (abs_nonneg _)
  rcases le_total s (sgrid 0) with c | c
  --> c : s ≤ sgrid 0
  · have := B hs.le
    --> this : -∑ k ∈ range (nH + vn A), |rc A k| * rexp (-ra A k * 0) ≤ ∑ k ∈ range (nH + vn A), rc A k * rexp (-ra A k * s)
    simp only [mul_zero, exp_zero, mul_one] at this
    --> this : -∑ x ∈ range (nH + vn A), |rc A x| ≤ ∑ k ∈ range (nH + vn A), rc A k * rexp (-ra A k * s)
    have : ∑ k ∈ range (nH + vn A), |rc A k| + nuc A 0 / √s ≤ veta A / s := by
      rw [le_div_iff₀ hs, add_mul, mul_comm_div, div_sqrt]; /-> ⊢ (∑ k ∈ range (nH + vn A), |rc A k|) * s + nuc A 0 * √s ≤ veta A -/ exact le_trans (by gcongr) lo
    linarith
  --> c : sgrid 0 ≤ s
  rcases grid_find sgrid c Numerics.nS with c | ⟨i, b, l, u⟩
  --> c : sgrid Numerics.nS ≤ s
  · have := g Numerics.nS (by omega)
    --> this : 0 < sgrid Numerics.nS
    linarith [B c, show nuc A 0 / √s ≤ nuc A 0 / √(sgrid Numerics.nS) by gcongr, div_nonneg e hs.le]
  --> i : ℕ;  b : i < Numerics.nS;  l : sgrid i ≤ s;  u : s ≤ sgrid (i + 1)
  have := rlow_le A (g i (by omega)) (sub_nonneg.2 l) (sub_le_sub_right u _) e z a
  --> this : rlow A (sgrid i) (sgrid (i + 1) - sgrid i) (s - sgrid i) ≤ vdel A + veta A / (sgrid i + (s - sgrid i)) - nuc A 0 / √(sgrid i + (s - sgrid i)) + ∑ k ∈ range (nH + vn A), rc A k * rexp (-ra A k * (sgrid i + (s - sgrid i)))
  rw [add_sub_cancel] at this; refine le_trans ?_ this
  --> this : … ≤ vdel A + veta A / s - nuc A 0 / √s + ∑ k ∈ range (nH + vn A), rc A k * rexp (-ra A k * s)
  --> ⊢ 0 ≤ rlow A (sgrid i) (sgrid (i + 1) - sgrid i) (s - sgrid i)
  obtain ⟨p, q⟩ := m i b
  --> p : 0 ≤ rlow A (sgrid i) (sgrid (i + 1) - sgrid i) 0
  --> q : 0 ≤ rlow A (sgrid i) (sgrid (i + 1) - sgrid i) (sgrid (i + 1) - sgrid i)
  obtain ⟨x, y, x0, y0, xy, E⟩ := Icc_subset_segment (𝕜 := ℝ) ⟨sub_nonneg.2 l, sub_le_sub_right u _⟩
  --> x y : ℝ;  x0 : 0 ≤ x;  y0 : 0 ≤ y;  xy : x + y = 1
  --> E : x • 0 + y • (sgrid (i + 1) - sgrid i) = s - sgrid i
  refine (add_nonneg (mul_nonneg x0 p) (mul_nonneg y0 q)).trans_eq ?_
  --> ⊢ x * rlow A (sgrid i) (sgrid (i + 1) - sgrid i) 0 + y * rlow A (sgrid i) (sgrid (i + 1) - sgrid i) (sgrid (i + 1) - sgrid i) = …
  rw [← E, eq_sub_of_add_eq xy]; simp only [rlow, smul_eq_mul]
  rw [mul_add, mul_add y, add_add_add_comm]; congr 1; ring; push_sum; scr

lemma pot_le (H : Facts) (φ : Sw) : ∑ j ∈ range nV, vv j * ip (GG (cv j)) (mulS φ φ) + (tau - 1) * kin φ φ + (kpr - kap) * ip φ φ ≤
    ip hv (mulS φ φ) - ∫ x, vnuc nuclei x * φ x ^ 2 := by
  obtain ⟨v0, -, -, -, h⟩ := H.2.2.2.2.2.2.2.2.1
  --> v0 : vo 0 = 0
  --> h : ∀ A < 15, vo (A + 1) = vo A + vn A ∧ ∀ k < vn A, anch (cv (vo A + k)) = A ∧ prim (cv (vo A + k)) 1 = 0 ∧ prim (cv (vo A + k)) 2 = 0 ∧ prim (cv (vo A + k)) 3 = 0
  have hh := H.2.2.2.2.2.2.1.2
  --> hh : ∀ A < 15, ∀ k < nH, ht k < nW ∧ 0 ≤ hs A k
  choose v l I using hardy φ
  --> v : Space → ℝ;  l : ∀ (R : Space), v R ≤ 8 * (kin φ) φ
  --> I : ∀ (R : Space), HasInt (fun x => (‖x - R‖ ^ 2)⁻¹ * (φ x * φ x)) (v R)
  have a := (HasInt.sum (range nV) fun j _ => (has_ip (GG (cv j)) (mulS φ φ)).cmul (vv j)).le_ae
    (((has_ip hv (mulS φ φ)).sub (hasInt (vnuc_S nuclei φ))).add (.sum (range 15) fun A _ => ((I (RR A)).cmul (veta A)).add ((has_ip φ φ).cmul (vdel A)))) (by
      --> ⊢ ∀ᵐ (x : Space), ∑ i ∈ range nV, vv i * ((GG (cv i)) x * (mulS φ φ) x) ≤ hv x * (mulS φ φ) x - vnuc nuclei x * φ x ^ 2 + ∑ i ∈ range 15, (veta i * ((‖x - RR i‖ ^ 2)⁻¹ * (φ x * φ x)) + vdel i * (φ x * φ x))
      filter_upwards [ae_all_iff.2 fun A => ae_ne (RR A)] with x hx
      --> x : Space;  hx : ∀ (i : ℕ), 0 < ‖x - RR i‖
      rw [nV, sum_off v0 _ fun A a => (h A a).1, hv, sumS, vnuc_eq, sum_mul, sum_mul, ← sum_sub_distrib, ← sum_add_distrib]
      --> ⊢ ∑ g ∈ range 15, ∑ m ∈ range (vn g), vv (vo g + m) * ((GG (cv (vo g + m))) x * (mulS φ φ) x) ≤ ∑ x_1 ∈ range 15, ((cb' nH (fun k => hq x_1 k * wc (ht k) / n32 (1 + wa (ht k) * hs x_1 k)) fun k => gS (wa (ht k) / (1 + wa (ht k) * hs x_1 k)) (RR x_1)) x * (mulS φ φ) x - nuc x_1 0 / ‖x - RR x_1‖ * φ x ^ 2 + (veta x_1 * ((‖x - RR x_1‖ ^ 2)⁻¹ * (φ x * φ x)) + vdel x_1 * (φ x * φ x)))
      refine sum_rl fun A a => ?_
      --> A : ℕ;  a : A < 15
      --> ⊢ ∑ m ∈ range (vn A), vv (vo A + m) * ((GG (cv (vo A + m))) x * (mulS φ φ) x) ≤ (cb' nH (fun k => hq A k * wc (ht k) / n32 (1 + wa (ht k) * hs A k)) fun k => gS (wa (ht k) / (1 + wa (ht k) * hs A k)) (RR A)) x * (mulS φ φ) x - nuc A 0 / ‖x - RR A‖ * φ x ^ 2 + (veta A * ((‖x - RR A‖ ^ 2)⁻¹ * (φ x * φ x)) + vdel A * (φ x * φ x))
      have := radial H a (pow_pos (hx A) 2)
      --> this : 0 ≤ vdel A + veta A / ‖x - RR A‖ ^ 2 - nuc A 0 / √(‖x - RR A‖ ^ 2) + ∑ k ∈ range (nH + vn A), rc A k * rexp (-ra A k * ‖x - RR A‖ ^ 2)
      rw [sum_range_add, sqrt_sq (hx A).le, sum_rc (n := vn A) (g := fun k => -(vv (vo A + k) * GG (cv (vo A + k)) x)) fun k b => by
        --> this : 0 ≤ vdel A + veta A / ‖x - RR A‖ ^ 2 - nuc A 0 / ‖x - RR A‖ + (∑ x_1 ∈ range nH, rc A x_1 * rexp (-ra A x_1 * ‖x - RR A‖ ^ 2) + ∑ x_1 ∈ range (vn A), rc A (nH + x_1) * rexp (-ra A (nH + x_1) * ‖x - RR A‖ ^ 2))
        --> k : ℕ;  b : k < vn A
        --> ⊢ rc A (nH + k) * rexp (-ra A (nH + k) * ‖x - RR A‖ ^ 2) = -(vv (vo A + k) * (GG (cv (vo A + k))) x)
        simp [rc, ra, GG_apply, gs, ptv, RR, pc, (h A a).2 k b], sum_neg_distrib] at this
      --> this : 0 ≤ vdel A + veta A / ‖x - RR A‖ ^ 2 - nuc A 0 / ‖x - RR A‖ + (∑ x_1 ∈ range nH, rc A x_1 * rexp (-ra A x_1 * ‖x - RR A‖ ^ 2) + -∑ x_1 ∈ range (vn A), vv (vo A + x_1) * (GG (cv (vo A + x_1))) x)
      rw [cb_apply, sum_rc (n := nH) (g := fun k => rc A k * exp (-ra A k * ‖x - RR A‖ ^ 2)) fun k b => by
        --> k : ℕ;  b : k < nH  ⊢ … * (gS … (RR A)) x = rc A k * rexp (-ra A k * ‖x - RR A‖ ^ 2)
        have := (hh A a k b).2; have := wa_pos (ht k)
        --> this✝ : 0 ≤ hs A k;  this : 0 < wa (ht k)
        rw [gS_apply (by positivity), rc, ra, if_pos b, if_pos b, gs]]
      --> ⊢ … ≤ (∑ i ∈ range nH, rc A i * rexp (-ra A i * ‖x - RR A‖ ^ 2)) * (mulS φ φ) x - nuc A 0 / ‖x - RR A‖ * φ x ^ 2 + …
      simp only [← mul_assoc (vv _), ← sum_mul, mulS_apply]
      --> ⊢ (∑ i ∈ range (vn A), vv (vo A + i) * (GG (cv (vo A + i))) x) * (φ x * φ x) ≤ … * (φ x * φ x) - nuc A 0 / ‖x - RR A‖ * φ x ^ 2 + …
      linear_combination φ x ^ 2 * this)
  --> a : ∑ i ∈ range nV, vv i * (ip (GG (cv i))) (mulS φ φ) ≤ ((ip hv) (mulS φ φ) - ∫ (x : Space), vnuc nuclei x * φ x ^ 2) + ∑ i ∈ range 15, (veta i * v (RR i) + vdel i * (ip φ) φ)
  have b := sum_rl fun A a => mul_le_mul_of_nonneg_left (l (RR A)) (H.2.2.2.2.2.2.2.2.2.1.2 A a).1
  --> b : ∑ i ∈ range 15, veta i * v (RR i) ≤ ∑ i ∈ range 15, veta i * (8 * (kin φ) φ)
  simp only [sum_add_distrib, ← sum_mul] at a b
  --> a : … ≤ … + (∑ x ∈ range 15, veta x * v (RR x) + (∑ i ∈ range 15, vdel i) * (ip φ) φ)
  --> b : ∑ i ∈ range 15, veta i * v (RR i) ≤ (∑ i ∈ range 15, veta i) * (8 * (kin φ) φ)
  rw [tau, kpr]; /-> ⊢ … + (1 - 8 * ∑ A ∈ range 15, veta A - 1) * (kin φ) φ + (kap - ∑ A ∈ range 15, vdel A - kap) * (ip φ) φ ≤ … -/ linarith

lemma gs_far (c : ℝ) {a r : ℝ} (ha : 0 ≤ a) (hr : 0 ≤ r) {A p : Space} (h : r ≤ ‖p - A‖) : min c 0 * exp (-a * r ^ 2) ≤ c * gs a A p :=
  (mul_le_mul_of_nonpos_left (exp_le_exp.2 (by nlinarith [pow_le_pow_left₀ hr h 2])) (min_le_right ..)).trans
    (mul_le_mul_of_nonneg_right (min_le_left ..) (gs_pos ..).le)

open ProbabilityTheory in
lemma hoeff {t : ℝ} (h0 : 0 ≤ t) (h1 : t ≤ 1) (x : ℝ) : (1 - t) * exp (x * -t) + t * exp (x * (1 - t)) ≤ exp (x ^ 2 / 8) := …  -- left out, as it's proved elsewhere

lemma interp_ge {t a : ℝ} (h0 : 0 ≤ t) (h1 : t ≤ 1) (ha : 0 ≤ a) (d s : ℝ) :
    exp (-a * d ^ 2) ≤ (1 - t) * exp (a * s ^ 2 / 4 - a * (d - t * s) ^ 2) + t * exp (a * s ^ 2 / 4 - a * (d + (1 - t) * s) ^ 2) :=
  le_trans (exp_le_exp.2 (by simp only [smul_eq_mul]; /-> ⊢ -a * d ^ 2 ≤ (1 - t) * (a * s ^ 2 / 4 - a * (d - t * s) ^ 2) + t * (a * s ^ 2 / 4 - a * (d + (1 - t) * s) ^ 2) -/ linarith [mul_nonneg ha (sq_nonneg (s * (t - 1 / 2)))]))
    (convexOn_exp.2 (Set.mem_univ _) (Set.mem_univ _) (sub_nonneg.2 h1) h0 (sub_add_cancel ..))
lemma interp_le {t a : ℝ} (h0 : 0 ≤ t) (h1 : t ≤ 1) (ha : 0 ≤ a) (d : ℝ) {s b : ℝ} (hs : a * s ^ 2 < 0.4) (hb : b = a * (1 + a * s ^ 2 / 2 + 1.3 * (a * s ^ 2) ^ 2)) :
    (1 - t) * exp (-b * (d - t * s) ^ 2) + t * exp (-b * (d + (1 - t) * s) ^ 2) ≤ exp (-a * d ^ 2) := by
  have h2 := sub_nonneg.2 h1
  --> h2 : 0 ≤ 1 - t
  have b0 : 0 ≤ b := by rw [hb]; /-> ⊢ 0 ≤ a * (1 + a * s ^ 2 / 2 + 1.3 * (a * s ^ 2) ^ 2) -/ positivity
  have k : a ≤ b - b ^ 2 * s ^ 2 / 2 := by
    have y0 : 0 ≤ a * s ^ 2 := by positivity
    rw [hb]; /-> ⊢ a ≤ a * (1 + a * s ^ 2 / 2 + 1.3 * (a * s ^ 2) ^ 2) - (a * (1 + a * s ^ 2 / 2 + 1.3 * (a * s ^ 2) ^ 2)) ^ 2 * s ^ 2 / 2 -/ linear_combination a * (a * s ^ 2) ^ 2 * (1.425 * hs.le + 0.65 * pow_le_pow_left₀ y0 hs.le 2 + 0.845 * pow_le_pow_left₀ y0 hs.le 3 + (by norm_num : (0.72808 : ℝ) ≤ 0.8))
  calc _ ≤ (1 - t) * exp (-2 * b * d * s * -t + -b * d ^ 2) + t * exp (-2 * b * d * s * (1 - t) + -b * d ^ 2) := by
        gcongr _ * exp ?_ + _ * exp ?_
        --> ⊢ -b * (d - t * s) ^ 2 ≤ -2 * b * d * s * -t + -b * d ^ 2
        exacts [by linarith [mul_nonneg b0 (sq_nonneg (t * s))], by linarith [mul_nonneg b0 (sq_nonneg ((1 - t) * s))]]
    _ ≤ exp ((-2 * b * d * s) ^ 2 / 8 + -b * d ^ 2) := by simp only [exp_add]; /-> ⊢ (1 - t) * (rexp (-2 * b * d * s * -t) * rexp (-b * d ^ 2)) + t * (rexp (-2 * b * d * s * (1 - t)) * rexp (-b * d ^ 2)) ≤ rexp ((-2 * b * d * s) ^ 2 / 8) * rexp (-b * d ^ 2) -/ linear_combination exp (-b * d ^ 2) * hoeff h0 h1 (-2 * b * d * s)
    _ ≤ _ := exp_le_exp.2 (by linear_combination d ^ 2 * k)

lemma coord_mono : Monotone coord := fun a b h => by unfold coord; /-> ⊢ ↑a / 1073741824 - 256 ≤ ↑b / 1073741824 - 256 -/ gcongr
lemma far_axis (H : Facts) {e c} (he : e < 2) (hc : c < nC) (i : Fin 3) {p : Space} (h : coord (cup e c i) ≤ p i ∨ p i ≤ coord (clo e c i)) : crad e c ≤ ‖p - ptv (pc (cv c))‖ := by
  obtain ⟨a, b, -⟩ := (H.2.2.2.2.2.2.2.2.2.2.1 e he c hc).2 i i.2
  --> a : coord (clo e c ↑i) + crad e c ≤ pc (cv c) (↑i + 1)
  --> b : pc (cv c) (↑i + 1) + crad e c ≤ coord (cup e c ↑i)
  refine le_trans ?_ (PiLp.norm_apply_le _ i)
  --> ⊢ crad e c ≤ ‖(p - ptv (pc (cv c))).ofLp i‖
  rw [PiLp.sub_apply, show ptv (pc (cv c)) i = pc (cv c) (i + 1) by fin_cases i <;> rfl, norm_eq_abs, le_abs]
  --> ⊢ crad e c ≤ p.ofLp i - pc (cv c) (↑i + 1) ∨ crad e c ≤ -(p.ofLp i - pc (cv c) (↑i + 1))
  exact h.imp (fun _ => by linarith) fun _ => by linarith

set_option maxHeartbeats 2000000 in
lemma cube_le (H : Facts) {e} (he : e < 2) {k X Y Z W} {p : Space} (a : p 0 ∈ Set.Icc (coord X) (coord (X + W))) (b : p 1 ∈ Set.Icc (coord Y) (coord (Y + W)))
    (c : p 2 ∈ Set.Icc (coord Z) (coord (Z + W))) : cube e k X Y Z W ≠ 0 → 0 ≤ k + ∑ c ∈ range nC, cc e c * GG (cv c) p := by
  unfold cube; extract_lets h x y z r dd s steep md base gv busy node
  --> h x y z r : ℝ;  dd : ℕ → ℝ;  s : ℝ;  steep : ℝ → ℝ;  md : ℕ → ℕ;  base : ℝ;  gv : ℕ → ℕ → ℕ → ℝ
  --> busy : ℕ → ℕ;  node : ℕ → ℕ → ℕ → ℝ
  --> ⊢ (∏ u ∈ range 7, ∏ v ∈ range 7, ∏ w ∈ range 7, if 0 < node u v w then 1 else 0) ≠ 0 → …
  intro ok; simp only [prod_ne_zero_iff, mem_range, ite_ne_right_iff] at ok
  --> ok : ∀ a < 7, ∀ a_2 < 7, ∀ a_4 < 7, 0 < node a a_2 a_4 ∧ 1 ≠ 0
  have h0 : 0 ≤ h := by positivity
  have I {X t} (a : t ∈ Set.Icc (coord X) (coord (X + W))) : t - (coord X + h) ∈ Set.Icc (-h) h := by
    simp only [Set.mem_Icc, coord, h, Nat.cast_add] at a ⊢; /-> a : ↑X / 1073741824 - 256 ≤ t ∧ t ≤ (↑X + ↑W) / 1073741824 - 256  ⊢ -(↑W / 2147483648) ≤ t - (↑X / 1073741824 - 256 + ↑W / 2147483648) ∧ t - (↑X / 1073741824 - 256 + ↑W / 2147483648) ≤ ↑W / 2147483648 -/ constructor <;> linarith [a.1, a.2]
  have n : ‖p - pt x y z‖ ≤ r := le_of_sq_le_sq (by
    --> ⊢ ‖p - pt x y z‖ ^ 2 ≤ r ^ 2
    rw [dist_pt, sq3]; simp only [r, x, y, z]; linarith [sq_le_sq' (I a).1 (I a).2, sq_le_sq' (I b).1 (I b).2, sq_le_sq' (I c).1 (I c).2, sq_nonneg h]) (by positivity)
  have D (c) : dd c = ‖pt x y z - ptv (pc (cv c))‖ ^ 2 := (dist_pp ..).symm
  have N (c) : cneg e c = 1 ↔ cc e c < 0 := by simp [cneg]
  have G {X q} (a : q ∈ Set.Icc (coord X) (coord (X + W))) : ∃ i : ℕ, i < 6 ∧ ∃ t : ℝ, 0 ≤ t ∧ t ≤ 1 ∧
      ∀ o, coord X + i * s - o = q - o - t * s ∧ coord X + (i + 1 : ℕ) * s - o = q - o + (1 - t) * s := by
    obtain ⟨i, hi, l⟩ : ∃ i : ℕ, i < 6 ∧ coord X + i * s ≤ q ∧ q ≤ coord X + (i + 1 : ℕ) * s := by
      rcases grid_find (fun i => coord X + i * s) (r := q) (by simpa using a.1) 5 with l | ⟨i, hi, l⟩
      --> l : coord X + ↑5 * s ≤ q
      exacts [⟨5, by omega, l, by simp only [s]; push_cast; linarith [(I a).2]⟩, ⟨i, by omega, l⟩]
    obtain ⟨u, t, u0, t0, ut, E⟩ := Icc_subset_segment (𝕜 := ℝ) l
    --> u t : ℝ;  u0 : 0 ≤ u;  t0 : 0 ≤ t;  ut : u + t = 1
    --> E : u • (coord X + ↑i * s) + t • (coord X + ↑(i + 1) * s) = q
    refine ⟨i, hi, t, t0, by linarith, fun o => ?_⟩
    --> o : ℝ
    rw [← E, eq_sub_of_add_eq ut]; simp only [smul_eq_mul]; push_cast; /-> ⊢ coord X + ↑i * s - o = (1 - t) * (coord X + ↑i * s) + t * (coord X + (↑i + 1) * s) - o - t * s ∧ coord X + (↑i + 1) * s - o = (1 - t) * (coord X + ↑i * s) + t * (coord X + (↑i + 1) * s) - o + (1 - t) * s -/ constructor <;> ring
  obtain ⟨u, hu, t1, a0, a1, e1⟩ := G a; obtain ⟨v, hv, t2, b0, b1, e2⟩ := G b; obtain ⟨w, hw, t3, c0, c1, e3⟩ := G c
  --> u : ℕ;  hu : u < 6;  t1 : ℝ;  a0 : 0 ≤ t1;  a1 : t1 ≤ 1
  --> e1 : ∀ (o : ℝ), coord X + ↑u * s - o = p.ofLp 0 - o - t1 * s ∧ coord X + ↑(u + 1) * s - o = p.ofLp 0 - o + (1 - t1) * s
  --> v : ℕ;  hv : v < 6;  t2 : ℝ;  b0 : 0 ≤ t2;  b1 : t2 ≤ 1
  --> e2 : ∀ (o : ℝ), coord Y + ↑v * s - o = p.ofLp 1 - o - t2 * s ∧ coord Y + ↑(v + 1) * s - o = p.ofLp 1 - o + (1 - t2) * s
  --> w : ℕ;  hw : w < 6;  t3 : ℝ;  c0 : 0 ≤ t3;  c1 : t3 ≤ 1
  --> e3 : ∀ (o : ℝ), coord Z + ↑w * s - o = p.ofLp 2 - o - t3 * s ∧ coord Z + ↑(w + 1) * s - o = p.ofLp 2 - o + (1 - t3) * s
  have Q (u v w) (hu : u < 7) (hv : v < 7) (hw : w < 7) : 0 ≤ base + ∑ c ∈ range nC, (if md c = 2 then 1 else 0) * gv 0 u c * gv 1 v c * gv 2 w c := by
    refine le_of_lt (lt_of_lt_of_eq (ok u hu v hv w hw).1 ?_)
    --> ⊢ node u v w = base + ∑ c ∈ range nC, (if md c = 2 then 1 else 0) * gv 0 u c * gv 1 v c * gv 2 w c
    simp only [node]; rw [add_right_inj]
    --> ⊢ (∑ b ∈ range (nC / 24 + 1), if busy b = 0 then 0 else ∑ j ∈ range 24, if b * 24 + j < nC ∧ md (b * 24 + j) = 2 then gv 0 u (b * 24 + j) * gv 1 v (b * 24 + j) * gv 2 w (b * 24 + j) else 0) = …
    trans ∑ c ∈ range ((nC / 24 + 1) * 24), if c < nC ∧ md c = 2 then gv 0 u c * gv 1 v c * gv 2 w c else 0
    --> ⊢ … = ∑ c ∈ range ((nC / 24 + 1) * 24), if c < nC ∧ md c = 2 then gv 0 u c * gv 1 v c * gv 2 w c else 0
    · rw [sum_off (o := (· * 24)) (n := fun _ => 24) (zero_mul _) _ fun g _ => by ring]
      --> ⊢ … = ∑ g ∈ range (nC / 24 + 1), ∑ m ∈ range 24, if g * 24 + m < nC ∧ md (g * 24 + m) = 2 then gv 0 u (g * 24 + m) * gv 1 v (g * 24 + m) * gv 2 w (g * 24 + m) else 0
      exact sum_cg fun b => ite_eq_right_iff.2 fun z => (sum_eq_zero fun j hj => if_neg fun q => one_ne_zero ((if_pos q).symm.trans (sum_eq_zero_iff.1 z j hj))).symm
    --> ⊢ (∑ c ∈ range ((nC / 24 + 1) * 24), if c < nC ∧ md c = 2 then gv 0 u c * gv 1 v c * gv 2 w c else 0) = …
    · simp only [ite_mul, one_mul, zero_mul, ← sum_filter]; /-> ⊢ ∑ a ∈ range ((nC / 24 + 1) * 24) with a < nC ∧ md a = 2, gv 0 u a * gv 1 v a * gv 2 w a = ∑ a ∈ range nC with md a = 2, gv 0 u a * gv 1 v a * gv 2 w a -/ exact sum_congr (by ext; simp only [mem_filter, mem_range]; omega) fun _ _ => rfl
  have C {t : ℝ} (t0 : 0 ≤ t) (t1 : t ≤ 1) {f g : ℕ → ℝ} (p : 0 ≤ base + ∑ c ∈ range nC, f c) (q : 0 ≤ base + ∑ c ∈ range nC, g c) :
      0 ≤ base + ∑ c ∈ range nC, ((1 - t) * f c + t * g c) := by
    rw [sum_add_distrib, ← mul_sum, ← mul_sum]; /-> ⊢ 0 ≤ base + ((1 - t) * ∑ i ∈ range nC, f i + t * ∑ i ∈ range nC, g i) -/ linarith [mul_nonneg (sub_nonneg.2 t1) p, mul_nonneg t0 q]
  have A (v w hv hw) := C a0 a1 (Q u v w (by omega) hv hw) (Q (u + 1) v w (by omega) hv hw)
  --> A : ∀ (v w : ℕ), v < 7 → w < 7 → 0 ≤ base + ∑ c ∈ range nC, ((1 - t1) * ((if md c = 2 then 1 else 0) * gv 0 u c * gv 1 v c * gv 2 w c) + t1 * ((if md c = 2 then 1 else 0) * gv 0 (u + 1) c * gv 1 v c * gv 2 w c))
  have B (w hw) := C b0 b1 (A v w (by omega) hw) (A (v + 1) w (by omega) hw)
  --> B : ∀ w < 7, 0 ≤ base + ∑ c ∈ range nC, ((1 - t2) * ((1 - t1) * ((if md c = 2 then 1 else 0) * gv 0 u c * gv 1 v c * gv 2 w c) + t1 * ((if md c = 2 then 1 else 0) * gv 0 (u + 1) c * gv 1 v c * gv 2 w c)) + t2 * ((1 - t1) * ((if md c = 2 then 1 else 0) * gv 0 u c * gv 1 (v + 1) c * gv 2 w c) + t1 * ((if md c = 2 then 1 else 0) * gv 0 (u + 1) c * gv 1 (v + 1) c * gv 2 w c)))
  refine (C c0 c1 (B w (by omega)) (B (w + 1) (by omega))).trans ?_; clear A B C Q G ok
  simp only [base]; rw [add_assoc, ← sum_add_distrib]; refine add_le_add le_rfl (sum_rl fun j hj => ?_)
  --> j : ℕ;  hj : j < nC  ⊢ (long)
  have t : ‖pt x y z - ptv (pc (cv j))‖ - r ≤ ‖p - ptv (pc (cv j))‖ := by
    linarith [norm_sub_le_norm_sub_add_norm_sub (pt x y z) p (ptv (pc (cv j))), norm_sub_rev p (pt x y z)]
  rw [GG_apply]
  by_cases f : apart e j 2 Z W = 1 ∨ apart e j 1 Y W = 1 ∨ apart e j 0 X W = 1 ∨ (r + crad e j) ^ 2 < dd j
  --> f : apart e j 2 Z W = 1 ∨ apart e j 1 Y W = 1 ∨ apart e j 0 X W = 1 ∨ (r + crad e j) ^ 2 < dd j
  --> ⊢ (long)
  · simp only [md, f, if_true, Nat.reduceEqDiff, if_false, zero_mul, mul_zero, add_zero]
    --> ⊢ cfar e j ≤ cc e j * gs (pa (cv j)) (ptv (pc (cv j))) p
    have A (i : Fin 3) {X} (a : p i ∈ Set.Icc (coord X) (coord (X + W))) (f : apart e j i X W = 1) := far_axis H he hj i (p := p)
      ((ite_ne_right_iff.1 (ne_of_eq_of_ne f one_ne_zero)).1.imp (fun l => (coord_mono l).trans a.1) fun l => a.2.trans (coord_mono l))
    --> A : ∀ (i : Fin 3) {X : ℕ}, p.ofLp i ∈ Set.Icc (coord X) (coord (X + W)) → apart e j (↑i) X W = 1 → crad e j ≤ ‖p - ptv (pc (cv j))‖
    refine gs_far _ (pa_pos _).le (H.2.2.2.2.2.2.2.2.2.2.1 e he j hj).1 ?_
    --> ⊢ crad e j ≤ ‖p - ptv (pc (cv j))‖
    rcases f with f | f | f | f
    --> f : apart e j 2 Z W = 1
    exacts [A 2 c f, A 1 b f, A 0 a f, by linarith [lt_of_pow_lt_pow_left₀ 2 (norm_nonneg _) (D j ▸ f)]]
  --> f : ¬(apart e j 2 Z W = 1 ∨ apart e j 1 Y W = 1 ∨ apart e j 0 X W = 1 ∨ (r + crad e j) ^ 2 < dd j)
  --> ⊢ (long)
  by_cases g : pa (cv j) * s ^ 2 < if cneg e j = 1 then 1.0 else 0.4 <;> simp only [gv, md, f, g, if_true, Nat.reduceEqDiff, if_false, add_zero, zero_add, zero_mul, mul_zero, one_mul]
  swap; rw [D, sqrt_sq (norm_nonneg _)]; /-> g : ¬pa (cv j) * s ^ 2 < if cneg e j = 1 then 1.0 else 0.4  ⊢ min (cc e j) 0 * rexp (-pa (cv j) * max (‖pt x y z - ptv (pc (cv j))‖ - r) 0 ^ 2) ≤ cc e j * gs (pa (cv j)) (ptv (pc (cv j))) p -/ exact gs_far _ (pa_pos _).le (le_max_right ..) (max_le t (norm_nonneg _))
  --> g : pa (cv j) * s ^ 2 < if cneg e j = 1 then 1.0 else 0.4  ⊢ (long)
  have P := (pa_pos (cv j)).le
  --> P : 0 ≤ pa (cv j)  ⊢ (long)
  rw [show gs (pa (cv j)) (ptv (pc (cv j))) p = exp (-pa (cv j) * (p 0 - pc (cv j) 1) ^ 2) * exp (-pa (cv j) * (p 1 - pc (cv j) 2) ^ 2) * exp (-pa (cv j) * (p 2 - pc (cv j) 3) ^ 2) by
    rw [gs, ← exp_add, ← exp_add, ptv, dist_pt, sq3]; congr 1; /-> ⊢ -pa (cv j) * ((p.ofLp 0 - pc (cv j) 1) * (p.ofLp 0 - pc (cv j) 1) + (p.ofLp 1 - pc (cv j) 2) * (p.ofLp 1 - pc (cv j) 2) + (p.ofLp 2 - pc (cv j) 3) * (p.ofLp 2 - pc (cv j) 3)) = -pa (cv j) * (p.ofLp 0 - pc (cv j) 1) ^ 2 + -pa (cv j) * (p.ofLp 1 - pc (cv j) 2) ^ 2 + -pa (cv j) * (p.ofLp 2 - pc (cv j) 3) ^ 2 -/ ring]
  have a2 := sub_nonneg.2 a1; have b2 := sub_nonneg.2 b1; have c2 := sub_nonneg.2 c1
  --> a2 : 0 ≤ 1 - t1;  b2 : 0 ≤ 1 - t2;  c2 : 0 ≤ 1 - t3  ⊢ (long)
  by_cases q : cc e j < 0 <;> simp only [N, q, if_true, if_false, e1, e2, e3, Nat.reduceAdd] at g ⊢
  --> q : cc e j < 0;  g : pa (cv j) * s ^ 2 < 1.0  ⊢ (long)
  · exact le_trans (le_of_eq (by ring)) (mul_le_mul_of_nonpos_left (mul_le_mul (mul_le_mul (interp_ge a0 a1 P _ s) (interp_ge b0 b1 P _ s)
      (by positivity) (by positivity)) (interp_ge c0 c1 P _ s) (by positivity) (by positivity)) q.le)
  --> q : ¬cc e j < 0;  g : pa (cv j) * s ^ 2 < 0.4  ⊢ (long)
  · exact le_trans (le_of_eq (by ring)) (mul_le_mul_of_nonneg_left (mul_le_mul (mul_le_mul (interp_le (b := steep (pa (cv j))) a0 a1 P _ g rfl) (interp_le (b := steep (pa (cv j))) b0 b1 P _ g rfl)
      (by positivity) (by positivity)) (interp_le (b := steep (pa (cv j))) c0 c1 P _ g rfl) (by positivity) (by positivity)) (not_lt.1 q))

lemma bisect_le (H : Facts) {e} (he : e < 2) (k : ℝ) (p : Space) (d : ℕ) : ∀ {X Y Z}, p 0 ∈ Set.Icc (coord X) (coord (X + 2 ^ d)) → p 1 ∈ Set.Icc (coord Y) (coord (Y + 2 ^ d)) →
    p 2 ∈ Set.Icc (coord Z) (coord (Z + 2 ^ d)) → bisect e k d X Y Z ≠ 0 → 0 ≤ k + ∑ c ∈ range nC, cc e c * GG (cv c) p := by
  induction d using Nat.strong_induction_on with | _ d ih => ?_
  --> ih : ∀ m < d, ∀ {X Y Z : ℕ}, p.ofLp 0 ∈ Set.Icc (coord X) (coord (X + 2 ^ m)) → p.ofLp 1 ∈ Set.Icc (coord Y) (coord (Y + 2 ^ m)) → p.ofLp 2 ∈ Set.Icc (coord Z) (coord (Z + 2 ^ m)) → bisect e k m X Y Z ≠ 0 → 0 ≤ k + ∑ c ∈ range nC, cc e c * (GG (cv c)) p
  intro x y z a b c n
  --> x y z : ℕ;  a : p.ofLp 0 ∈ Set.Icc (coord x) (coord (x + 2 ^ d))
  --> b : p.ofLp 1 ∈ Set.Icc (coord y) (coord (y + 2 ^ d))
  --> c : p.ofLp 2 ∈ Set.Icc (coord z) (coord (z + 2 ^ d));  n : bisect e k d x y z ≠ 0
  rw [bisect] at n; split_ifs at n with u v
  --> u : cube e k x y z (2 ^ d) ≠ 0;  n : 1 ≠ 0
  · exact cube_le H he a b c u
  --> u : ¬cube e k x y z (2 ^ d) ≠ 0;  v : d = 0;  n : 0 ≠ 0
  · exact (n rfl).elim
  --> u : ¬cube e k x y z (2 ^ d) ≠ 0;  v : ¬d = 0
  --> n : ∏ i ∈ range 8, bisect e k (d - 1) (x + i % 2 * 2 ^ (d - 1)) (y + i / 2 % 2 * 2 ^ (d - 1)) (z + i / 4 * 2 ^ (d - 1)) ≠ 0
  have K {t X} (a : t ∈ Set.Icc (coord X) (coord (X + 2 ^ d))) : ∃ i < 2, ∀ j, j = i → t ∈ Set.Icc (coord (X + j * 2 ^ (d - 1))) (coord (X + j * 2 ^ (d - 1) + 2 ^ (d - 1))) := by
    rw [← Nat.two_pow_pred_add_two_pow_pred (by omega), ← add_assoc] at a
    --> a : t ∈ Set.Icc (coord X) (coord (X + 2 ^ (d - 1) + 2 ^ (d - 1)))
    rcases le_total t (coord (X + 2 ^ (d - 1))) with l | l
    --> l : t ≤ coord (X + 2 ^ (d - 1))
    exacts [⟨0, by omega, by simp [l, a.1]⟩, ⟨1, by omega, by simp [l, a.2]⟩]
  obtain ⟨i, _, a⟩ := K a; obtain ⟨j, _, b⟩ := K b; obtain ⟨l, _, c⟩ := K c
  --> i : ℕ;  left✝² : i < 2
  --> a : ∀ (j : ℕ), j = i → p.ofLp 0 ∈ Set.Icc (coord (x + j * 2 ^ (d - 1))) (coord (x + j * 2 ^ (d - 1) + 2 ^ (d - 1)))
  --> j : ℕ;  left✝¹ : j < 2
  --> b : ∀ (j_1 : ℕ), j_1 = j → p.ofLp 1 ∈ Set.Icc (coord (y + j_1 * 2 ^ (d - 1))) (coord (y + j_1 * 2 ^ (d - 1) + 2 ^ (d - 1)))
  --> l : ℕ;  left✝ : l < 2
  --> c : ∀ (j : ℕ), j = l → p.ofLp 2 ∈ Set.Icc (coord (z + j * 2 ^ (d - 1))) (coord (z + j * 2 ^ (d - 1) + 2 ^ (d - 1)))
  exact ih (d - 1) (by omega) (a _ (by omega)) (b _ (by omega)) (c _ (by omega)) (prod_ne_zero_iff.1 n (i + 2 * j + 4 * l) (mem_range.2 (by omega)))

lemma cover_le (H : Facts) {e k} (he : e < 2) (h : 0 ≤ k + ∑ c ∈ range nC, cfar e c ∧ bisect e k 39 0 0 0 ≠ 0) (p) : 0 ≤ k + ∑ c ∈ range nC, cc e c * GG (cv c) p := by
  have r := H.2.2.2.2.2.2.2.2.2.2.1 e he
  --> r : ∀ c < nC, 0 ≤ crad e c ∧ ∀ k < 3, coord (clo e c k) + crad e c ≤ pc (cv c) (k + 1) ∧ pc (cv c) (k + 1) + crad e c ≤ coord (cup e c k) ∧ cup e c k ≤ 2 ^ 39
  by_cases! a : ∀ i, p i ∈ Set.Icc (coord 0) (coord (0 + 2 ^ 39))
  --> a : ∀ (i : Fin 3), p.ofLp i ∈ Set.Icc (coord 0) (coord (0 + 2 ^ 39))
  · exact bisect_le H he k p 39 (a 0) (a 1) (a 2) h.2
  --> a : ∃ i, p.ofLp i ∉ Set.Icc (coord 0) (coord (0 + 2 ^ 39))
  obtain ⟨i, a⟩ := a
  --> i : Fin 3;  a : p.ofLp i ∉ Set.Icc (coord 0) (coord (0 + 2 ^ 39))
  refine h.1.trans (add_le_add le_rfl (sum_rl fun c hc => ?_))
  --> c : ℕ;  hc : c < nC  ⊢ cfar e c ≤ cc e c * (GG (cv c)) p
  rw [GG_apply]; refine gs_far _ (pa_pos _).le (r c hc).1 (far_axis H he hc i ?_)
  --> ⊢ coord (cup e c ↑i) ≤ p.ofLp i ∨ p.ofLp i ≤ coord (clo e c ↑i)
  by_contra! n
  --> n : p.ofLp i < coord (cup e c ↑i) ∧ coord (clo e c ↑i) < p.ofLp i  ⊢ False
  exact a ⟨(coord_mono (Nat.zero_le _)).trans n.2.le, n.1.le.trans (coord_mono (by rw [zero_add]; /-> ⊢ cup e c ↑i ≤ 2 ^ 39 -/ exact ((r c hc).2 i i.2).2.2))⟩

lemma cover_ineq (H : Facts) (w : Sw) : 0 ≤ ∑ j ∈ range nV, (vv j - vlam j) * ip (GG (cv j)) (mulS w w) + kpr * ip w w + eps * kin w w + ∑ c ∈ range nC, cb c / pmass (cv c) * ip (GG (cv c)) w ^ 2 := by
  obtain ⟨-, le, -, pb, -⟩ := H.2.2.2.2.2.2.2.2.1
  --> le : nV ≤ nC;  pb : ∀ c < nC, 0 < cb c
  have a := (((has_ip w w).cmul kpr).add (.sum (range nC) fun c _ => (has_ip (GG (cv c)) (mulS w w)).cmul (cc 0 c))).nonneg fun x => by
    --> x : Space  ⊢ 0 ≤ kpr * (w x * w x) + ∑ i ∈ range nC, cc 0 i * ((GG (cv i)) x * (mulS w w) x)
    simp only [← mul_assoc (cc _ _), ← sum_mul, mulS_apply, ← add_mul]
    --> ⊢ 0 ≤ (kpr + ∑ i ∈ range nC, cc 0 i * (GG (cv i)) x) * (w x * w x)
    exact mul_nonneg (cover_le H (by omega) H.2.2.2.2.2.2.2.2.2.2.2.1 x) (mul_self_nonneg _)
  --> a : 0 ≤ kpr * (ip w) w + ∑ i ∈ range nC, cc 0 i * (ip (GG (cv i))) (mulS w w)
  have b (w : Sw) := (((has_ip w w).cmul eps).add (.sum (range nC) fun c _ => (has_ip (GG (cv c)) (mulS w w)).cmul (cc 1 c))).nonneg fun x => by
    --> a : 0 ≤ kpr * (ip w✝) w✝ + ∑ i ∈ range nC, cc 0 i * (ip (GG (cv i))) (mulS w✝ w✝);  x : Space
    --> ⊢ 0 ≤ eps * (w x * w x) + ∑ i ∈ range nC, cc 1 i * ((GG (cv i)) x * (mulS w w) x)
    simp only [← mul_assoc (cc _ _), ← sum_mul, mulS_apply, ← add_mul]
    --> ⊢ 0 ≤ (eps + ∑ i ∈ range nC, cc 1 i * (GG (cv i)) x) * (w x * w x)
    exact mul_nonneg (cover_le H (by omega) H.2.2.2.2.2.2.2.2.2.2.2.2.1 x) (mul_self_nonneg _)
  --> b : ∀ (w : Sw), 0 ≤ eps * (ip w) w + ∑ i ∈ range nC, cc 1 i * (ip (GG (cv i))) (mulS w w)
  have c : ∑ c ∈ range nC, (cb c * ip (GG (cv c)) (mulS w w) + 1 / 2 * ∑ k, cc 1 c * ip (GG (cv c)) (mulS (dS k w) (dS k w))) ≤ ∑ c ∈ range nC, cb c / pmass (cv c) * ip (GG (cv c)) w ^ 2 := sum_rl fun c h => by
    --> c : ℕ;  h : c < nC
    --> ⊢ cb c * (ip (GG (cv c))) (mulS w w) + 1 / 2 * ∑ k, cc 1 c * (ip (GG (cv c))) (mulS ((dS k) w) ((dS k) w)) ≤ …
    have := pb c h
    --> this : 0 < cb c
    simp only [← mul_sum, cc, one_ne_zero, if_false, GG, pmass, n32_eq]; /-> ⊢ cb c * (ip (gS (pa (cv c)) (ptv (pc (cv c))))) (mulS w w) + 1 / 2 * (-(cb c / pa (cv c)) * ∑ i, (ip (gS (pa (cv c)) (ptv (pc (cv c))))) (mulS ((dS i) w) ((dS i) w))) ≤ cb c / p32 (π / pa (cv c)) * (ip (gS (pa (cv c)) (ptv (pc (cv c))))) w ^ 2 -/ linear_combination cb c * poincare (pa_pos (cv c)) (ptv (pc (cv c))) w
  have d : ∑ c ∈ range nC, cc 0 c * ip (GG (cv c)) (mulS w w) = ∑ c ∈ range nC, cb c * ip (GG (cv c)) (mulS w w) + ∑ j ∈ range nV, (vv j - vlam j) * ip (GG (cv j)) (mulS w w) := by
    simp only [cc, if_true, add_mul, sum_add_distrib, ite_mul, zero_mul, ← sum_filter]; congr 2; ext; simp; /-> a✝ : ℕ  ⊢ a✝ < nV → a✝ < nC -/ omega
  simp only [Fin.sum_univ_three, sum_add_distrib, ← mul_sum _ _ (1 / 2 : ℝ), kin_apply] at c ⊢
  --> c : ∑ x ∈ range nC, cb x * (ip (GG (cv x))) (mulS w w) + 1 / 2 * (∑ x ∈ range nC, cc 1 x * (ip (GG (cv x))) (mulS ((dS 0) w) ((dS 0) w)) + ∑ x ∈ range nC, cc 1 x * (ip (GG (cv x))) (mulS ((dS 1) w) ((dS 1) w)) + ∑ x ∈ range nC, cc 1 x * (ip (GG (cv x))) (mulS ((dS 2) w) ((dS 2) w))) ≤ …
  --> ⊢ 0 ≤ … + eps * (1 / 2 * ((ip ((dS 0) w)) ((dS 0) w) + (ip ((dS 1) w)) ((dS 1) w) + (ip ((dS 2) w)) ((dS 2) w))) + …
  linarith [b (dS 0 w), b (dS 1 w), b (dS 2 w)]

end Pf
end
noncomputable section
namespace Pf
open MeasureTheory Real Finset
open Numerics

def fn (m : ℕ) : Sw := cb' (llen (li m)) (cf m) fun k => GG (lx (li m) k)
lemma fn_raw {m} (h : m < nU ∨ nT ≤ m) : fn m = raw m := by unfold fn cf; simp only [h, if_true]; /-> ⊢ (cb' (llen (li m)) (fun k => craw m k) fun k => GG (lx (li m) k)) = raw m -/ rfl
set_option linter.defProp false in
def f14 (H : Facts) := H.2.2.2.2.2.2.2.2.2.2.2.2.2
lemma fn_U (H : Facts) {i} (h : i < nU) : fn i = cb' (llen 0) (craw i) fun k => GG (lx 0 k) := by rw [fn_raw (.inl h), raw, ((f14 H).1.2.2.1 i h).1]
lemma sup_eq (H : Facts) {i} (h : i < nU) (p) : ip (fn i) (GG p) = Numerics.sup i p := by rw [ip_comm, fn_U H h, lin_cb]; simp only [ip_GG]; /-> ⊢ ∑ x ∈ range (llen 0), craw i x * pov p (lx 0 x) = Numerics.sup i p -/ rfl
lemma su_eq (H : Facts) {i} (h : i < nU) (m) : ip (fn i) (fn m) = su i m := by rw [fn.eq_1 m, lin_cb]; simp only [sup_eq H h]; /-> ⊢ ∑ x ∈ range (llen (li m)), cf m x * Numerics.sup i (lx (li m) x) = su i m -/ rfl
lemma su_cb (H : Facts) (c m) : ip (cb' nU c fn) (fn m) = ∑ i ∈ range nU, c i * su i m := by rw [bil_cb]; /-> ⊢ ∑ k ∈ range nU, c k * (ip (fn k)) (fn m) = ∑ i ∈ range nU, c i * su i m -/ exact sum_rc fun i h => by rw [su_eq H h]

def YY (j i : ℕ) : Sw := cb' (vr j) (fun r => vmix (vmo j + r) i) fun r => cb' (llen (vl j)) (craw (vf j + r)) fun k => GG (lx (vl j) k)
lemma fn_Y (H : Facts) {i} (h : i < nU) : fn (nU + i) = cb' nV vv (YY · i) := by
  obtain ⟨-, -, a, b, c⟩ := (f14 H).1
  --> a : ∀ i < nU, li i = 0 ∧ li (nU + i) = 1;  b : ∀ k < llen 1, lx 1 k = k
  --> c : ∀ j < nV, (∀ r < vr j, li (vf j + r) = vl j) ∧ ∀ k < llen (vl j), lx (vl j) k < llen 1 ∧ vpos j (lx (vl j) k) = k ∧ pa (cv j) < 2 * pa (lx (vl j) k)
  have e (k) : cf (nU + i) k = yco i k := by rw [cf, if_neg (by unfold nT; omega), if_pos (by omega), Nat.add_sub_cancel_left]
  ext x; rw [fn, (a i h).2, cb_apply, cb_apply, sum_rc fun k hk => by rw [b k hk, e, yco, sum_mul], sum_comm]
  --> x : Space
  --> ⊢ ∑ y ∈ range nV, ∑ x_1 ∈ range (llen 1), (if vpos y x_1 < llen (vl y) ∧ lx (vl y) (vpos y x_1) = x_1 then vv y * ∑ r ∈ range (vr y), vmix (vmo y + r) i * craw (vf y + r) (vpos y x_1) else 0) * (GG x_1) x = ∑ k ∈ range nV, vv k * (YY k i) x
  refine sum_rc fun j hj => ?_
  --> j : ℕ;  hj : j < nV
  --> ⊢ ∑ x_1 ∈ range (llen 1), (if vpos j x_1 < llen (vl j) ∧ lx (vl j) (vpos j x_1) = x_1 then vv j * ∑ r ∈ range (vr j), vmix (vmo j + r) i * craw (vf j + r) (vpos j x_1) else 0) * (GG x_1) x = vv j * (YY j i) x
  obtain ⟨-, c⟩ := c j hj
  --> c : ∀ k < llen (vl j), lx (vl j) k < llen 1 ∧ vpos j (lx (vl j) k) = k ∧ pa (cv j) < 2 * pa (lx (vl j) k)
  simp only [ite_mul, zero_mul, ← sum_filter, YY, cb_apply]; push_sum; nth_rw 2 [sum_comm]
  --> ⊢ ∑ x_1 ∈ range (llen 1) with …, ∑ i_1 ∈ range (vr j), vv j * (vmix (vmo j + i_1) i * craw (vf j + i_1) (vpos j x_1)) * (GG x_1) x = ∑ y ∈ range (llen (vl j)), ∑ x_1 ∈ range (vr j), vv j * (vmix (vmo j + x_1) i * (craw (vf j + x_1) y * (GG (lx (vl j) y)) x))
  refine sum_nbij' (vpos j) (lx (vl j)) (by simp +contextual) (fun k hk => by simp [c k (mem_range.1 hk), mem_range.1 hk]) (by simp) (fun k hk => (c k (mem_range.1 hk)).2.1) fun p hp => ?_
  --> p : ℕ;  hp : p ∈ {a ∈ range (llen 1) | vpos j a < llen (vl j) ∧ lx (vl j) (vpos j a) = a}
  --> ⊢ ∑ i_1 ∈ range (vr j), vv j * (vmix (vmo j + i_1) i * craw (vf j + i_1) (vpos j p)) * (GG p) x = ∑ x_1 ∈ range (vr j), vv j * (vmix (vmo j + x_1) i * (craw (vf j + x_1) (vpos j p) * (GG (lx (vl j) (vpos j p))) x))
  rw [(mem_filter.1 hp).2.2]; /-> ⊢ … = ∑ x_1 ∈ range (vr j), vv j * (vmix (vmo j + x_1) i * (craw (vf j + x_1) (vpos j p) * (GG p) x)) -/ scr

lemma int_cbl {n c} {f : ℕ → Sw} {g w : Space → ℝ} {v : ℕ → ℝ} (h : ∀ k < n, HasInt (fun x => f k x * g x * w x) (v k)) :
    HasInt (fun x => cb' n c f x * g x * w x) (∑ k ∈ range n, c k * v k) :=
  (HasInt.sum _ fun k hk => (h k (mem_range.1 hk)).cmul (c k)).congr (fun x => by rw [cb_apply]; push_sum; scr) rfl
lemma int_cbr {n c} {f : ℕ → Sw} {g w : Space → ℝ} {v : ℕ → ℝ} (h : ∀ k < n, HasInt (fun x => g x * f k x * w x) (v k)) :
    HasInt (fun x => g x * cb' n c f x * w x) (∑ k ∈ range n, c k * v k) :=
  (HasInt.sum _ fun k hk => (h k (mem_range.1 hk)).cmul (c k)).congr (fun x => by rw [cb_apply]; push_sum; scr) rfl
lemma qf_bil (B : Sw →ₗ[ℝ] Sw →ₗ[ℝ] ℝ) {n c} {f g : ℕ → Sw} {m} (h : ∀ i < n, ∀ j < n, B (f i) (g j) = m i j) : qf n m c = B (cb' n c f) (cb' n c g) := by
  rw [cb', cb', bil_comb]; /-> ⊢ qf n m c = ∑ i ∈ range n, ∑ j ∈ range n, c i * c j * (B (f i)) (g j) -/ exact sum_rc fun i a => sum_rc fun j b => by rw [h i a j b]; /-> i : ℕ;  a : i < n;  j : ℕ;  b : j < n  ⊢ c i * m i j * c j = c i * c j * m i j -/ ring
lemma qf_cmul (n m x) (c : ℝ) : qf n (fun i j => c * m i j) x = c * qf n m x := by unfold qf; push_sum; scr
lemma qf_sum (n k x) (m : ℕ → ℕ → ℕ → ℝ) : qf n (fun i j => ∑ t ∈ range k, m t i j) x = ∑ t ∈ range k, qf n (m t) x := by
  unfold qf; push_sum; exact (sum_rot ..).symm
def mulL (g : Sw) : Sw →ₗ[ℝ] Sw := (SchwartzMap.pairing (ContinuousLinearMap.mul ℝ ℝ) g).toLinearMap
lemma mulL_ip (g a b : Sw) : ip (mulL g a) b = ip g (mulS a b) := ip_eq ((has_ip _ _).congr (fun _ => mul_assoc ..) rfl)

lemma local_le (H : Facts) (φ : Sw) : ∃ (v w : Sw) (c : ℕ → ℝ), (∀ i < nU, c i = ip (cb' nA (cd i) fn) v) ∧ φ = v - eps • cb' nU c fn ∧ w = v - tau • cb' nU c fn ∧
    rho * kin v v + ∑ i ∈ range nU, c i * (∑ h ∈ range nU, auu i h * c h + 2 * rho * (ip (fn (nU + i)) v + kpr * ip (fn i) v)) - ∑ c ∈ range nC, cb c / pmass (cv c) * ip (GG (cv c)) w ^ 2 ≤
      kin φ φ + kap * ip φ φ + ip hv (mulS φ φ) - ∫ x, vnuc nuclei x * φ x ^ 2 := by
  obtain ⟨⟨-, -, -, -, hp⟩, P, who, -⟩ := f14 H
  --> hp : ∀ j < nV, (∀ r < vr j, li (vf j + r) = vl j) ∧ ∀ k < llen (vl j), lx (vl j) k < llen 1 ∧ vpos j (lx (vl j) k) = k ∧ pa (cv j) < 2 * pa (lx (vl j) k)
  --> P : psd nU fun i j => ∑ h ∈ range nU, cpre i h * cmat h j - if i = j then 1e-2 else 0
  --> who : ∀ j < nV, ∀ k < llen (vl j), vwho (vko j + k) = j
  have pl := H.2.2.2.2.2.2.2.2.1.2.2.1
  --> pl : ∀ j < nV, 0 < vlam j
  obtain ⟨c, hc⟩ : ∃ c : ℕ → ℝ, ∀ j < nU, ip (cb' nA (cd j) fn) φ = dot nU c (cmat · j) := by
    obtain ⟨c, hc⟩ := solve (n := nU) (m := fun i j => ∑ h ∈ range nU, cpre i h * cmat h j) (δ := 0.01) (by norm_num) (fun x => by
      --> x : ℕ → ℝ
      --> ⊢ ∑ i ∈ range nU, 1e-2 * (x i * x i) ≤ qf nU (fun i j => ∑ h ∈ range nU, cpre i h * cmat h j) x
      rw [← qf_diag, ← sub_nonneg, ← qf_sub]; exact P x) fun j => ip (cb' nA (cd j) fn) φ
    --> c : ℕ → ℝ
    --> hc : ∀ j < nU, (ip (cb' nA (cd j) fn)) φ = dot nU c fun x => ∑ h ∈ range nU, cpre x h * cmat h j
    exact ⟨fun h => dot nU c (cpre · h), fun j h => by rw [hc j h]; unfold dot; push_sum; rw [sum_comm]; /-> j : ℕ;  h : j < nU  ⊢ ∑ y ∈ range nU, ∑ x ∈ range nU, c x * (cpre x y * cmat y j) = ∑ x ∈ range nU, ∑ i ∈ range nU, c i * cpre i x * cmat x j -/ scr⟩
  obtain ⟨U, hU⟩ : ∃ U, cb' nU c fn = U := ⟨_, rfl⟩
  obtain ⟨v, hφ⟩ : ∃ v, φ = v - eps • U := ⟨φ + eps • U, by simp⟩
  obtain ⟨w, hw⟩ : ∃ w, w = v - tau • U := ⟨_, rfl⟩
  have C (j) (hj : j < nU) : c j = ip (cb' nA (cd j) fn) v := by
    have := hc j hj
    --> this : (ip (cb' nA (cd j) fn)) φ = dot nU c fun x => cmat x j
    have e : ∑ i ∈ range nU, c i * ∑ m ∈ range nA, cd j m * su i m = ip (cb' nA (cd j) fn) U := by
      rw [ip_comm, ← hU, bil_cb]; /-> ⊢ ∑ i ∈ range nU, c i * ∑ m ∈ range nA, cd j m * su i m = ∑ k ∈ range nU, c k * (ip (fn k)) (cb' nA (cd j) fn) -/ exact sum_rc fun i h => by simp only [lin_cb, su_eq H h]
    simp only [dot, cmat, mul_sub, sum_sub_distrib, mul_ite, mul_one, mul_zero, sum_ite_eq', mem_range, hj, if_true, hφ, map_sub, map_smul,
      smul_eq_mul, mul_left_comm _ eps, ← mul_sum, e] at this
    --> this : (ip (cb' nA (cd j) fn)) v - eps * (ip (cb' nA (cd j) fn)) U = c j - eps * (ip (cb' nA (cd j) fn)) U
    linarith
  refine ⟨v, w, c, C, hU ▸ hφ, hU ▸ hw, ?_⟩
  --> ⊢ rho * (kin v) v + ∑ i ∈ range nU, c i * (∑ h ∈ range nU, auu i h * c h + 2 * rho * ((ip (fn (nU + i))) v + kpr * (ip (fn i)) v)) - ∑ c ∈ range nC, cb c / pmass (cv c) * (ip (GG (cv c))) w ^ 2 ≤ (kin φ) φ + kap * (ip φ) φ + (ip hv) (mulS φ φ) - ∫ (x : Space), vnuc nuclei x * φ x ^ 2
  have pc' (j) (hj : j < nV) : rho ^ 2 * ((vv j - vm j) * ip (GG (cv j)) (mulS U U)) + rho ^ 2 * (vm j * qf nU (fun i h => ∑ r ∈ range (vr j), vmix (vmo j + r) i * vfu j r h) c) +
      2 * rho * (vv j * ip (cb' nU c (YY j)) w) + (vv j - vlam j) * ip (GG (cv j)) (mulS w w) ≤ vv j * ip (GG (cv j)) (mulS φ φ) := by
    have I (i h) : HasInt (fun x => YY j i x * YY j h x * gs (-pa (cv j)) (ptv (pc (cv j))) x) (∑ r ∈ range (vr j), vmix (vmo j + r) i * ∑ s ∈ range (vr j), vmix (vmo j + s) h * vff j r s) :=
      int_cbl fun r hr => int_cbr fun s hs => by
        --> i h r : ℕ;  hr : r < vr j;  s : ℕ;  hs : s < vr j
        --> ⊢ HasInt (fun x => (cb' (llen (vl j)) (craw (vf j + r)) fun k => GG (lx (vl j) k)) x * (cb' (llen (vl j)) (craw (vf j + s)) fun k => GG (lx (vl j) k)) x * gs (-pa (cv j)) (ptv (pc (cv j))) x) (vff j r s)
        rw [vff, if_pos hr]; refine int_cbl fun k hk => ?_
        --> k : ℕ;  hk : k < llen (vl j)
        --> ⊢ HasInt (fun x => (GG (lx (vl j) k)) x * … * gs (-pa (cv j)) (ptv (pc (cv j))) x) (vsf (vko j + k) s)
        rw [vsf, who j hj k hk, if_pos hs]; refine int_cbr fun l hl => ?_
        --> l : ℕ;  hl : l < llen (vl j)
        --> ⊢ HasInt (fun x => (GG (lx (vl j) k)) x * (GG (lx (vl j) l)) x * gs (-pa (cv j)) (ptv (pc (cv j))) x) (vs (vko j + k) l)
        rw [vs, who j hj k hk, if_pos hl, Nat.add_sub_cancel_left]
        --> ⊢ HasInt … (three (lx (vl j) k) (lx (vl j) l) (-pa (cv j)) (cv j))
        exact int_three _ _ _ (by linarith [((hp j hj).2 k hk).2.2, ((hp j hj).2 l hl).2.2])
    have J := int_cbl (n := nU) (c := c) fun i _ => int_cbr (n := nU) (c := c) fun h _ => I i h
    --> J : HasInt (fun x => (cb' nU c (YY j)) x * (cb' nU c (YY j)) x * gs (-pa (cv j)) (ptv (pc (cv j))) x) (∑ k ∈ range nU, c k * ∑ k_1 ∈ range nU, c k_1 * ∑ r ∈ range (vr j), vmix (vmo j + r) k * ∑ s ∈ range (vr j), vmix (vmo j + s) k_1 * vff j r s)
    have e := qf_bil ip (n := nU) (c := c) (f := YY j) (g := fn) (m := fun i h => ∑ r ∈ range (vr j), vmix (vmo j + r) i * ∑ k ∈ range (llen (vl j)), craw (vf j + r) k * Numerics.sup h (lx (vl j) k))
      fun i _ h b => by rw [ip_comm]; /-> i : ℕ;  x✝ : i < nU;  h : ℕ;  b : h < nU  ⊢ (ip (fn h)) (YY j i) = ∑ r ∈ range (vr j), vmix (vmo j + r) i * ∑ k ∈ range (llen (vl j)), craw (vf j + r) k * Numerics.sup h (lx (vl j) k) -/ simp only [YY, lin_cb, sup_eq H b]
    --> e : qf nU (fun i h => ∑ r ∈ range (vr j), vmix (vmo j + r) i * ∑ k ∈ range (llen (vl j)), craw (vf j + r) k * Numerics.sup h (lx (vl j) k)) c = (ip (cb' nU c (YY j))) (cb' nU c fn)
    generalize cb' nU c (YY j) = y at *
    --> y : Sw;  J : HasInt (fun x => y x * y x * gs (-pa (cv j)) (ptv (pc (cv j))) x) …
    --> e : … = (ip y) (cb' nU c fn)
    --> ⊢ … + 2 * rho * (vv j * (ip y) w) + … ≤ vv j * (ip (GG (cv j))) (mulS φ φ)
    have K := (((has_ip y U).cmul 2).sub J).congr (fun _ => rfl) (v := qf nU (fun i h => ∑ r ∈ range (vr j), vmix (vmo j + r) i * vfu j r h) c) (by
      --> ⊢ … = 2 * (ip y) U - ∑ k ∈ range nU, c k * ∑ k_1 ∈ range nU, c k_1 * ∑ r ∈ range (vr j), vmix (vmo j + r) k * ∑ s ∈ range (vr j), vmix (vmo j + s) k_1 * vff j r s
      rw [← hU, ← e]; simp only [qf, mul_sum (range nU), mul_sum (range (vr j)) _ (c _), sum_mul (range (vr j)), mul_sum (range (vr j)) _ (2 : ℝ), ← sum_sub_distrib]
      --> ⊢ ∑ x ∈ range nU, ∑ x_1 ∈ range nU, ∑ i ∈ range (vr j), c x * (vmix (vmo j + i) x * vfu j i x_1) * c x_1 = ∑ x ∈ range nU, ∑ x_1 ∈ range nU, ∑ x_2 ∈ range (vr j), (2 * (c x * (vmix (vmo j + x_2) x * ∑ k ∈ range (llen (vl j)), craw (vf j + x_2) k * Numerics.sup x_1 (lx (vl j) k)) * c x_1) - c x * (c x_1 * (vmix (vmo j + x_2) x * ∑ s ∈ range (vr j), vmix (vmo j + s) x_1 * vff j x_2 s)))
      refine sum_cg fun i => sum_cg fun h => sum_rc fun r hr => ?_
      --> i h r : ℕ;  hr : r < vr j
      --> ⊢ c i * (vmix (vmo j + r) i * vfu j r h) * c h = 2 * (c i * (vmix (vmo j + r) i * ∑ k ∈ range (llen (vl j)), craw (vf j + r) k * Numerics.sup h (lx (vl j) k)) * c h) - c i * (c h * (vmix (vmo j + r) i * ∑ s ∈ range (vr j), vmix (vmo j + s) h * vff j r s))
      rw [vfu, if_pos hr]; /-> ⊢ c i * (vmix (vmo j + r) i * (2 * … - …)) * c h = 2 * (c i * (vmix (vmo j + r) i * ∑ k ∈ range (llen (vl j)), craw (vf j + r) k * Numerics.sup h (lx (vl j) k)) * c h) - c i * (c h * (vmix (vmo j + r) i * ∑ s ∈ range (vr j), vmix (vmo j + s) h * vff j r s)) -/ ring)
    --> K : HasInt (fun x => 2 * (y x * U x) - y x * y x * gs (-pa (cv j)) (ptv (pc (cv j))) x) (qf nU (fun i h => ∑ r ∈ range (vr j), vmix (vmo j + r) i * vfu j r h) c)
    refine ((((((has_ip _ _).cmul _).cmul _).add ((K.cmul _).cmul _)).add (((has_ip _ _).cmul _).cmul _)).add ((has_ip _ _).cmul _)).le ((has_ip _ _).cmul _) fun x => ?_
    --> x : Space
    --> ⊢ rho ^ 2 * ((vv j - vm j) * ((GG (cv j)) x * (mulS U U) x)) + rho ^ 2 * (vm j * (2 * (y x * U x) - y x * y x * gs (-pa (cv j)) (ptv (pc (cv j))) x)) + 2 * rho * (vv j * (y x * w x)) + (vv j - vlam j) * ((GG (cv j)) x * (mulS w w) x) ≤ vv j * ((GG (cv j)) x * (mulS φ φ) x)
    have : φ x = rho * U x + w x := by simp only [hφ, hw, subS, smulS, rho]; /-> ⊢ v x - eps * U x = (tau - eps) * U x + (v x - tau * U x) -/ ring
    simp only [mulS_apply, this, GG_apply, vm]
    --> ⊢ rho ^ 2 * ((vv j - vv j ^ 2 / vlam j) * (gs (pa (cv j)) (ptv (pc (cv j))) x * (U x * U x))) + rho ^ 2 * (vv j ^ 2 / vlam j * …) + 2 * rho * (vv j * (y x * w x)) + (vv j - vlam j) * (gs (pa (cv j)) (ptv (pc (cv j))) x * (w x * w x)) ≤ vv j * (gs (pa (cv j)) (ptv (pc (cv j))) x * ((rho * U x + w x) * (rho * U x + w x)))
    rw [show gs (-pa (cv j)) (ptv (pc (cv j))) x = (gs (pa (cv j)) (ptv (pc (cv j))) x)⁻¹ by simp [gs, ← exp_neg]]
    --> ⊢ … + rho ^ 2 * (vv j ^ 2 / vlam j * (2 * (y x * U x) - y x * y x * (gs (pa (cv j)) (ptv (pc (cv j))) x)⁻¹)) + 2 * rho * (vv j * (y x * w x)) + … ≤ …
    have := pl j hj; have := gs_pos (pa (cv j)) (ptv (pc (cv j))) x
    --> this✝ : 0 < vlam j;  this : 0 < gs (pa (cv j)) (ptv (pc (cv j))) x
    generalize gs (pa (cv j)) (ptv (pc (cv j))) x = g at *
    --> g : ℝ;  this : 0 < g
    --> ⊢ rho ^ 2 * ((vv j - vv j ^ 2 / vlam j) * (g * (U x * U x))) + rho ^ 2 * (vv j ^ 2 / vlam j * (2 * (y x * U x) - y x * y x * g⁻¹)) + 2 * rho * (vv j * (y x * w x)) + (vv j - vlam j) * (g * (w x * w x)) ≤ vv j * (g * …)
    rw [← sub_nonneg]; refine le_of_le_of_eq (b := (vv j * rho * (g * U x - y x) + vlam j * g * w x) ^ 2 / (vlam j * g)) (by positivity) ?_
    --> ⊢ (vv j * rho * (g * U x - y x) + vlam j * g * w x) ^ 2 / (vlam j * g) = … - (rho ^ 2 * ((vv j - vv j ^ 2 / vlam j) * (g * (U x * U x))) + rho ^ 2 * (vv j ^ 2 / vlam j * (2 * (y x * U x) - y x * y x * g⁻¹)) + 2 * rho * (vv j * (y x * w x)) + (vv j - vlam j) * (g * (w x * w x)))
    field_simp; /-> ⊢ (vv j * rho * (g * U x - y x) + g * vlam j * w x) ^ 2 = vv j * g ^ 2 * vlam j * (rho * U x + w x) ^ 2 - (vv j * rho * (rho * (g ^ 2 * U x ^ 2 * (vlam j - vv j) + vv j * y x * (g * U x * 2 - y x)) + g * y x * vlam j * w x * 2) + g ^ 2 * vlam j * w x ^ 2 * (vv j - vlam j)) -/ ring
  have S := sum_rl pc'
  --> S : ∑ i ∈ range nV, (rho ^ 2 * ((vv i - vm i) * (ip (GG (cv i))) (mulS U U)) + rho ^ 2 * (vm i * qf nU (fun i_1 h => ∑ r ∈ range (vr i), vmix (vmo i + r) i_1 * vfu i r h) c) + 2 * rho * (vv i * (ip (cb' nU c (YY i))) w) + (vv i - vlam i) * (ip (GG (cv i))) (mulS w w)) ≤ ∑ i ∈ range nV, vv i * (ip (GG (cv i))) (mulS φ φ)
  simp only [sum_add_distrib, ← mul_sum] at S
  --> S : rho ^ 2 * ∑ i ∈ range nV, (vv i - vm i) * (ip (GG (cv i))) (mulS U U) + rho ^ 2 * ∑ i ∈ range nV, vm i * … + 2 * rho * ∑ i ∈ range nV, vv i * (ip (cb' nU c (YY i))) w + ∑ x ∈ range nV, (vv x - vlam x) * (ip (GG (cv x))) (mulS w w) ≤ …
  obtain ⟨B, hB⟩ : ∃ B : Sw →ₗ[ℝ] Sw →ₗ[ℝ] ℝ, ∀ a b, B a b = rho ^ 2 * ∑ j ∈ range nV, (vv j - vm j) * ip (GG (cv j)) (mulS a b) - tau * eps * rho * kin a b :=
    ⟨rho ^ 2 • ∑ j ∈ range nV, (vv j - vm j) • ip ∘ₗ mulL (GG (cv j)) - (tau * eps * rho) • kin, by simp [mulL_ip]⟩
  have sB (a b) : B a b = B b a := by rw [hB, hB, kin_comm, show mulS a b = mulS b a by ext; /-> x✝ : Space  ⊢ (mulS a b) x✝ = (mulS b a) x✝ -/ simp [mul_comm]]
  have e1 := qf_bil B (n := nU) (c := c) (f := fn) (g := fn) (m := fun i h => ∑ k ∈ range (llen 0), craw i k * hbu h k) fun i a h b => by
    --> i : ℕ;  a : i < nU;  h : ℕ;  b : h < nU
    --> ⊢ (B (fn i)) (fn h) = ∑ k ∈ range (llen 0), craw i k * hbu h k
    rw [fn_U H a, fn_U H b, bil_cb]; sc; rw [lin_cb, hbu]; congr 1; sc
    --> ⊢ craw h i✝ * (B (GG (lx 0 i✝¹))) (GG (lx 0 i✝)) = craw h i✝ * hb (ts i✝¹ i✝)
    rw [← ts_sym (fun a b => B (GG (lx 0 a)) (GG (lx 0 b))) fun _ _ => sB .., hB]
    --> ⊢ craw h i✝ * (rho ^ 2 * ∑ j ∈ range nV, (vv j - vm j) * (ip (GG (cv j))) (mulS (GG (lx 0 (ta (ts i✝¹ i✝)))) (GG (lx 0 (tb (ts i✝¹ i✝))))) - tau * eps * rho * (kin (GG (lx 0 (ta (ts i✝¹ i✝))))) (GG (lx 0 (tb (ts i✝¹ i✝))))) = craw h i✝ * hb (ts i✝¹ i✝)
    simp only [ip_comm (GG _), ip_three, kin_GG]; /-> ⊢ craw h i✝ * (rho ^ 2 * ∑ x ∈ range nV, (vv x - vm x) * three (lx 0 (ta (ts i✝¹ i✝))) (lx 0 (tb (ts i✝¹ i✝))) (pa (cv x)) (cv x) - tau * eps * rho * pkin (lx 0 (ta (ts i✝¹ i✝))) (lx 0 (tb (ts i✝¹ i✝)))) = craw h i✝ * hb (ts i✝¹ i✝) -/ rfl
  --> e1 : qf nU (fun i h => ∑ k ∈ range (llen 0), craw i k * hbu h k) c = (B (cb' nU c fn)) (cb' nU c fn)
  have e2 := qf_bil ip (n := nU) (c := c) (f := fn) (g := fn) fun i _ h b => (ip_comm ..).trans (su_eq H b i)
  --> e2 : qf nU (fun i h => su h i) c = (ip (cb' nU c fn)) (cb' nU c fn)
  have e3 := qf_bil ip (n := nU) (c := c) (f := fun i => fn (nU + i)) (g := fn) fun i _ h b => (ip_comm ..).trans (su_eq H b _)
  --> e3 : qf nU (fun i h => su h (nU + i)) c = (ip (cb' nU c fun i => fn (nU + i))) (cb' nU c fn)
  have e4 : ∑ j ∈ range nV, vv j * ip (cb' nU c (YY j)) w = ip (cb' nU c fun i => fn (nU + i)) w := by
    simp only [bil_cb, mul_sum]; rw [sum_comm]; refine sum_rc fun i h => ?_
    --> i : ℕ;  h : i < nU  ⊢ ∑ x ∈ range nV, vv x * (c i * (ip (YY x i)) w) = c i * (ip (fn (nU + i))) w
    rw [fn_Y H h, bil_cb]; push_sum; /-> ⊢ ∑ x ∈ range nV, vv x * (c i * (ip (YY x i)) w) = ∑ i_1 ∈ range nV, c i * (vv i_1 * (ip (YY i_1 i)) w) -/ scr
  have e5 : ∑ i ∈ range nU, c i * (∑ h ∈ range nU, auu i h * c h + 2 * rho * (ip (fn (nU + i)) v + kpr * ip (fn i) v)) = qf nU auu c + 2 * rho * (ip (cb' nU c fun i => fn (nU + i)) v + kpr * ip U v) := by
    simp only [mul_add (c _), sum_add_distrib, ← hU, bil_cb, qf]; /-> ⊢ ∑ x ∈ range nU, c x * ∑ h ∈ range nU, auu x h * c h + ∑ x ∈ range nU, c x * (2 * rho * ((ip (fn (nU + x))) v + kpr * (ip (fn x)) v)) = ∑ i ∈ range nU, ∑ j ∈ range nU, c i * auu i j * c j + 2 * rho * (∑ k ∈ range nU, c k * (ip (fn (nU + k))) v + kpr * ∑ k ∈ range nU, c k * (ip (fn k)) v) -/ congr 1 <;> push_sum <;> scr
  rw [e5]; unfold auu
  --> ⊢ rho * (kin v) v + (qf nU (fun i h => ∑ k ∈ range (llen 0), craw i k * hbu h k + rho ^ 2 * ∑ j ∈ range nV, vm j * ∑ r ∈ range (vr j), vmix (vmo j + r) i * vfu j r h + kpr * (rho ^ 2 - 2 * rho * tau) * su h i - 2 * rho * tau * su h (nU + i)) c + 2 * rho * ((ip (cb' nU c fun i => fn (nU + i))) v + kpr * (ip U) v)) - … ≤ …
  rw [qf_sub, qf_add, qf_add, qf_cmul, qf_cmul, qf_cmul, e1, e2, e3, qf_sum, hU, hB]
  --> ⊢ rho * (kin v) v + (rho ^ 2 * ∑ j ∈ range nV, (vv j - vm j) * (ip (GG (cv j))) (mulS U U) - tau * eps * rho * (kin U) U + rho ^ 2 * ∑ t ∈ range nV, qf nU (fun i h => vm t * ∑ r ∈ range (vr t), vmix (vmo t + r) i * vfu t r h) c + kpr * (rho ^ 2 - 2 * rho * tau) * (ip U) U - 2 * rho * tau * … U + 2 * rho * ((ip (cb' nU c fun i => fn (nU + i))) v + kpr * (ip U) v)) - … ≤ …
  simp only [qf_cmul]; rw [e4] at S
  --> S : … + 2 * rho * (ip (cb' nU c fun i => fn (nU + i))) w + … ≤ …
  --> ⊢ rho * (kin v) v + (… + rho ^ 2 * ∑ x ∈ range nV, vm x * qf nU (fun i j => ∑ r ∈ range (vr x), vmix (vmo x + r) i * vfu x r j) c + … - … + …) - … ≤ …
  generalize (cb' nU c fun i => fn (nU + i)) = Y at *
  --> Y : Sw;  S : … + 2 * rho * (ip Y) w + … ≤ …
  --> e3 : qf nU (fun i h => su h (nU + i)) c = (ip Y) (cb' nU c fn)
  --> e4 : ∑ j ∈ range nV, vv j * (ip (cb' nU c (YY j))) w = (ip Y) w
  --> e5 : … = qf nU auu c + 2 * rho * ((ip Y) v + kpr * (ip U) v)
  --> ⊢ rho * (kin v) v + (… - 2 * rho * tau * (ip Y) U + 2 * rho * ((ip Y) v + kpr * (ip U) v)) - … ≤ …
  have ex (B : Sw →ₗ[ℝ] Sw →ₗ[ℝ] ℝ) (h : B v U = B U v) {f t} (e : f = v - t • U) : B f f = B v v - 2 * t * B U v + t ^ 2 * B U U := by simp [e, h]; /-> ⊢ (B v) v - t * (B U) v - t * ((B U) v - t * (B U) U) = (B v) v - 2 * t * (B U) v + t ^ 2 * (B U) U -/ ring
  have e7 : ip Y w = ip Y v - tau * ip Y U := by simp [hw]
  have a := pot_le H φ
  --> a : ∑ j ∈ range nV, vv j * (ip (GG (cv j))) (mulS φ φ) + (tau - 1) * (kin φ) φ + (kpr - kap) * (ip φ) φ ≤ (ip hv) (mulS φ φ) - ∫ (x : Space), vnuc nuclei x * φ x ^ 2
  have b := cover_ineq H w
  --> b : 0 ≤ ∑ j ∈ range nV, (vv j - vlam j) * (ip (GG (cv j))) (mulS w w) + kpr * (ip w) w + eps * (kin w) w + ∑ c ∈ range nC, cb c / pmass (cv c) * (ip (GG (cv c))) w ^ 2
  simp only [ex kin (kin_comm ..) hφ, ex kin (kin_comm ..) hw, ex ip (ip_comm ..) hφ, ex ip (ip_comm ..) hw, e7, rho] at a b S ⊢
  --> a : … + (tau - 1) * ((kin v) v - 2 * eps * (kin U) v + eps ^ 2 * (kin U) U) + (kpr - kap) * ((ip v) v - 2 * eps * (ip U) v + eps ^ 2 * (ip U) U) ≤ …
  --> b : 0 ≤ … + kpr * ((ip v) v - 2 * tau * (ip U) v + tau ^ 2 * (ip U) U) + eps * ((kin v) v - 2 * tau * (kin U) v + tau ^ 2 * (kin U) U) + …
  --> S : (tau - eps) ^ 2 * … + (tau - eps) ^ 2 * … + 2 * (tau - eps) * ((ip Y) v - tau * (ip Y) U) + … ≤ …
  --> ⊢ (tau - eps) * (kin v) v + ((tau - eps) ^ 2 * … - tau * eps * (tau - eps) * (kin U) U + (tau - eps) ^ 2 * … + kpr * ((tau - eps) ^ 2 - 2 * (tau - eps) * tau) * (ip U) U - 2 * (tau - eps) * tau * (ip Y) U + 2 * (tau - eps) * ((ip Y) v + kpr * (ip U) v)) - … ≤ (kin v) v - 2 * eps * (kin U) v + eps ^ 2 * (kin U) U + kap * ((ip v) v - 2 * eps * (ip U) v + eps ^ 2 * (ip U) U) + (ip hv) (mulS φ φ) - …
  linear_combination a + b + S

lemma gff_comm (m n) : gff m n = gff n m := by simp only [gff, gpf, lx, gp]; push_sum; rw [sum_comm]; sc; rw [ts_comm]; /-> ⊢ cf m i✝ * (cf n i✝¹ * gp0 (ts (lflat (loff (li n) + i✝¹)) (lflat (loff (li m) + i✝)))) = cf n i✝¹ * (cf m i✝ * gp0 (ts (lflat (loff (li n) + i✝¹)) (lflat (loff (li m) + i✝)))) -/ ring
lemma gg_eq (m n) : gg m n = gff m n + if m = n then (if m < nA then 0.00000001 + gdel m ^ 2 else 0) else 0 := by
  rw [gg, gg0, gff_comm (tb _), ite_self, ts_sym gff gff_comm, ite_and]
lemma gg_comm (m n) : gg m n = gg n m := by rw [gg_eq, gg_eq, gff_comm]; /-> ⊢ (gff n m + if m = n then if m < nA then 1e-8 + gdel m ^ 2 else 0 else 0) = gff n m + if n = m then if n < nA then 1e-8 + gdel n ^ 2 else 0 else 0 -/ grind

lemma dom_fn (H : Facts) (v : Sw) : Dom (rho * kin v v) (fun m => ip (fn m) v) gff := by
  have r := (f14 H).1.1
  --> r : 0 < rho
  have D : Dom (rho * kin v v) (fun p => ip (GG p) v) gp := fun s c => by
    --> s : Finset ℕ;  c : ℕ → ℝ
    --> ⊢ 2 * ∑ i ∈ s, c i * (fun p => (ip (GG p)) v) i ≤ rho * (kin v) v + ∑ i ∈ s, ∑ j ∈ s, c i * c j * gp i j
    have := mul_le_mul_of_nonneg_left (green_le s (fun p => 1 / pa p) (fun p => c p / rho * pmass p) (fun p => ptv (pc p)) (fun p _ => one_div_pos.2 (pa_pos p)) v) r.le
    --> this : rho * (2 * (ip (∑ i ∈ s, (c i / rho * pmass i) • nS (1 / pa i) (ptv (pc i)))) v) ≤ rho * ((kin v) v + ∑ i ∈ s, ∑ j ∈ s, c i / rho * pmass i * (c j / rho * pmass j) * (coul (‖ptv (pc i) - ptv (pc j)‖ ^ 2) (1 / pa i + 1 / pa j) / (2 * π)))
    have e (p) : pmass p • nS (1 / pa p) (ptv (pc p)) = GG p := by ext x; rw [smulS, nS_apply (one_div_pos.2 (pa_pos p)), GG_apply, gs_nd (pa_pos p)]; /-> x : Space  ⊢ pmass p * nd (1 / pa p) (ptv (pc p)) x = p32 (π / pa p) * nd (1 / pa p) (ptv (pc p)) x -/ rfl
    simp only [mul_smul, e, LinearMap.map_sum₂, map_smul, LinearMap.smul_apply, smul_eq_mul, mul_add] at this
    --> this : rho * (2 * ∑ x ∈ s, c x / rho * (ip (GG x)) v) ≤ rho * (kin v) v + rho * …
    refine le_trans (le_of_eq ?_) (this.trans_eq (congrArg _ ?_)) <;> push_sum <;> sc
    --> i✝ : ℕ  ⊢ 2 * (c i✝ * (ip (GG i✝)) v) = rho * (2 * (c i✝ / rho * (ip (GG i✝)) v))
    · field_simp
    --> i✝¹ i✝ : ℕ
    --> ⊢ rho * (c i✝¹ / rho * pmass i✝¹ * (c i✝ / rho * pmass i✝) * (coul (‖ptv (pc i✝¹) - ptv (pc i✝)‖ ^ 2) (1 / pa i✝¹ + 1 / pa i✝) / (2 * π))) = c i✝¹ * c i✝ * gp i✝¹ i✝
    · rw [gp, gp0, ts_sym (fun a b => pmass a * pmass b * coulx (pdist a b) (1 / pa a + 1 / pa b)) fun a b => by rw [pdist, sq3_comm, add_comm, mul_comm (pmass a)]; /-> a b : ℕ  ⊢ pmass b * pmass a * coulx (sq3 (pc b 1 - pc a 1) (pc b 2 - pc a 2) (pc b 3 - pc a 3)) (1 / pa b + 1 / pa a) = pmass b * pmass a * coulx (pdist b a) (1 / pa b + 1 / pa a) -/ rfl,
        coulx_eq, dist_ptv, pdist]; /-> ⊢ rho * (… * (coul (sq3 (pc i✝¹ 1 - pc i✝ 1) (pc i✝¹ 2 - pc i✝ 2) (pc i✝¹ 3 - pc i✝ 3)) (1 / pa i✝¹ + 1 / pa i✝) / (2 * π))) = c i✝¹ * c i✝ * (pmass i✝¹ * pmass i✝ * coul (sq3 (pc i✝¹ 1 - pc i✝ 1) (pc i✝¹ 2 - pc i✝ 2) (pc i✝¹ 3 - pc i✝ 3)) (1 / pa i✝¹ + 1 / pa i✝) / (2 * π) / rho) -/ field_simp
  convert D.map fun m => cb' (llen (li m)) (cf m) fun k => fe (lx (li m) k) using 1
  --> ⊢ (fun m => (ip (fn m)) v) = fun m => (fl fun p => (ip (GG p)) v) (cb' (llen (li m)) (cf m) fun k => fe (lx (li m) k))
  · funext m; /-> m : ℕ  ⊢ (ip (fn m)) v = (fl fun p => (ip (GG p)) v) (cb' (llen (li m)) (cf m) fun k => fe (lx (li m) k)) -/ simp only [fn, bil_cb, lin_cb, fl_fe]
  --> ⊢ gff = fun m n => ((fb gp) (cb' (llen (li m)) (cf m) fun k => fe (lx (li m) k))) (cb' (llen (li n)) (cf n) fun k => fe (lx (li n) k))
  · funext m n; rw [bil_cb]; simp only [lin_cb, fb_fe]; /-> m n : ℕ  ⊢ gff m n = ∑ x ∈ range (llen (li m)), cf m x * ∑ x_1 ∈ range (llen (li n)), cf n x_1 * gp (lx (li m) x) (lx (li n) x_1) -/ rfl

def th (B p : ℕ) : Sw := if p < nI then fn (ith B p) else cb' nU (fref B (p - nI)) fn
def PQ (φ : Sw) : ℝ := ∑ B ∈ range (2 * nF), qf nM (gf B) (fun p => ip (th B p) φ) + QU (fun m => ip (raw m) φ) +
  -1 * ∑ m ∈ range nO, ip (cb' nU (zc m) fn) φ * ip (cb' nU (zc m) fn) φ
lemma ith_lt {B p} (hB : B < 2 * nF) (hp : p < nI) : ith B p < nT := by unfold ith nT; /-> ⊢ nU + nU + (B * nI + p) < nU + nU + 2 * nF * nI -/ nlinarith

theorem one_body (H : Facts) (φ : Sw) : PQ φ ≤ 2 * (kin φ φ + kap * ip φ φ + ip hv (mulS φ φ) - ∫ x, vnuc nuclei x * φ x ^ 2) := by
  obtain ⟨⟨-, nu, -⟩, -, -, ⟨nt, -⟩, ⟨iz, ig⟩, hcv, P, -⟩ := f14 H
  --> nu : nU + nU ≤ nA;  nt : nT ≤ nA;  iz : ∀ z < nZ, nT ≤ iu z ∧ iu z < nA ∧ nT ≤ ife z ∧ ife z < nA
  --> ig : ∀ g < nG, nT ≤ ie g ∧ ie g < nA ∧ nT ≤ ifu g ∧ ifu g < nA
  --> hcv : ∀ c < nC, llen (li (nA + c)) = 1 ∧ lx (li (nA + c)) 0 = cv c ∧ craw (nA + c) 0 = 1 ∧ ∀ k < nY, yi c k < nA
  --> P : psd (nA + nC) fun i j => if i < nA then if j < nA then if j < i then 2 * maa i j else if j = i then maa i j else 0 else 0 else if j < nA then -2 * mca (i - nA) j else mcc (i - nA) (j - nA)
  have pb := H.2.2.2.2.2.2.2.2.1.2.2.2.1
  --> pb : ∀ c < nC, 0 < cb c
  obtain ⟨v, w, c, hc, hφ, hw, le⟩ := local_le H φ
  --> v w : Sw;  c : ℕ → ℝ;  hc : ∀ i < nU, c i = (ip (cb' nA (cd i) fn)) v;  hφ : φ = v - eps • cb' nU c fn
  --> hw : w = v - tau • cb' nU c fn
  --> le : rho * (kin v) v + ∑ i ∈ range nU, c i * (∑ h ∈ range nU, auu i h * c h + 2 * rho * ((ip (fn (nU + i))) v + kpr * (ip (fn i)) v)) - ∑ c ∈ range nC, cb c / pmass (cv c) * (ip (GG (cv c))) w ^ 2 ≤ (kin φ) φ + kap * (ip φ) φ + (ip hv) (mulS φ φ) - ∫ (x : Space), vnuc nuclei x * φ x ^ 2
  obtain ⟨x, hx⟩ := solve (n := nA) (m := gg) (δ := 0.00000001) (by norm_num) (fun x => by
    --> x : ℕ → ℝ  ⊢ ∑ i ∈ range nA, 1e-8 * (x i * x i) ≤ qf nA gg x
    rw [← qf_diag, ← sub_nonneg, ← qf_sub]
    --> ⊢ 0 ≤ qf nA (fun i j => gg i j - if i = j then 1e-8 else 0) x
    have := dom_fn H 0 (range nA) x
    --> this : 2 * ∑ i ∈ range nA, x i * (fun m => (ip (fn m)) 0) i ≤ rho * (kin 0) 0 + ∑ i ∈ range nA, ∑ j ∈ range nA, x i * x j * gff i j
    simp only [map_zero, mul_zero, sum_const_zero, zero_add] at this
    --> this : 0 ≤ ∑ i ∈ range nA, ∑ j ∈ range nA, x i * x j * gff i j
    refine this.trans (sum_rl fun i a => sum_rl fun j _ => ?_)
    --> i : ℕ;  a : i < nA;  j : ℕ;  x✝ : j < nA
    --> ⊢ x i * x j * gff i j ≤ x i * (fun i j => gg i j - if i = j then 1e-8 else 0) i j * x j
    simp only [gg_eq, a, if_true]; split_ifs with e
    --> e : i = j  ⊢ x i * x j * gff i j ≤ x i * (gff i j + (1e-8 + gdel i ^ 2) - 1e-8) * x j
    · subst e; /-> ⊢ x i * x i * gff i i ≤ x i * (gff i i + (1e-8 + gdel i ^ 2) - 1e-8) * x i -/ linarith [sq_nonneg (x i * gdel i)]
    --> e : ¬i = j  ⊢ x i * x j * gff i j ≤ x i * (gff i j + 0 - 0) * x j
    · linarith) fun m => ip (fn m) v
  --> x : ℕ → ℝ;  hx : ∀ j < nA, (ip (fn j)) v = dot nA x fun x => gg x j
  replace hx : ∀ m < nA, Lf nA x (ip (fn m) v) (gg · m) := hx
  have Lc (i) (h : i < nU) : Lf nA x (c i) (gu · i) := by rw [hc i h, bil_cb]; /-> ⊢ Lf nA x (∑ k ∈ range nA, cd i k * (ip (fn k)) v) fun x => gu x i -/ exact .comb _ hx
  have sh (t : ℝ) (m) : ip (fn m) (v - t • cb' nU c fn) = ip (fn m) v - t * ∑ i ∈ range nU, su i m * c i := by
    simp only [map_sub, map_smul, smul_eq_mul, ip_comm _ (cb' _ _ _), su_cb H, mul_comm]
  have Lp (m) (h : m < nA) : Lf nA x (ip (fn m) φ) (gph · m) := by rw [hφ, sh]; /-> ⊢ Lf nA x ((ip (fn m)) v - eps * ∑ i ∈ range nU, su i m * c i) fun x => gph x m -/ exact (hx m h).sub ((Lf.comb _ Lc).cmul _)
  have Lr {m} (a : nT ≤ m) (h : m < nA) : Lf nA x (ip (raw m) φ) (gph · m) := fn_raw (.inr a) ▸ Lp m h
  have Lu (d) : Lf nA x (ip (cb' nU d fn) φ) fun a => ∑ i ∈ range nU, d i * gph a i := by rw [bil_cb]; /-> ⊢ Lf nA x (∑ k ∈ range nU, d k * (ip (fn k)) φ) fun a => ∑ i ∈ range nU, d i * gph a i -/ exact .comb _ fun i h => Lp i (by omega)
  have Lt (B) (hB : B < 2 * nF) (p) : Lf nA x (ip (th B p) φ) (tv · B p) := by
    unfold th tv; split_ifs with h; /-> h : p < nI  ⊢ Lf nA x ((ip (fn (ith B p))) φ) fun x => gph x (ith B p) -/ exacts [Lp _ ((ith_lt hB h).trans_le nt), Lu _]
  have R0 : Rep nA x (qf nA gg x) gg := ⟨gg_comm, rfl⟩
  have R : Rep nA x (qf nA gg x + ∑ i ∈ range nU, c i * (∑ h ∈ range nU, auu i h * c h + 2 * rho * (ip (fn (nU + i)) v + kpr * ip (fn i) v)) + -0.5 * PQ φ) maa :=
    (R0.add (rep_cross Lc fun i h => (Lf.comb (auu i) Lc).add (((hx (nU + i) (by omega)).add ((hx i (by omega)).cmul _)).cmul _))).add
    ((((Rep.sum fun B h => rep_block (gf B) fun p _ => Lt B h p).add
      ((rep_cross (fun z h => Lr (iz z h).1 (iz z h).2.1) fun z h => (Lf.comb (muu z) fun z h => Lr (iz z h).1 (iz z h).2.1).add ((Lr (iz z h).2.2.1 (iz z h).2.2.2).cmul 2)).add
       (rep_cross (fun z h => Lr (ig z h).1 (ig z h).2.1) fun z h => (Lf.comb (mee z) fun z h => Lr (ig z h).1 (ig z h).2.1).add ((Lr (ig z h).2.2.1 (ig z h).2.2.2).cmul (-2))))).add
      ((rep_cross (k := nO) (fun m _ => Lu (zc m)) fun m _ => Lu (zc m)).cmul (-1))).cmul (-0.5))
  have D : Dom (rho * kin v v) (fun m => ip (fn m) v) gg := fun s c => (dom_fn H v s c).trans (add_le_add le_rfl (sum_le_sum fun i _ => sum_le_sum fun j _ => by
    --> hc : ∀ i < nU, c✝ i = (ip (cb' nA (cd i) fn)) v;  hφ : φ = v - eps • cb' nU c✝ fn
    --> hw : w = v - tau • cb' nU c✝ fn
    --> le : rho * (kin v) v + ∑ i ∈ range nU, c✝ i * (∑ h ∈ range nU, auu i h * c✝ h + …) - … ≤ …
    --> Lc : ∀ i < nU, Lf nA x (c✝ i) fun x => gu x i
    --> sh : ∀ (t : ℝ) (m : ℕ), (ip (fn m)) (v - t • cb' nU c✝ fn) = (ip (fn m)) v - t * ∑ i ∈ range nU, su i m * c✝ i
    --> R : Rep nA x (qf nA gg x + ∑ i ∈ range nU, c✝ i * (∑ h ∈ range nU, auu i h * c✝ h + …) + -0.5 * PQ φ) maa
    --> s : Finset ℕ;  i : ℕ;  x✝¹ : i ∈ s;  j : ℕ;  x✝ : j ∈ s  ⊢ c i * c j * gff i j ≤ c i * c j * gg i j
    rw [gg_eq]; split_ifs with e <;> [skip; simp; simp]; subst e; /-> h✝ : i < nA  ⊢ c i * c i * gff i i ≤ c i * c i * (gff i i + (1e-8 + gdel i ^ 2)) -/ linarith [mul_self_nonneg (c i), sq_nonneg (c i * gdel i)]))
  obtain ⟨z, hz⟩ : ∃ z : ℕ → ℝ, ∀ d, z d = cb d / pmass (cv d) * ip (GG (cv d)) w := ⟨_, fun _ => rfl⟩
  obtain ⟨r, hr⟩ : ∃ r : ℕ → ℕ →₀ ℝ, ∀ d, r d = fe (nA + d) - cb' nY (yc d) fun k => fe (yi d k) := ⟨_, fun _ => rfl⟩
  have A := D.app (cb' nA x fe + cb' nC z r)
  --> A : 2 * (fl fun m => (ip (fn m)) v) (cb' nA x fe + cb' nC z r) ≤ rho * (kin v) v + ((fb gg) (cb' nA x fe + cb' nC z r)) (cb' nA x fe + cb' nC z r)
  have sy (a b) : fb gg a b = fb gg b a := by
    suffices fb gg = (fb gg).flip from congr($this a b)
    ext i j; /-> i j : ℕ  ⊢ ((fb gg ∘ₗ Finsupp.lsingle i) 1 ∘ₗ Finsupp.lsingle j) 1 = (((fb gg).flip ∘ₗ Finsupp.lsingle i) 1 ∘ₗ Finsupp.lsingle j) 1 -/ exact (fb_fe gg i j).trans ((gg_comm ..).trans (fb_fe gg j i).symm)
  have X (m) : fb gg (cb' nA x fe) (fe m) = dot nA x (gg · m) := by simp only [bil_cb, fb_fe, dot]
  have e0 : qf nA gg x = ∑ m ∈ range nA, x m * dot nA x (gg · m) := by rw [qf, sum_comm]; unfold dot; push_sum; /-> ⊢ ∑ y ∈ range nA, ∑ x_1 ∈ range nA, x x_1 * gg x_1 y * x y = ∑ x_1 ∈ range nA, ∑ i ∈ range nA, x x_1 * (x i * gg i x_1) -/ scr
  have e1 : fb gg (cb' nA x fe) (cb' nA x fe) = qf nA gg x := by rw [lin_cb, e0]; /-> ⊢ ∑ k ∈ range nA, x k * ((fb gg) (cb' nA x fe)) (fe k) = ∑ m ∈ range nA, x m * dot nA x fun x => gg x m -/ simp only [X]
  have e2 : fl (fun m => ip (fn m) v) (cb' nA x fe) = qf nA gg x := by rw [lin_cb, e0]; /-> ⊢ ∑ k ∈ range nA, x k * (fl fun m => (ip (fn m)) v) (fe k) = ∑ m ∈ range nA, x m * dot nA x fun x => gg x m -/ exact sum_rc fun m h => by rw [fl_fe, hx m h]
  have e3 : fb gg (cb' nC z r) (cb' nC z r) = ∑ d ∈ range nC, cb d / pmass (cv d) * ip (GG (cv d)) w ^ 2 - qf nC mcc z := by
    have g (d m) : fb gg (r d) (fe m) = gyy d m := by simp only [hr, map_sub, LinearMap.sub_apply, bil_cb, fb_fe, gyy]
    unfold mcc; rw [qf_sub, qf_diag, cb', bil_comb, ← sub_add, sub_eq_zero.2, zero_add, qf]
    --> ⊢ ∑ i ∈ range nC, ∑ j ∈ range nC, z i * z j * ((fb gg) (r i)) (r j) = ∑ i ∈ range nC, ∑ j ∈ range nC, z i * (gyy i (nA + j) - ∑ k ∈ range nY, yc j k * gyy i (yi j k)) * z j
    · refine sum_cg fun i => sum_cg fun j => ?_; rw [hr j, map_sub, lin_cb]; simp only [g]; /-> i j : ℕ  ⊢ z i * z j * (gyy i (nA + j) - ∑ x ∈ range nY, yc j x * gyy i (yi j x)) = z i * (gyy i (nA + j) - ∑ x ∈ range nY, yc j x * gyy i (yi j x)) * z j -/ ring
    --> ⊢ … = ∑ i ∈ range nC, pmass (cv i) / cb i * (z i * z i)
    · refine sum_rc fun d h => ?_; have := pb d h; have : 0 < pmass (cv d) := p32_pos (div_pos pi_pos (pa_pos _)); rw [hz]; /-> d : ℕ;  h : d < nC  ⊢ … = pmass (cv d) / cb d * (cb d / pmass (cv d) * (ip (GG (cv d))) w * (cb d / pmass (cv d) * (ip (GG (cv d))) w)) -/ field_simp
  have e4 : fl (fun m => ip (fn m) v) (cb' nC z r) - fb gg (cb' nA x fe) (cb' nC z r) =
      ∑ d ∈ range nC, cb d / pmass (cv d) * ip (GG (cv d)) w ^ 2 - ∑ d ∈ range nC, z d * dot nA x (mca d) := by
    rw [lin_cb, lin_cb, ← sum_sub_distrib, ← sum_sub_distrib]; refine sum_rc fun d h => ?_
    --> d : ℕ;  h : d < nC
    --> ⊢ z d * (fl fun m => (ip (fn m)) v) (r d) - z d * ((fb gg) (cb' nA x fe)) (r d) = … - z d * dot nA x (mca d)
    obtain ⟨a1, a2, a3, a4⟩ := hcv d h
    --> a1 : llen (li (nA + d)) = 1;  a2 : lx (li (nA + d)) 0 = cv d;  a3 : craw (nA + d) 0 = 1
    --> a4 : ∀ k < nY, yi d k < nA
    have f : GG (cv d) = fn (nA + d) := by rw [fn_raw (.inr (by omega)), raw, a1]; /-> ⊢ GG (cv d) = cb' 1 (craw (nA + d)) fun k => GG (lx (li (nA + d)) k) -/ simp [cb', a2, a3]
    have m : _ = dot nA x (mca d) := Lf.sub (rfl : Lf nA x _ (gg · (nA + d))) ((Lf.comb (su · (nA + d)) Lc).cmul tau)
    --> m : (dot nA x fun x => gg x (nA + d)) - tau * ∑ t ∈ range nU, su t (nA + d) * c t = dot nA x (mca d)
    rw [sq, ← mul_assoc, ← hz, f, hw, sh, ← m, hr, map_sub, map_sub, lin_cb, lin_cb]; simp only [X, fl_fe]
    --> ⊢ z d * ((ip (fn (nA + d))) v - ∑ x ∈ range nY, yc d x * (ip (fn (yi d x))) v) - z d * ((dot nA x fun x => gg x (nA + d)) - ∑ x_1 ∈ range nY, yc d x_1 * dot nA x fun x => gg x (yi d x_1)) = z d * ((ip (fn (nA + d))) v - tau * ∑ i ∈ range nU, su i (nA + d) * c i) - z d * ((dot nA x fun x => gg x (nA + d)) - tau * ∑ i ∈ range nU, su i (nA + d) * c i)
    rw [sum_rc fun k hk => by rw [hx _ (a4 k hk)]]; /-> ⊢ z d * ((ip (fn (nA + d))) v - ∑ i ∈ range nY, yc d i * dot nA x fun x => gg x (yi d i)) - … = … -/ ring
  have e5 : 0 ≤ qf nA maa x + (-2 * ∑ d ∈ range nC, z d * dot nA x (mca d) + qf nC mcc z) := by
    refine (P fun i => if i < nA then x i else z (i - nA)).trans_eq ?_
    --> ⊢ (∑ i ∈ range (nA + nC), ∑ j ∈ range (nA + nC), (if i < nA then x i else z (i - nA)) * (fun i j => if i < nA then if j < nA then if j < i then 2 * maa i j else if j = i then maa i j else 0 else 0 else if j < nA then -2 * mca (i - nA) j else mcc (i - nA) (j - nA)) i j * if j < nA then x j else z (j - nA)) = …
    simp only [sum_range_add, add_lt_iff_neg_left, Nat.not_lt_zero, if_false, Nat.add_sub_cancel_left]; congr 1
    · rw [qf_congr (m' := fun i j => if j < i then 2 * maa i j else if j = i then maa i j else 0) fun i _ j _ => by have := R.1 i j; /-> i : ℕ;  x✝¹ : i < nA;  j : ℕ;  x✝ : j < nA;  this : maa i j = maa j i  ⊢ maa i j + maa j i = (if j < i then 2 * maa i j else if j = i then maa i j else 0) + if i < j then 2 * maa j i else if i = j then maa j i else 0 -/ grind]
      refine sum_rc fun i a => ?_
      --> i : ℕ;  a : i < nA
      --> ⊢ (∑ x_1 ∈ range nA, (… * if i < nA then if x_1 < nA then if x_1 < i then 2 * maa i x_1 else if x_1 = i then maa i x_1 else 0 else 0 else if x_1 < nA then -2 * mca (i - nA) x_1 else mcc (i - nA) (x_1 - nA)) * if x_1 < nA then x x_1 else z (x_1 - nA)) + ∑ x_1 ∈ range nC, ((if i < nA then x i else z (i - nA)) * if i < nA then 0 else mcc (i - nA) x_1) * z x_1 = ∑ j ∈ range nA, x i * (fun i j => …) i j * x j
      simp only [a, if_true, mul_zero, zero_mul, sum_const_zero, add_zero]; /-> ⊢ (∑ x_1 ∈ range nA, (x i * …) * …) = ∑ x_1 ∈ range nA, (x i * if x_1 < i then 2 * maa i x_1 else if x_1 = i then maa i x_1 else 0) * x x_1 -/ exact sum_rc fun j b => by simp only [b, if_true]
    --> ⊢ ∑ x_1 ∈ range nC, ((∑ x_2 ∈ range nA, (z x_1 * if x_2 < nA then -2 * mca x_1 x_2 else mcc x_1 (x_2 - nA)) * if x_2 < nA then x x_2 else z (x_2 - nA)) + ∑ x ∈ range nC, z x_1 * mcc x_1 x * z x) = … + qf nC mcc z
    · rw [sum_add_distrib]; congr 1; unfold dot; push_sum
      --> ⊢ (∑ x_1 ∈ range nC, ∑ x_2 ∈ range nA, …) = ∑ x_1 ∈ range nC, ∑ i ∈ range nA, -2 * (z x_1 * (x i * mca x_1 i))
      exact sum_cg fun i => sum_rc fun j b => by simp only [b, if_true]; /-> i j : ℕ;  b : j < nA  ⊢ z i * (-2 * mca i j) * x j = -2 * (z i * (x j * mca i j)) -/ ring
  simp only [map_add, LinearMap.add_apply, sy (cb' nC z r) (cb' nA x fe)] at A
  --> A : 2 * ((fl fun m => (ip (fn m)) v) (cb' nA x fe) + (fl fun m => (ip (fn m)) v) (cb' nC z r)) ≤ rho * (kin v) v + (((fb gg) (cb' nA x fe)) (cb' nA x fe) + ((fb gg) (cb' nA x fe)) (cb' nC z r) + (((fb gg) (cb' nA x fe)) (cb' nC z r) + ((fb gg) (cb' nC z r)) (cb' nC z r)))
  linarith [R.2]

lemma fn_th (H : Facts) {B p} (hB : B < 2 * nF) (hp : p < nI) : fn (ith B p) = cb' nN (cf (ith B p)) fun a => GG (fpm B a) := by
  obtain ⟨a, b⟩ := ((f14 H).2.2.2.1.2 B hB).1 p hp
  --> a : llen (li (ith B p)) = nN;  b : ∀ a < nN, lx (li (ith B p)) a = fpm B a
  rw [fn, a]; /-> ⊢ (cb' nN (cf (ith B p)) fun k => GG (lx (li (ith B p)) k)) = cb' nN (cf (ith B p)) fun a => GG (fpm B a) -/ exact sum_rc fun k h => by simp only [b k h]

theorem lower_bound (H : Facts) (ψ) (h : (molecule 42 21 nuclei).IsState ψ) : lower ≤ (molecule 42 21 nuclei).energy ψ := by
  obtain ⟨p, hp, V⟩ := modes_valid H
  --> p : Sw → ℝ;  hp : ∀ (φ : Sw), p φ ≤ (QU fun m => (ip (raw m)) φ) - 2 * (ip hv) (mulS φ φ)
  --> V : ∀ (S : State 42), Valid S uconst p fun Ψ => ∫ (z : Space × Space), wf ‖z.1 - z.2‖ * Ψ z ^ 2
  have st (B) (hB : B < 2 * nF) (r q) : ip (th B r) (th B q) = stt B r q := by
    unfold th stt; split_ifs with a b b
    --> a : r < nI;  b : q < nI
    --> ⊢ (ip (fn (ith B r))) (fn (ith B q)) = ∑ a ∈ range nN, cf (ith B r) a * sta B q a
    · rw [fn_th H hB a, fn_th H hB b, bil_cb]; simp only [lin_cb, ip_GG]; /-> ⊢ ∑ x ∈ range nN, cf (ith B r) x * ∑ x_1 ∈ range nN, cf (ith B q) x_1 * pov (fpm B x) (fpm B x_1) = … -/ rfl
    --> a : r < nI;  b : ¬q < nI
    --> ⊢ (ip (fn (ith B r))) (cb' nU (fref B (q - nI)) fn) = ∑ i ∈ range nU, fref B (q - nI) i * su i (ith B r)
    · rw [ip_comm, su_cb H]
    --> a : ¬r < nI;  b : q < nI
    --> ⊢ (ip (cb' nU (fref B (r - nI)) fn)) (fn (ith B q)) = ∑ x ∈ range nU, fref B (r - nI) x * su x (ith B q)
    · rw [su_cb H]
    --> a : ¬r < nI;  b : ¬q < nI
    --> ⊢ (ip (cb' nU (fref B (r - nI)) fn)) (cb' nU (fref B (q - nI)) fn) = ∑ x ∈ range nU, fref B (r - nI) x * ∑ j ∈ range nU, fref B (q - nI) j * su x j
    · rw [bil_cb]; /-> ⊢ ∑ k ∈ range nU, fref B (r - nI) k * (ip (fn k)) (cb' nU (fref B (q - nI)) fn) = … -/ exact sum_rc fun i h => by simp only [lin_cb, su_eq H h]
  refine le_trans (le_of_eq ?_) (lower_energy 21 nuclei (fun S => (((Valid.sum (range (2 * nF)) fun B h => frag_valid S B (th B) (st B (mem_range.1 h))).add (V S)).add
    (.sum (range nO) fun m _ => valid_pauli S (cb' nU (zc m) fn))).add (valid_one S (2 * kap))) (fun φ => ?_) (fun Ψ c cs => ?_) ψ h)
  --> ⊢ lower = nuclearRepulsion nuclei - (∑ i ∈ range (2 * nF), ∑ k ∈ range (grank (i / 2) 0), gconst (i / 2) k * gconst (i / 2) k + uconst + ∑ i ∈ range nO, 2 * (ip (cb' nU (zc i) fn)) (cb' nU (zc i) fn) + 2 * kap * ↑42) / 2
  · rw [lower, enn_eq, fconst, pconst]; congr 4; sc; congr 1
    --> i✝ : ℕ
    --> ⊢ ∑ i ∈ range nU, ∑ j ∈ range nU, zc i✝ i * zc i✝ j * su i j = (ip (cb' nU (zc i✝) fn)) (cb' nU (zc i✝) fn)
    rw [cb', bil_comb]; /-> ⊢ … = ∑ i ∈ range nU, ∑ j ∈ range nU, zc i✝ i * zc i✝ j * (ip (fn i)) (fn j) -/ exact sum_rc fun i h => by simp only [su_eq H h]
  --> φ : Sw
  --> ⊢ (∑ i ∈ range (2 * nF), qf nM (gf i) fun p => (ip (th i p)) φ) + p φ + ∑ i ∈ range nO, -1 * ((ip (cb' nU (zc i) fn)) φ * (ip (cb' nU (zc i) fn)) φ) + -(2 * kap) * (ip φ) φ ≤ 2 * ((kin φ) φ - ∫ (x : Space), vnuc nuclei x * φ x ^ 2)
  · have := one_body H φ
    --> this : PQ φ ≤ 2 * ((kin φ) φ + kap * (ip φ) φ + (ip hv) (mulS φ φ) - ∫ (x : Space), vnuc nuclei x * φ x ^ 2)
    rw [PQ] at this; simp only [← mul_sum]; /-> this : ((∑ B ∈ range (2 * nF), qf nM (gf B) fun p => (ip (th B p)) φ) + QU fun m => (ip (raw m)) φ) + -1 * ∑ m ∈ range nO, (ip (cb' nU (zc m) fn)) φ * (ip (cb' nU (zc m) fn)) φ ≤ …  ⊢ … + -1 * ∑ i ∈ range nO, (ip (cb' nU (zc i) fn)) φ * (ip (cb' nU (zc i) fn)) φ + -(2 * kap) * (ip φ) φ ≤ … -/ linarith [hp φ]
  --> Ψ : Space × Space → ℝ;  c : Continuous Ψ;  cs : HasCompactSupport Ψ
  --> ⊢ ((∑ i ∈ range (2 * nF), q4 nM (go (i / 2)) fun p q => xi (th i p) (th i q) Ψ) + ∫ (z : Space × Space), wf ‖z.1 - z.2‖ * Ψ z ^ 2) + ∑ i ∈ range nO, 0 + 0 ≤ ∫ (z : Space × Space), 1 / ‖z.1 - z.2‖ * Ψ z ^ 2
  have := frags_D H th (fun B hB p hp x => by
    --> hp✝ : ∀ (φ : Sw), p✝ φ ≤ (QU fun m => (ip (raw m)) φ) - 2 * (ip hv) (mulS φ φ)
    --> V : ∀ (S : State 42), Valid S uconst p✝ fun Ψ => ∫ (z : Space × Space), wf ‖z.1 - z.2‖ * Ψ z ^ 2
    --> B : ℕ;  hB : B < 2 * nF;  p : ℕ;  hp : p < nI;  x : Space
    --> ⊢ (th B p) x = ∑ a ∈ range nN, fcon (B / 2) p a * chi (sgn B) (B / 2) a x
    rw [th, if_pos hp, fn_th H hB hp, cb_apply]; refine sum_rc fun a ha => ?_
    --> a : ℕ;  ha : a < nN  ⊢ cf (ith B p) a * (GG (fpm B a)) x = fcon (B / 2) p a * chi (sgn B) (B / 2) a x
    obtain ⟨e0, e1, e2, e3⟩ := ((f14 H).2.2.2.1.2 B hB).2 a ha
    --> e0 : prim (fpm B a) 0 = prim (fprim (B / 2) a) 0
    --> e1 : pc (fpm B a) 1 = sgn B * pc (fprim (B / 2) a) 1;  e2 : pc (fpm B a) 2 = pc (fprim (B / 2) a) 2
    --> e3 : pc (fpm B a) 3 = pc (fprim (B / 2) a) 3
    have := ith_lt hB hp
    --> this : ith B p < nT
    rw [cf, if_neg (by unfold ith at *; omega), if_neg (by unfold ith; omega), ith, Nat.add_sub_cancel_left, thco, Nat.mul_add_mod_of_lt hp,
      show (B * nI + p) / nI = B by rw [mul_comm, Nat.mul_add_div (by omega), Nat.div_eq_of_lt hp, add_zero], chi, mul_assoc, GG_apply, gs, ptv, dist_pt, ex]
    --> ⊢ fcon (B / 2) p a * (fnorm (B / 2) a * rexp (-pa (fpm B a) * sq3 (x.ofLp 0 - pc (fpm B a) 1) (x.ofLp 1 - pc (fpm B a) 2) (x.ofLp 2 - pc (fpm B a) 3))) = fcon (B / 2) p a * (fnorm (B / 2) a * rexp (qprim (B / 2) a 4 - qprim (B / 2) a 0 * sq3 (x.ofLp 0) (x.ofLp 1) (x.ofLp 2) + 2 * (sgn B * qprim (B / 2) a 1 * x.ofLp 0 + qprim (B / 2) a 2 * x.ofLp 1 + qprim (B / 2) a 3 * x.ofLp 2)))
    congr 3; simp only [qprim, quad, sel, pa, e0, e1, e2, e3, sq3, Nat.reduceEqDiff, if_true, if_false]
    rcases sgn_cases B with h | h <;> rw [h] <;> ring) c cs
  --> this : (∑ B ∈ range (2 * nF), q4 nM (go (B / 2)) fun p q => xi (th B p) (th B q) Ψ) ≤ (∫ (z : Space × Space), 1 / ‖z.1 - z.2‖ * Ψ z ^ 2) - ∫ (z : Space × Space), wf ‖z.1 - z.2‖ * Ψ z ^ 2
  simp only [sum_const_zero]; /-> ⊢ ((∑ i ∈ range (2 * nF), q4 nM (go (i / 2)) fun p q => xi (th i p) (th i q) Ψ) + ∫ (z : Space × Space), wf ‖z.1 - z.2‖ * Ψ z ^ 2) + 0 + 0 ≤ ∫ (z : Space × Space), 1 / ‖z.1 - z.2‖ * Ψ z ^ 2 -/ linarith

end Pf
end
noncomputable section
namespace Pf
open MeasureTheory Real Finset
open Numerics

def pullTerm : ℕ → Lean.MacroM (Lean.TSyntax `term)
  | 0 => `(rfl)
  | n + 1 => do `(Eq.trans (sum_cg fun _ => $(← pullTerm n)) Finset.sum_comm)
/-- Moves the sum at depth `n` on the left to the front, and enters it on both sides. -/
macro "pl" n:num x:ident : tactic => do `(tactic| refine Eq.trans $(← pullTerm n.getNat) (sum_cg fun $x => ?_))

abbrev Vc := ℕ →₀ ℝ
def lc {M : Type} [AddCommGroup M] [Module ℝ M] (f : ℕ → M) : Vc →ₗ[ℝ] M := Finsupp.linearCombination ℝ f
@[simp] lemma lc_fe {M : Type} [AddCommGroup M] [Module ℝ M] (f : ℕ → M) (i) : lc f (fe i) = f i := by simp [lc, fe]
lemma vc_ind {P : Vc → Prop} (h0 : P 0) (h : ∀ (c : ℝ) i v, P v → P (c • fe i + v)) (v) : P v :=
  Finsupp.induction v h0 fun i c v _ _ p => by simpa [fe] using h c i v p
lemma vc_ext {M : Type} [AddCommGroup M] [Module ℝ M] {B C : Vc →ₗ[ℝ] Vc →ₗ[ℝ] M} (h : ∀ i j, B (fe i) (fe j) = C (fe i) (fe j)) (a b) : B a b = C a b := by
  rw [show B = C by ext i j; /-> i j : ℕ  ⊢ ((B ∘ₗ Finsupp.lsingle i) 1 ∘ₗ Finsupp.lsingle j) 1 = ((C ∘ₗ Finsupp.lsingle i) 1 ∘ₗ Finsupp.lsingle j) 1 -/ exact h i j]
lemma fb_comm {G : ℕ → ℕ → ℝ} (h : ∀ i j, G i j = G j i) (a b) : fb G a b = fb G b a := vc_ext (C := (fb G).flip) (by simpa) a b
lemma vc_int {X : Type} [MeasureSpace X] (L : Vc →ₗ[ℝ] Sw) (B : Vc →ₗ[ℝ] Vc →ₗ[ℝ] ℝ) (p q : X → Space) (w : X → ℝ)
    (h : ∀ i j, HasInt (fun x => L (fe i) (p x) * L (fe j) (q x) * w x) (B (fe i) (fe j))) (a b) : HasInt (fun x => L a (p x) * L b (q x) * w x) (B a b) := by
  have k (i) : HasInt (fun x => L (fe i) (p x) * L b (q x) * w x) (B (fe i) b) := by
    induction b using vc_ind with
    --> ⊢ HasInt (fun x => (L (fe i)) (p x) * (L 0) (q x) * w x) ((B (fe i)) 0)
    | h0 => simp [HasInt]
    --> c : ℝ;  j : ℕ;  v : Vc;  ih : HasInt (fun x => (L (fe i)) (p x) * (L v) (q x) * w x) ((B (fe i)) v)
    --> ⊢ HasInt (fun x => (L (fe i)) (p x) * (L (c • fe j + v)) (q x) * w x) ((B (fe i)) (c • fe j + v))
    | h c j v ih => exact (((h i j).cmul c).add ih).congr (fun x => by simp; ring) (by simp)
  induction a using vc_ind with
  --> ⊢ HasInt (fun x => (L 0) (p x) * (L b) (q x) * w x) ((B 0) b)
  | h0 => simp [HasInt]
  --> c : ℝ;  i : ℕ;  v : Vc;  ih : HasInt (fun x => (L v) (p x) * (L b) (q x) * w x) ((B v) b)
  --> ⊢ HasInt (fun x => (L (c • fe i + v)) (p x) * (L b) (q x) * w x) ((B (c • fe i + v)) b)
  | h c i v ih => exact (((k i).cmul c).add ih).congr (fun x => by simp; ring) (by simp)

lemma gram {n : ℕ} {G g : ℕ → ℕ → ℝ} {N : ℕ → ℝ} (sG : ∀ i j, G i j = G j i) (hN : ∀ j, N j = ∑ k ∈ range n, g j k * ∑ l ∈ range n, g j l * G k l)
    (hg : ∀ i m, g i m = (if i = m then 1 else 0) - ∑ j ∈ range i, (∑ k ∈ range n, g j k * G i k) / N j * g j m) (p : ∀ j < n, 0 < N j) {i j} (hi : i < n) (hj : j < n) :
    ∑ k ∈ range n, g i k / √(N i) * ∑ l ∈ range n, g j l / √(N j) * G k l = if i = j then 1 else 0 := by
  obtain ⟨v, hv⟩ : ∃ v : ℕ → Vc, ∀ i, v i = cb' n (g i) fe := ⟨_, fun _ => rfl⟩
  have a (i j) : fb G (fe i) (v j) = ∑ k ∈ range n, g j k * G i k := by simp only [hv, lin_cb, fb_fe]
  have b (i j) : fb G (v i) (v j) = ∑ k ∈ range n, g i k * ∑ l ∈ range n, g j l * G k l := by rw [hv i, bil_cb]; /-> ⊢ ∑ k ∈ range n, g i k * ((fb G) (fe k)) (v j) = ∑ k ∈ range n, g i k * ∑ l ∈ range n, g j l * G k l -/ simp only [a]
  have o (i) : i < n → ∀ j < i, fb G (v i) (v j) = 0 := by
    induction i using Nat.strong_induction_on with | _ i ih => ?_
    --> ih : ∀ m < i, m < n → ∀ j < m, ((fb G) (v m)) (v j) = 0
    intro hi j hj
    --> hj✝ : j✝ < n;  hi : i < n;  hj : j < i
    have : v i = fe i - cb' i (fun j => fb G (fe i) (v j) / N j) v := by
      simp only [a]; simp only [hv, cb', hg i, sub_smul, sum_sub_distrib, sum_smul, smul_sum, mul_smul]; rw [sum_comm]; /-> ⊢ ∑ x ∈ range n, (if i = x then 1 else 0) • fe x - ∑ y ∈ range i, ∑ x ∈ range n, ((∑ k ∈ range n, g y k * G i k) / N y) • g y x • fe x = fe i - ∑ x ∈ range i, ∑ x_1 ∈ range n, ((∑ k ∈ range n, g x k * G i k) / N x) • g x x_1 • fe x_1 -/ simp [hi]
    rw [this, map_sub, LinearMap.sub_apply, bil_cb, sum_eq_single_of_mem j (mem_range.2 hj) fun k hk e => ?_, b, ← hN, div_mul_cancel₀ _ (p j (by omega)).ne', sub_self]
    --> k : ℕ;  hk : k ∈ range i;  e : k ≠ j  ⊢ ((fb G) (fe i)) (v k) / N k * ((fb G) (v k)) (v j) = 0
    rw [mem_range] at hk; refine mul_eq_zero_of_right _ ?_
    --> hk : k < i  ⊢ ((fb G) (v k)) (v j) = 0
    rcases e.lt_or_gt with e | e; /-> e : k < j -/ exacts [(fb_comm sG ..).trans (ih j hj (by omega) k e), ih k hk (by omega) j e]
  trans fb G (v i) (v j) / (√(N i) * √(N j))
  --> ⊢ … = ((fb G) (v i)) (v j) / (√(N i) * √(N j))
  · rw [b]; push_sum; /-> ⊢ ∑ x ∈ range n, ∑ i_1 ∈ range n, g i x / √(N i) * (g j i_1 / √(N j) * G x i_1) = ∑ x ∈ range n, ∑ i_1 ∈ range n, g i x * (g j i_1 * G x i_1) / (√(N i) * √(N j)) -/ scr
  --> ⊢ ((fb G) (v i)) (v j) / (√(N i) * √(N j)) = if i = j then 1 else 0
  rcases lt_trichotomy i j with e | rfl | e
  --> e : i < j
  · rw [fb_comm sG, o j hj i e]; /-> ⊢ 0 / (√(N i) * √(N j)) = if i = j then 1 else 0 -/ simp [e.ne]
  --> hj : i < n  ⊢ ((fb G) (v i)) (v i) / (√(N i) * √(N i)) = if i = i then 1 else 0
  · rw [b, ← hN, mul_self_sqrt (p i hi).le]; /-> ⊢ N i / N i = if i = i then 1 else 0 -/ simp [(p i hi).ne']
  --> e : j < i
  · rw [o i hi j e]; simp [e.ne']

def orb : Vc →ₗ[ℝ] Sw := lc fun a => GG (hp a)
def Oc (j : ℕ) : Vc := cb' nD (oc j) fe
def Xv (i m : ℕ) : Vc := cb' (dn i) (xc i m) fun l => fe (dm i l)
lemma ip_orb (a b) : ip (orb a) (orb b) = fb hov a b := vc_ext (B := ip.compl₁₂ orb orb) (by simp [orb, ip_GG, hov]) a b
lemma hov_comm (a b) : fb hov a b = fb hov b a := by rw [← ip_orb, ip_comm, ip_orb]
lemma sx_eq (i m j n) : fb hov (Xv i m) (Xv j n) = sx i m j n := by rw [Xv, bil_cb]; simp only [Xv, lin_cb, fb_fe]; /-> ⊢ ∑ x ∈ range (dn i), xc i m x * ∑ x_1 ∈ range (dn j), xc j n x_1 * hov (dm i x) (dm j x_1) = sx i m j n -/ rfl
set_option linter.defProp false in
def f21 (H : Facts) := H.2.2.2.2.2.2.2.2.2.2.2.2.2.2.2.2.2.2.2.2

lemma oc_on (H : Facts) {i j} (hi : i < 21) (hj : j < 21) : fb hov (Oc i) (Oc j) = if i = j then 1 else 0 := by
  have a (i j) : fb hov (cb' nD (hraw i) fe) (cb' nD (hraw j) fe) = gma i j := by rw [bil_cb]; simp only [lin_cb, fb_fe]; /-> ⊢ ∑ x ∈ range nD, hraw i x * ∑ x_1 ∈ range nD, hraw j x_1 * hov x x_1 = gma i j -/ rfl
  have b (i) : Oc i = cb' 21 (fun m => gsa i m / √(gna i)) fun m => cb' nD (hraw m) fe := by
    simp only [Oc, cb', oc, sum_smul, smul_sum, mul_smul]; /-> ⊢ ∑ k ∈ range nD, ∑ x ∈ range 21, (gsa i x / √(gna i)) • hraw x k • fe k = ∑ k ∈ range 21, ∑ x ∈ range nD, (gsa i k / √(gna i)) • hraw k x • fe x -/ rw [sum_comm]
  rw [← gram (G := gma) (g := gsa) (N := gna) (fun i j => by rw [← a, hov_comm, a]) gna.eq_1 (fun i m => by rw [gsa]; simp only [gna]) (f21 H).1.1 hi hj, b, b, bil_cb]
  --> ⊢ ∑ k ∈ range 21, gsa i k / √(gna i) * ((fb hov) (cb' nD (hraw k) fe)) (cb' 21 (fun m => gsa j m / √(gna j)) fun m => cb' nD (hraw m) fe) = ∑ k ∈ range 21, gsa i k / √(gna i) * ∑ l ∈ range 21, gsa j l / √(gna j) * gma k l
  simp only [lin_cb _ 21, a]

lemma oc_xv (H : Facts) {j} (hj : j < 21) (i m) : fb hov (Oc j) (Xv i m) = 0 := by
  have a (k) (hk : k < 21) : ∑ l ∈ range 21, pvd k l * oov j (pivot l) = if k = j then 1 else 0 := by
    have g := @gram 21 gmb gsb gnb (fun i j => by unfold gmb; scr) gnb.eq_1 (fun i m => by rw [gsb]; simp only [gnb]) (f21 H).1.2
    --> g : ∀ {i j : ℕ}, i < 21 → j < 21 → ∑ k ∈ range 21, gsb i k / √(gnb i) * ∑ l ∈ range 21, gsb j l / √(gnb j) * gmb k l = if i = j then 1 else 0
    have e1 := gmb.eq_1; have e2 := pvn.eq_1 j
    --> e1 : ∀ (i k : ℕ), gmb i k = ∑ j ∈ range 21, pvn i j * pvn k j
    --> e2 : ∀ (j_1 : ℕ), pvn j j_1 = ∑ l ∈ range 21, pivc j_1 l * oov j (pivot l)
    unfold pvd; generalize 21 = n at *
    --> n : ℕ;  hj : j < n;  hk : k < n
    --> g : ∀ {i j : ℕ}, i < n → j < n → ∑ k ∈ range n, gsb i k / √(gnb i) * ∑ l ∈ range n, gsb j l / √(gnb j) * gmb k l = if i = j then 1 else 0
    --> e1 : ∀ (i k : ℕ), gmb i k = ∑ j ∈ range n, pvn i j * pvn k j
    --> e2 : ∀ (j_1 : ℕ), pvn j j_1 = ∑ l ∈ range n, pivc j_1 l * oov j (pivot l)
    --> ⊢ ∑ l ∈ range n, (∑ j ∈ range n, (∑ i ∈ range n, (∑ r ∈ range n, gsb r i / √(gnb r) * (gsb r k / √(gnb r))) * pvn i j) * pivc j l) * oov j (pivot l) = if k = j then 1 else 0
    let A : Matrix (Fin n) (Fin n) ℝ := .of fun r i => gsb r i / √(gnb r)
    let G : Matrix (Fin n) (Fin n) ℝ := .of fun r i => gmb r i
    have : A * G * A.transpose = 1 := by
      ext r s; rw [mul_assoc]; /-> r s : Fin n  ⊢ (A * (G * A.transpose)) r s = 1 r s -/ simpa only [sum_range, Matrix.mul_apply, Matrix.one_apply, Fin.ext_iff, A, G, Matrix.of_apply, Matrix.transpose_apply, mul_comm (gmb _ _)] using g r.2 s.2
    rw [mul_eq_one_comm, ← mul_assoc] at this
    --> this : A.transpose * A * G = 1
    have := congr($this ⟨k, hk⟩ ⟨j, hj⟩)
    --> this : (A.transpose * A * G) ⟨k, hk⟩ ⟨j, hj⟩ = 1 ⟨k, hk⟩ ⟨j, hj⟩
    trans ∑ i ∈ range n, (∑ r ∈ range n, gsb r k / √(gnb r) * (gsb r i / √(gnb r))) * gmb i j
    --> ⊢ … = ∑ i ∈ range n, (∑ r ∈ range n, gsb r k / √(gnb r) * (gsb r i / √(gnb r))) * gmb i j
    · simp only [e1, e2]; push_sum; pl 2 i; pl 1 t; /-> t : ℕ  ⊢ ∑ x ∈ range n, ∑ i_1 ∈ range n, gsb i_1 i / √(gnb i_1) * (gsb i_1 k / √(gnb i_1)) * pvn i t * pivc t x * oov j (pivot x) = ∑ x ∈ range n, ∑ i_1 ∈ range n, gsb i_1 k / √(gnb i_1) * (gsb i_1 i / √(gnb i_1)) * (pvn i t * (pivc t x * oov j (pivot x))) -/ scr
    --> ⊢ ∑ i ∈ range n, (∑ r ∈ range n, gsb r k / √(gnb r) * (gsb r i / √(gnb r))) * gmb i j = if k = j then 1 else 0
    · simpa only [sum_range, Matrix.mul_apply, Matrix.one_apply, Fin.ext_iff, A, G, Matrix.of_apply, Matrix.transpose_apply] using this
  have b (a) : fb hov (Oc j) (fe a) = oov j a := by simp only [Oc, bil_cb, fb_fe, oov]
  simp only [Xv, lin_cb, b, xc, sub_mul, sum_sub_distrib, ite_mul, zero_mul, ← sum_filter]
  --> ⊢ ∑ x ∈ range (dn i), xraw i m x * oov j (dm i x) - ∑ a ∈ range (dn i) with a < 21, (∑ k ∈ range 21, (∑ r ∈ range (dn i), xraw i m r * oov k (dm i r)) * pvd k a) * oov j (dm i a) = 0
  rw [show {l ∈ range (dn i) | l < 21} = range 21 by ext; simp [dn]; /-> ⊢ a✝ < 21 → a✝ < 21 + dlen i -/ omega]
  --> ⊢ … - ∑ a ∈ range 21, … = 0
  simp only [sum_mul (range 21), mul_assoc]; rw [sum_comm, sum_rc (n := 21) fun k hk => by rw [← mul_sum, sum_rc (n := 21) fun l hl => by rw [dm, if_pos hl], a k hk]]; /-> ⊢ (… - ∑ i_1 ∈ range 21, (∑ r ∈ range (dn i), xraw i m r * oov i_1 (dm i r)) * if i_1 = j then 1 else 0) = 0 -/ simp [hj]

def Dn : Vc →ₗ[ℝ] Vc →ₗ[ℝ] Vc := lc fun a => lc fun b => fe (ts a b)
def CB := fb eri
def dens : Vc →ₗ[ℝ] Sw := lc fun t => mulS (GG (hp (ta t))) (GG (hp (tb t)))
lemma Dn_fe (a b) : Dn (fe a) (fe b) = fe (ts a b) := by simp [Dn]
lemma CB_fe (t u) : CB (fe t) (fe u) = eri t u := fb_fe ..
lemma Dn_comm (a b) : Dn a b = Dn b a := vc_ext (C := Dn.flip) (by simp [Dn_fe, ts_comm]) a b
lemma eri_comm (t u) : eri t u = eri u t := by rw [eri, sq3_comm, add_comm, mul_comm (hd t 4)]; /-> ⊢ hd u 4 * hd t 4 * coulx (sq3 (hd u 1 - hd t 1) (hd u 2 - hd t 2) (hd u 3 - hd t 3)) (hd u 0 + hd t 0) = eri u t -/ rfl
lemma CB_comm (a b) : CB a b = CB b a := fb_comm eri_comm a b
lemma hd_pos (t) : 0 < hd t 0 := pd_pos ..
lemma hd_pos4 (t) : 0 < hd t 4 := mul_pos (exp_pos _) (p32_pos (div_pos pi_pos (add_pos (pa_pos _) (pa_pos _))))
lemma dens_fe (t x) : dens (fe t) x = hd t 4 * nd (hd t 0) (ptv (hd t)) x := by rw [dens, lc_fe, mulS_apply, GG_GG]; /-> ⊢ pd (hp (ta t)) (hp (tb t)) 4 * nd (pd (hp (ta t)) (hp (tb t)) 0) (ptv (pd (hp (ta t)) (hp (tb t)))) x = hd t 4 * nd (hd t 0) (ptv (hd t)) x -/ rfl
lemma dens_Dn (a b x) : orb a x * orb b x = dens (Dn a b) x :=
  congr($(vc_ext (B := LinearMap.mk₂ ℝ (fun a b => mulS (orb a) (orb b)) (by intros; ext; simp [add_mul]) (by intros; ext; simp [mul_assoc])
    (by intros; ext; simp [mul_add]) (by intros; ext; simp [mul_left_comm])) (C := Dn.compr₂ dens) (fun i j => by
    simpa [orb, dens, Dn_fe] using (ts_sym (fun i j => mulS (GG (hp i)) (GG (hp j))) (by intros; ext; simp [mul_comm]) i j).symm) a b) x)
lemma CB_nonneg (a) : 0 ≤ CB a a := by
  have : Dom 0 0 eri := fun s c => by
    --> s : Finset ℕ;  c : ℕ → ℝ  ⊢ 2 * ∑ i ∈ s, c i * 0 i ≤ 0 + ∑ i ∈ s, ∑ j ∈ s, c i * c j * eri i j
    have := mul_le_mul_of_nonneg_left (green_le s (hd · 0) (fun t => c t * hd t 4) (fun t => ptv (hd t)) (fun t _ => hd_pos t) 0) two_pi_pos.le
    --> this : 2 * π * (2 * (ip (∑ i ∈ s, (c i * hd i 4) • nS (hd i 0) (ptv (hd i)))) 0) ≤ 2 * π * ((kin 0) 0 + ∑ i ∈ s, ∑ j ∈ s, c i * hd i 4 * (c j * hd j 4) * (coul (‖ptv (hd i) - ptv (hd j)‖ ^ 2) (hd i 0 + hd j 0) / (2 * π)))
    simp only [map_zero, mul_zero, zero_add, Pi.zero_apply, sum_const_zero] at this ⊢
    --> this : 0 ≤ 2 * π * …  ⊢ 0 ≤ ∑ i ∈ s, ∑ j ∈ s, c i * c j * eri i j
    refine this.trans_eq ?_; push_sum; sc; rw [eri, coulx_eq, dist_ptv]; /-> i✝¹ i✝ : ℕ  ⊢ 2 * π * (c i✝¹ * hd i✝¹ 4 * (c i✝ * hd i✝ 4) * (coul (sq3 (hd i✝¹ 1 - hd i✝ 1) (hd i✝¹ 2 - hd i✝ 2) (hd i✝¹ 3 - hd i✝ 3)) (hd i✝¹ 0 + hd i✝ 0) / (2 * π))) = c i✝¹ * c i✝ * (hd i✝¹ 4 * hd i✝ 4 * coul (sq3 (hd i✝¹ 1 - hd i✝ 1) (hd i✝¹ 2 - hd i✝ 2) (hd i✝¹ 3 - hd i✝ 3)) (hd i✝¹ 0 + hd i✝ 0)) -/ field_simp
  simpa [fl, CB] using this.app a
lemma int_V (a b c d) : HasInt (fun z : Space × Space => orb a z.1 * orb b z.1 * (orb c z.2 * orb d z.2) * (1 / ‖z.1 - z.2‖)) (CB (Dn a b) (Dn c d)) := by
  simp only [dens_Dn]; exact vc_int dens CB _ _ _ (fun t u => ((int_ee (hd_pos t) (hd_pos u) (ptv (hd t)) (ptv (hd u))).cmul (hd t 4 * hd u 4)).congr
    (fun z => by simp only [dens_fe]; ring) (by rw [CB_fe, eri, coulx_eq, dist_ptv])) ..
lemma int_U (a b) : HasInt (fun x => orb a x * orb b x * vnuc nuclei x) (kin (orb a) (orb b) - fb hcore a b) :=
  vc_int orb (kin.compl₁₂ orb orb - fb hcore) (·) (·) _ (fun a b => (HasInt.sum (range 15) fun A _ =>
    ((int_nuc (hd_pos (ts a b)) (ptv (hd (ts a b))) (RR A)).cmul (hd (ts a b) 4)).cmul (nuc A 0)).congr
    (fun x => by rw [dens_Dn, Dn_fe, dens_fe, vnuc_eq]; push_sum; scr) (by
      --> ⊢ ((kin.compl₁₂ orb orb - fb hcore) (fe a)) (fe b) = ∑ i ∈ range 15, nuc i 0 * (hd (ts a b) 4 * coul (‖ptv (hd (ts a b)) - RR i‖ ^ 2) (hd (ts a b) 0))
      simp only [LinearMap.sub_apply, LinearMap.compl₁₂_apply, orb, lc_fe, kin_GG, fb_fe, hcore, sub_sub_cancel, RR, dist_ptv, coulx_eq])) a b
attribute [irreducible] Dn CB

def nr (a : Vc) : ℝ := √(CB a a)
lemma nr_sq (a) : nr a ^ 2 = CB a a := sq_sqrt (CB_nonneg a)
lemma CB_cs (a b) : |CB a b| ≤ nr a * nr b := by
  rw [nr, nr, ← sqrt_mul (CB_nonneg a)]; refine abs_le_sqrt ?_
  --> ⊢ (CB a) b ^ 2 ≤ (CB a) a * (CB b) b
  have := discrim_le_zero (a := CB a a) (b := 2 * CB a b) (c := CB b b) fun x => (CB_nonneg (x • a + b)).trans_eq (by simp [CB_comm b a]; /-> x : ℝ  ⊢ x * (x * (CB a) a + (CB a) b) + (x * (CB a) b + (CB b) b) = (CB a) a * (x * x) + 2 * (CB a) b * x + (CB b) b -/ ring)
  --> this : discrim ((CB a) a) (2 * (CB a) b) ((CB b) b) ≤ 0
  unfold discrim at this; /-> this : (2 * (CB a) b) ^ 2 - 4 * (CB a) a * (CB b) b ≤ 0 -/ linarith
def al (i m k n : ℕ) : Vc := Dn (Xv i m) (Xv k n)
lemma nr_al (i m k n) : nr (al i m k n) ≤ xnrm i m k n := by
  have K (i m b) : CB (Dn (Xv i m) b) (Dn (Xv i m) b) ≤ xkap i m * fb hov b b := by
    have e : xkap i m = exp (xlam i m) * ip (orb (Xv i m)) (orb (Xv i m)) + 2 / exp (xlam i m) * kin.compl₁₂ orb orb (Xv i m) (Xv i m) := by
      rw [ip_orb, sx_eq, Xv, bil_cb]; simp only [lin_cb]; /-> ⊢ xkap i m = rexp (xlam i m) * sx i m i m + 2 / rexp (xlam i m) * ∑ x ∈ range (dn i), xc i m x * ∑ k ∈ range (dn i), xc i m k * ((kin.compl₁₂ orb orb) (fe (dm i x))) (fe (dm i k)) -/ simp only [LinearMap.compl₁₂_apply, orb, lc_fe, kin_GG, xkap]
    have p := exp_pos (xlam i m); rw [LinearMap.compl₁₂_apply] at e
    --> e : xkap i m = … + 2 / rexp (xlam i m) * (kin (orb (Xv i m))) (orb (Xv i m));  p : 0 < rexp (xlam i m)
    generalize exp (xlam i m) = t at *; generalize Xv i m = a at *
    --> t : ℝ;  p : 0 < t;  a : Vc;  e : xkap i m = t * (ip (orb a)) (orb a) + 2 / t * (kin (orb a)) (orb a)
    --> ⊢ (CB ((Dn a) b)) ((Dn a) b) ≤ xkap i m * ((fb hov) b) b
    have A := ((int_V a b a b).cmul 2).le ((int_V a a b b).add (int_V b b a a)) fun z => by
      --> z : Space × Space
      --> ⊢ 2 * ((orb a) z.1 * (orb b) z.1 * ((orb a) z.2 * (orb b) z.2) * (1 / ‖z.1 - z.2‖)) ≤ (orb a) z.1 * (orb a) z.1 * ((orb b) z.2 * (orb b) z.2) * (1 / ‖z.1 - z.2‖) + (orb b) z.1 * (orb b) z.1 * ((orb a) z.2 * (orb a) z.2) * (1 / ‖z.1 - z.2‖)
      linarith [show 0 ≤ (orb a z.1 * orb b z.2 - orb b z.1 * orb a z.2) ^ 2 * (1 / ‖z.1 - z.2‖) by positivity]
    --> A : 2 * (CB ((Dn a) b)) ((Dn a) b) ≤ (CB ((Dn a) a)) ((Dn b) b) + (CB ((Dn b) b)) ((Dn a) a)
    have I := int_V b b a a
    --> I : HasInt (fun z => (orb b) z.1 * (orb b) z.1 * ((orb a) z.2 * (orb a) z.2) * (1 / ‖z.1 - z.2‖)) ((CB ((Dn b) b)) ((Dn a) a))
    have B := HasInt.le ⟨I.1.integral_prod_left, (integral_prod _ I.1).symm.trans I.2⟩ ((has_ip (orb b) (orb b)).cmul (xkap i m)) fun x => by
      --> x : Space
      --> ⊢ ∫ (y : Space), (orb b) (x, y).1 * (orb b) (x, y).1 * ((orb a) (x, y).2 * (orb a) (x, y).2) * (1 / ‖(x, y).1 - (x, y).2‖) ≤ xkap i m * ((orb b) x * (orb b) x)
      obtain ⟨v, l, J⟩ := hardy (orb a) x
      --> v : ℝ;  l : v ≤ 8 * (kin (orb a)) (orb a)
      --> J : HasInt (fun x_1 => (‖x_1 - x‖ ^ 2)⁻¹ * ((orb a) x_1 * (orb a) x_1)) v
      have J := ((has_ip (orb a) (orb a)).cmul t).add (J.cmul (1 / (4 * t)))
      --> J : HasInt (fun x_1 => t * ((orb a) x_1 * (orb a) x_1) + 1 / (4 * t) * ((‖x_1 - x‖ ^ 2)⁻¹ * ((orb a) x_1 * (orb a) x_1))) (t * (ip (orb a)) (orb a) + 1 / (4 * t) * v)
      simp only [mul_assoc (orb b x * orb b x), integral_const_mul]; rw [mul_comm]
      --> ⊢ (∫ (a_1 : Space), (orb a) a_1 * (orb a) a_1 * (1 / ‖x - a_1‖)) * ((orb b) x * (orb b) x) ≤ xkap i m * ((orb b) x * (orb b) x)
      refine mul_le_mul_of_nonneg_right ((integral_mono_of_nonneg (.of_forall fun y => mul_nonneg (mul_self_nonneg _) (by positivity)) J.1 (.of_forall fun y => ?_)).trans ?_) (mul_self_nonneg _)
      --> y : Space
      --> ⊢ (orb a) y * (orb a) y * (1 / ‖x - y‖) ≤ (fun x_1 => t * ((orb a) x_1 * (orb a) x_1) + 1 / (4 * t) * ((‖x_1 - x‖ ^ 2)⁻¹ * ((orb a) x_1 * (orb a) x_1))) y
      · dsimp only; rw [norm_sub_rev x, one_div, ← inv_pow]; generalize ‖y - x‖⁻¹ = r
        --> r : ℝ
        --> ⊢ (orb a) y * (orb a) y * r ≤ t * ((orb a) y * (orb a) y) + 1 / (4 * t) * (r ^ 2 * ((orb a) y * (orb a) y))
        field_simp; /-> ⊢ (orb a) y ^ 2 * r * t * 4 ≤ (orb a) y ^ 2 * (t ^ 2 * 4 + r ^ 2) -/ linarith [sq_nonneg (orb a y * (r - 2 * t))]
      --> ⊢ ∫ (a_1 : Space), t * ((orb a) a_1 * (orb a) a_1) + 1 / (4 * t) * ((‖a_1 - x‖ ^ 2)⁻¹ * ((orb a) a_1 * (orb a) a_1)) ≤ xkap i m
      · rw [J.2, e]; /-> ⊢ t * (ip (orb a)) (orb a) + 1 / (4 * t) * v ≤ t * (ip (orb a)) (orb a) + 2 / t * (kin (orb a)) (orb a) -/ linear_combination 1 / (4 * t) * l
    --> B : (CB ((Dn b) b)) ((Dn a) a) ≤ xkap i m * (ip (orb b)) (orb b)
    rw [ip_orb] at B; /-> B : (CB ((Dn b) b)) ((Dn a) a) ≤ xkap i m * ((fb hov) b) b -/ linarith [CB_comm (Dn a a) (Dn b b)]
  exact sqrt_le_sqrt (le_min (by rw [← sx_eq]; exact K ..) (by rw [← sx_eq, al, Dn_comm]; /-> ⊢ (CB ((Dn (Xv k n)) (Xv i m))) ((Dn (Xv k n)) (Xv i m)) ≤ xkap k n * ((fb hov) (Xv i m)) (Xv i m) -/ exact K ..))

lemma schur {n : ℕ} {M : ℕ → ℕ → ℝ} (h : Psd n M) (v : ℕ → Vc) : 0 ≤ ∑ i ∈ range n, ∑ j ∈ range n, M i j * CB (v i) (v j) := by
  have P : (Matrix.of fun i j : Fin n => CB (v i) (v j)).PosSemidef := .of_dotProduct_mulVec_nonneg (by ext i j; exact CB_comm ..) fun x =>
    (CB_nonneg (∑ i, x i • v i)).trans_eq (by rw [bil_comb]; simp only [dotProduct, Matrix.mulVec, star_trivial, Matrix.of_apply]; push_sum; /-> x : Fin n → ℝ  ⊢ ∑ i, ∑ j, x i * x j * (CB (v ↑i)) (v ↑j) = ∑ x_1, ∑ i, x x_1 * ((CB (v ↑x_1)) (v ↑i) * x i) -/ scr)
  obtain ⟨m, w, e⟩ := Matrix.posSemidef_iff_eq_sum_vecMulVec.1 P
  --> m : ℕ;  w : Fin m → Fin n → ℝ
  --> e : (Matrix.of fun i j => (CB (v ↑i)) (v ↑j)) = ∑ i, Matrix.vecMulVec (w i) (star (w i))
  have E (i j : Fin n) : CB (v i) (v j) = ∑ k, w k i * w k j := by simpa [Matrix.sum_apply, Matrix.vecMulVec_apply] using congr($e i j)
  refine (sum_nonneg (s := univ) fun k _ => h fun i => if h : i < n then w k ⟨i, h⟩ else 0).trans_eq ?_
  --> ⊢ (∑ i, ∑ i_1 ∈ range n, ∑ j ∈ range n, (if h : i_1 < n then w i ⟨i_1, h⟩ else 0) * M i_1 j * if h : j < n then w i ⟨j, h⟩ else 0) = …
  simp only [sum_range, E, Fin.is_lt, dite_true, mul_sum]; rw [sum_rot]; /-> ⊢ ∑ b, ∑ c, ∑ a, w a ⟨↑b, ⋯⟩ * M ↑b ↑c * w a ⟨↑c, ⋯⟩ = ∑ x, ∑ x_1, ∑ i, M ↑x ↑x_1 * (w i x * w i x_1) -/ scr

def rh (j k : ℕ) : Vc := Dn (Oc j) (Oc k)
def rh0 : Vc := ∑ j ∈ range 21, rh j j
def sig (i m j : ℕ) : Vc := Dn (Xv i m) (Oc j)
def fit (c : ℕ → ℝ) : Vc := cb' nQ c fun q => fe (qi q)
def dl (j k : ℕ) : Vc := rh j k - fit (focc (ts j k))
def EK : ℝ := ∑ j ∈ range 21, ∑ k ∈ range 21, CB (dl j k) (dl j k)
lemma Dn_cb (l : Vc →ₗ[ℝ] ℝ) (n k c d f g) : l (Dn (cb' n c f) (cb' k d g)) = ∑ a ∈ range n, c a * ∑ b ∈ range k, d b * l (Dn (f a) (g b)) := by
  rw [← LinearMap.compr₂_apply, bil_cb]; simp only [lin_cb]; /-> ⊢ ∑ x ∈ range n, c x * ∑ k ∈ range k, d k * ((Dn.compr₂ l) (f x)) (g k) = … -/ rfl
lemma ioo_eq (q j k) : CB (fe (qi q)) (rh j k) = ioo q j k := by simp only [rh, Oc, Dn_cb, Dn_fe, CB_fe]; /-> ⊢ ∑ x ∈ range nD, oc j x * ∑ x_1 ∈ range nD, oc k x_1 * eri (qi q) (ts x x_1) = ioo q j k -/ rfl
lemma fit_al (c i m n) : CB (fit c) (al i m i n) = ∑ q ∈ range nQ, c q * ixx i m n q := by
  rw [fit, bil_cb]; simp only [al, Xv, Dn_cb, Dn_fe, CB_fe]; sc; congr 1; /-> ⊢ ∑ x ∈ range (dn i), xc i m x * ∑ x_1 ∈ range (dn i), xc i n x_1 * eri (qi i✝) (ts (dm i x) (dm i x_1)) = ixx i m n i✝ -/ exact sum_rc fun l h => by rw [iqx, if_pos h]; /-> l : ℕ;  h : l < dn i  ⊢ xc i m l * ∑ x ∈ range (dn i), xc i n x * eri (qi i✝) (ts (dm i l) (dm i x)) = xc i m l * ∑ r ∈ range (dn i), xc i n r * iq i✝ (ts (dm i l) (dm i r)) -/ rfl
lemma robust (a b f g : Vc) : CB (a - f) (b - g) = CB a b - (CB f (b - (1 / 2 : ℝ) • g) + CB g (a - (1 / 2 : ℝ) • f)) := by
  simp [CB_comm g a, CB_comm g f]; /-> ⊢ (CB a) b - (CB a) g - ((CB f) b - (CB f) g) = (CB a) b - ((CB f) b - 2⁻¹ * (CB f) g + ((CB a) g - 2⁻¹ * (CB f) g)) -/ ring
lemma roo_eq (i k j l) : CB (dl i k) (dl j l) = CB (rh i k) (rh j l) - roo i k j l := by
  rw [dl, dl, robust]; simp only [fit, bil_cb CB nQ]; /-> ⊢ (CB (rh i k)) (rh j l) - (∑ k_1 ∈ range nQ, focc (ts i k) k_1 * (CB (fe (qi k_1))) (rh j l - (1 / 2) • cb' nQ (focc (ts j l)) fun q => fe (qi q)) + ∑ k_1 ∈ range nQ, focc (ts j l) k_1 * (CB (fe (qi k_1))) (rh i k - (1 / 2) • cb' nQ (focc (ts i k)) fun q => fe (qi q))) = … -/ simp only [map_sub, map_smul, lin_cb, ioo_eq, CB_fe, smul_eq_mul, one_div_mul_eq_div, roo, goo, iqq]
lemma EK_eq : EK = ∑ j ∈ range 21, ∑ k ∈ range 21, CB (rh j k) (rh j k) - kfit := by simp only [EK, roo_eq, sum_sub_distrib, kfit]

lemma est1 (H : Facts) : ∑ i ∈ range 21, ∑ m ∈ range nX, ∑ k ∈ range 21, ∑ n ∈ range nX, (tt i m k n + pp i m k n) * CB (sig i m i) (sig k n k) -
    ∑ i ∈ range 21, ∑ m ∈ range nX, ∑ n ∈ range nX, pp i m i n * ∑ j ∈ range 21, CB (sig i m j) (sig i n j) ≤ -eov - eex := by
  obtain ⟨r, hr⟩ : ∃ r : ℕ → ℕ → ℕ → Vc, ∀ i m j k n l, CB (r i m j) (r k n l) = CB (sig i m j) (sig k n l) - (rxh i m j k n l + rxh k n l i m j) := by
    refine ⟨fun i m j => sig i m j - cb' (flen j (i * nX + m)) (fun k => fval (foff j (i * nX + m) + k)) fun k => fe (qi (fidx (foff j (i * nX + m) + k))), fun i m j k n l => ?_⟩
    --> i m j k n l : ℕ
    --> ⊢ (CB ((fun i m j => sig i m j - cb' (flen j (i * nX + m)) (fun k => fval (foff j (i * nX + m) + k)) fun k => fe (qi (fidx (foff j (i * nX + m) + k)))) i m j)) ((fun i m j => sig i m j - cb' (flen j (i * nX + m)) (fun k => fval (foff j (i * nX + m) + k)) fun k => fe (qi (fidx (foff j (i * nX + m) + k)))) k n l) = …
    rw [robust, bil_cb, bil_cb]; congr 1
    simp only [map_sub, map_smul, sig, Xv, Oc, Dn_cb, lin_cb, Dn_fe, CB_fe, smul_eq_mul, one_div_mul_eq_div]; rfl
  obtain ⟨P, Q⟩ := (f21 H).2.1
  --> P : psd (21 * nX) fun x y => gov (x / nX) (x % nX) (y / nX) (y % nX)
  --> Q : ∀ i < 21, psd nX fun m n => pp i m i n
  have a := schur P fun x => r (x / nX) (x % nX) (x / nX)
  --> a : 0 ≤ ∑ i ∈ range (21 * nX), ∑ j ∈ range (21 * nX), gov (i / nX) (i % nX) (j / nX) (j % nX) * (CB (r (i / nX) (i % nX) (i / nX))) (r (j / nX) (j % nX) (j / nX))
  have S (f : ℕ → ℕ → ℝ) : ∑ i ∈ range 21, ∑ m ∈ range nX, f i m = ∑ x ∈ range (21 * nX), f (x / nX) (x % nX) := by
    rw [sum_off (o := (· * nX)) (n := fun _ => nX) (zero_mul _) _ fun g _ => by ring]
    --> ⊢ … = ∑ g ∈ range 21, ∑ m ∈ range nX, f ((g * nX + m) / nX) ((g * nX + m) % nX)
    exact sum_cg fun i => sum_rc fun m h => by rw [Nat.mul_add_mod_of_lt h, mul_comm, Nat.mul_add_div (by omega), Nat.div_eq_of_lt h, add_zero]
  replace a : 0 ≤ ∑ i ∈ range 21, ∑ m ∈ range nX, ∑ k ∈ range 21, ∑ n ∈ range nX, gov i m k n * CB (r i m i) (r k n k) := by simp only [S]; /-> ⊢ 0 ≤ ∑ x ∈ range (21 * nX), ∑ x_1 ∈ range (21 * nX), gov (x / nX) (x % nX) (x_1 / nX) (x_1 % nX) * (CB (r (x / nX) (x % nX) (x / nX))) (r (x_1 / nX) (x_1 % nX) (x_1 / nX)) -/ exact a
  have b : 0 ≤ ∑ i ∈ range 21, ∑ j ∈ range 21, if j = i then 0 else ∑ m ∈ range nX, ∑ n ∈ range nX, pp i m i n * CB (r i m j) (r i n j) :=
    sum_nonneg fun i h => sum_nonneg fun j _ => ite_nonneg le_rfl (schur (Q i (mem_range.1 h)) _)
  have I (p : Prop) [Decidable p] (x : ℝ) : (if p then 0 else x) = x - if p then x else 0 := by split_ifs <;> simp
  rw [← sub_nonneg]; refine (add_nonneg a b).trans_eq ?_
  --> ⊢ (∑ i ∈ range 21, ∑ m ∈ range nX, ∑ k ∈ range 21, ∑ n ∈ range nX, gov i m k n * (CB (r i m i)) (r k n k) + ∑ i ∈ range 21, ∑ j ∈ range 21, if j = i then 0 else ∑ m ∈ range nX, ∑ n ∈ range nX, pp i m i n * (CB (r i m j)) (r i n j)) = -eov - eex - (… - …)
  rw [eov, eex, ← sum_neg_distrib, ← sum_add_distrib, ← sum_sub_distrib, ← sum_sub_distrib, ← sum_sub_distrib]; refine sum_rc fun i h => ?_
  --> i : ℕ;  h : i < 21
  --> ⊢ (… + …) = (-∑ m ∈ range nX, ∑ k ∈ range 21, ∑ n ∈ range nX, gov i m k n * (rxh i m i k n k + rxh k n k i m i) - ∑ j ∈ range 21, if j = i then 0 else ∑ m ∈ range nX, ∑ n ∈ range nX, pp i m i n * (rxh i m j i n j + rxh i n j i m j)) - (… - …)
  simp only [mul_sum]; rw [← sum_rot (range 21) (range nX) (range nX)]
  --> ⊢ … = … - (… - ∑ a ∈ range 21, ∑ b ∈ range nX, ∑ c ∈ range nX, pp i b i c * (CB (sig i b a)) (sig i c a))
  simp only [hr, gov, I, mul_sub, sub_mul, add_mul, neg_mul, ite_mul, zero_mul, sum_sub_distrib, sum_add_distrib, sum_neg_distrib, sum_ite_irrel, sum_const_zero, sum_ite_eq, sum_ite_eq', mem_range, h, if_true]
  ring

def Ap (e x y b : ℝ) : Prop := |x - y| ≤ e * b
lemma Ap.add {e x y b x' y' b'} (h : Ap e x y b) (k : Ap e x' y' b') : Ap e (x + x') (y + y') (b + b') := by
  rw [Ap, add_sub_add_comm, mul_add]; exact (abs_add_le ..).trans (add_le_add h k)
lemma Ap.cmul {e x y b} (h : Ap e x y b) (c) : Ap e (c * x) (c * y) (|c| * b) := by
  rw [Ap, ← mul_sub, abs_mul, mul_left_comm]; /-> ⊢ |c| * |x - y| ≤ |c| * (e * b) -/ exact mul_le_mul_of_nonneg_left h (abs_nonneg c)
lemma Ap.sum {e} {x y b : ℕ → ℝ} (n) (h : ∀ i, Ap e (x i) (y i) (b i)) : Ap e (∑ i ∈ range n, x i) (∑ i ∈ range n, y i) (∑ i ∈ range n, b i) := by
  rw [Ap, ← sum_sub_distrib, mul_sum]; /-> ⊢ |∑ x_1 ∈ range n, (x x_1 - y x_1)| ≤ ∑ i ∈ range n, e * b i -/ exact (abs_sum_le_sum_abs ..).trans (sum_le_sum fun i _ => h i)
lemma Ap.le {d x y b} (h : Ap (nr d) x y b) (c) {w : ℝ} (p : 0 < w) : c * x ≤ c * y + (c * b) ^ 2 / (4 * w) + w * CB d d := by
  have := mul_le_mul_of_nonneg_left (le_of_abs_le (h.cmul c)) p.le
  --> this : w * (c * x - c * y) ≤ w * (nr d * (|c| * b))
  rw [← nr_sq, mul_pow, ← sq_abs c]; field_simp; /-> ⊢ c * x * 4 * w ≤ c * y * 4 * w + |c| ^ 2 * b ^ 2 + 4 * w ^ 2 * nr d ^ 2 -/ linarith [sq_nonneg (|c| * b - 2 * w * nr d)]
lemma ap_al (a f i m k n) {y} (h : CB f (al i m k n) = y) : Ap (nr (a - f)) (CB (al i m k n) a) y (xnrm i m k n) := by
  rw [Ap, ← h, CB_comm, ← LinearMap.sub_apply, ← map_sub]; /-> ⊢ |(CB (a - f)) (al i m k n)| ≤ nr (a - f) * xnrm i m k n -/ exact (CB_cs ..).trans (mul_le_mul_of_nonneg_left (nr_al ..) (sqrt_nonneg _))

lemma est2 (H : Facts) : 4 * ∑ i ∈ range 21, ∑ m ∈ range nX, ∑ n ∈ range nX, pp i m i n * CB (al i m i n) rh0 ≤ emf + wJ * (CB rh0 rh0 - jfit) := by
  have := (Ap.sum 21 fun i => .sum nX fun m => .sum nX fun n => (ap_al rh0 _ i m i n (fit_al ftot ..)).cmul (pp i m i n)).le 4 (f21 H).2.2.1.1
  --> this : 4 * ∑ i ∈ range 21, ∑ i_1 ∈ range nX, ∑ i_2 ∈ range nX, pp i i_1 i i_2 * (CB (al i i_1 i i_2)) rh0 ≤ 4 * ∑ i ∈ range 21, ∑ i_1 ∈ range nX, ∑ i_2 ∈ range nX, pp i i_1 i i_2 * ∑ q ∈ range nQ, ftot q * ixx i i_1 i_2 q + (4 * ∑ i ∈ range 21, ∑ i_1 ∈ range nX, ∑ i_2 ∈ range nX, |pp i i_1 i i_2| * xnrm i i_1 i i_2) ^ 2 / (4 * wJ) + wJ * (CB (rh0 - fit ftot)) (rh0 - fit ftot)
  have e : CB (fit ftot) (rh0 - (1 / 2 : ℝ) • fit ftot) = jfit / 2 := by
    rw [fit, bil_cb, jfit, mul_div_cancel_left₀ _ two_ne_zero]; /-> ⊢ ∑ k ∈ range nQ, ftot k * (CB (fe (qi k))) (rh0 - (1 / 2) • cb' nQ ftot fun q => fe (qi q)) = ∑ q ∈ range nQ, ftot q * (∑ j ∈ range 21, ioo q j j - (∑ r ∈ range nQ, ftot r * iqq q r) / 2) -/ simp only [map_sub, map_smul, lin_cb, rh0, map_sum, ioo_eq, CB_fe, smul_eq_mul, one_div_mul_eq_div, iqq]
  rwa [robust, e, add_halves] at this

lemma est3 (H : Facts) : ∑ j ∈ range 21, ∑ k ∈ range 21, -2 * (∑ m ∈ range nX, ∑ n ∈ range nX, pp j m k n * CB (al j m k n) (rh j k) +
    ∑ i ∈ range 21, ∑ m ∈ range nX, ∑ n ∈ range nX, ww j k i m n * CB (al i m i n) (rh j k)) ≤ eph + wK * EK := by
  rw [eph, EK, mul_sum, ← sum_add_distrib]; refine sum_rl fun j _ => ?_
  --> j : ℕ;  x✝ : j < 21  ⊢ (long)
  rw [mul_sum, ← sum_add_distrib]; refine sum_rl fun k _ => ?_
  --> k : ℕ;  x✝ : k < 21
  --> ⊢ … ≤ -2 * (∑ m ∈ range nX, ∑ n ∈ range nX, pp j m k n * ∑ l ∈ range (dn j), xc j m l * vpx j k n l + ∑ i ∈ range 21, ∑ m ∈ range nX, ∑ n ∈ range nX, ww j k i m n * ∑ q ∈ range nQ, focc (ts j k) q * ixx i m n q) + (-2 * (∑ m ∈ range nX, ∑ n ∈ range nX, |pp j m k n| * xnrm j m k n + ∑ i ∈ range 21, ∑ m ∈ range nX, ∑ n ∈ range nX, |ww j k i m n| * xnrm i m i n)) ^ 2 / (4 * wK) + wK * (CB (dl j k)) (dl j k)
  refine ((Ap.sum _ fun m => .sum _ fun n => (ap_al _ (fit (focc (ts j k))) j m k n ?_).cmul _).add
    (.sum _ fun i => .sum _ fun m => .sum _ fun n => (ap_al _ _ i m i n (fit_al ..)).cmul _)).le (-2) (f21 H).2.2.1.2.1
  --> m n : ℕ  ⊢ (CB (fit (focc (ts j k)))) (al j m k n) = ∑ l ∈ range (dn j), xc j m l * vpx j k n l
  rw [al, Xv, Xv, Dn_cb]; refine sum_rc fun l a => congrArg _ (sum_rc fun r b => congrArg _ ?_)
  --> l : ℕ;  a : l < dn j;  r : ℕ;  b : r < dn k
  --> ⊢ (CB (fit (focc (ts j k)))) ((Dn (fe (dm j l))) (fe (dm k r))) = if k ≤ j then vpot j k l r else vpot k j r l
  simp only [Dn_fe, fit, bil_cb, CB_fe]; split_ifs with c
  --> c : k ≤ j  ⊢ ∑ x ∈ range nQ, focc (ts j k) x * eri (qi x) (ts (dm j l) (dm k r)) = vpot j k l r
  · simp only [vpot, a, b, c, and_self, if_true, iqt, iq]
  --> c : ¬k ≤ j  ⊢ ∑ x ∈ range nQ, focc (ts j k) x * eri (qi x) (ts (dm j l) (dm k r)) = vpot k j r l
  · simp only [vpot, a, b, le_of_not_ge c, and_self, if_true, iqt, iq, ts_comm]

lemma est4 (H : Facts) : ∑ i ∈ range 21, ∑ k ∈ range 21, ∑ j ∈ range 21, ∑ l ∈ range 21, oo i k j l * CB (rh i k) (rh j l) ≤ ehh + wO * EK := by
  have h := sum_rl fun i a => sum_rl fun k b => mul_le_mul_of_nonneg_right ((f21 H).2.2.1.2.2.2 i a k b) (CB_nonneg (dl i k))
  --> h : ∑ i ∈ range 21, ∑ i_1 ∈ range 21, (∑ j ∈ range 21, ∑ l ∈ range 21, (|oo i i_1 j l| + |oo j l i i_1|)) * (CB (dl i i_1)) (dl i i_1) ≤ ∑ i ∈ range 21, ∑ i_1 ∈ range 21, 2 * wO * (CB (dl i i_1)) (dl i i_1)
  simp only [← mul_sum] at h; rw [← EK] at h
  --> h : … ≤ 2 * wO * EK
  simp only [sum_mul, add_mul, sum_add_distrib] at h; nth_rw 2 [sum_22] at h
  --> h : ∑ x ∈ range 21, ∑ x_1 ∈ range 21, ∑ x_2 ∈ range 21, ∑ i ∈ range 21, |oo x x_1 x_2 i| * (CB (dl x x_1)) (dl x x_1) + ∑ c ∈ range 21, ∑ d ∈ range 21, ∑ a ∈ range 21, ∑ b ∈ range 21, |oo c d a b| * (CB (dl a b)) (dl a b) ≤ 2 * wO * EK
  refine le_trans ?_ (add_le_add le_rfl ((div_le_iff₀' zero_lt_two).2 (h.trans_eq (mul_assoc ..))))
  --> ⊢ … ≤ ehh + (∑ x ∈ range 21, ∑ x_1 ∈ range 21, ∑ x_2 ∈ range 21, ∑ i ∈ range 21, |oo x x_1 x_2 i| * (CB (dl x x_1)) (dl x x_1) + ∑ c ∈ range 21, ∑ d ∈ range 21, ∑ a ∈ range 21, ∑ b ∈ range 21, |oo c d a b| * (CB (dl a b)) (dl a b)) / 2
  rw [ehh]; push_sum; refine sum_rl fun i _ => sum_rl fun k _ => sum_rl fun j _ => sum_rl fun l _ => ?_
  --> i : ℕ;  x✝³ : i < 21;  k : ℕ;  x✝² : k < 21;  j : ℕ;  x✝¹ : j < 21;  l : ℕ;  x✝ : l < 21
  --> ⊢ oo i k j l * (CB (rh i k)) (rh j l) ≤ oo i k j l * roo i k j l + (|oo i k j l| * (CB (dl i k)) (dl i k) + |oo i k j l| * (CB (dl j l)) (dl j l)) / 2
  have := (le_abs_self _).trans ((abs_mul (oo i k j l) _).trans_le (mul_le_mul_of_nonneg_left (CB_cs (dl i k) (dl j l)) (abs_nonneg _)))
  --> this : oo i k j l * (CB (dl i k)) (dl j l) ≤ |oo i k j l| * (nr (dl i k) * nr (dl j l))
  rw [roo_eq] at this; rw [← nr_sq, ← nr_sq]
  --> this : oo i k j l * ((CB (rh i k)) (rh j l) - roo i k j l) ≤ |oo i k j l| * (nr (dl i k) * nr (dl j l))
  --> ⊢ oo i k j l * (CB (rh i k)) (rh j l) ≤ oo i k j l * roo i k j l + (|oo i k j l| * nr (dl i k) ^ 2 + |oo i k j l| * nr (dl j l) ^ 2) / 2
  linarith [mul_nonneg (abs_nonneg (oo i k j l)) (sq_nonneg (nr (dl i k) - nr (dl j l)))]

lemma eub_le (H : Facts) (c t u) : c * eri t u ≤ eub c t u := by
  have := hd_pos4 t; have := hd_pos4 u
  --> this✝ : 0 < hd t 4;  this : 0 < hd u 4
  have p : 0 ≤ hd t 4 * hd u 4 * (2 / √(π * (hd t 0 + hd u 0))) := by positivity
  have K (x k) : c * F 0 x ≤ (c + 0.000000000003 * |c|) * fa x k := by
    obtain ⟨a, b⟩ := abs_le.1 (fa_spec H x k); have := F_nonneg x
    --> a : -(2e-12 * F 0 x) ≤ fa x k - F 0 x;  b : fa x k - F 0 x ≤ 2e-12 * F 0 x;  this : 0 ≤ F 0 x
    rcases abs_cases c with ⟨e, s⟩ | ⟨e, s⟩ <;> rw [e] <;> nlinarith
  simp only [eri, eub, coulx_eq, coul]; generalize (_ / _ : ℕ) = k; generalize sq3 _ _ _ / _ = x
  --> k : ℕ;  x : ℝ
  --> ⊢ c * (hd t 4 * hd u 4 * (2 / √(π * (hd t 0 + hd u 0)) * F 0 x)) ≤ (c + 3e-12 * |c|) * (hd t 4 * hd u 4 * (2.0 / √(π * (hd t 0 + hd u 0)))) * fa x k
  linarith [mul_le_mul_of_nonneg_left (K x k) p]
lemma eri_le {c b : ℝ} (h : |c| ≤ b) (t u) : c * eri t u ≤ b * (hz t * hz u) := by
  have := hd_pos4 t; have := hd_pos4 u; have := hd_pos t; have := hd_pos u
  --> this✝² : 0 < hd t 4;  this✝¹ : 0 < hd u 4;  this✝ : 0 < hd t 0;  this : 0 < hd u 0
  rw [eri, coulx_eq, coul]; refine mul_le_mul (le_of_abs_le h) ?_ (mul_nonneg (by positivity) (mul_nonneg (by positivity) (F_nonneg _))) ((abs_nonneg _).trans h)
  --> ⊢ hd t 4 * hd u 4 * (2 / √(π * (hd t 0 + hd u 0)) * F 0 (sq3 (hd t 1 - hd u 1) (hd t 2 - hd u 2) (hd t 3 - hd u 3) / (hd t 0 + hd u 0))) ≤ hz t * hz u
  rw [hz, hz, mul_mul_mul_comm (hd t 4) (√_)]; gcongr _ * ?_
  --> ⊢ 2 / √(π * (hd t 0 + hd u 0)) * … ≤ √(2 / √(π * hd t 0)) * √(2 / √(π * hd u 0))
  refine (mul_le_of_le_one_right (by positivity) (F_le (div_nonneg (sq3_nonneg ..) (by positivity)))).trans ((mul_self_sqrt (by positivity)).ge.trans ?_)
  --> ⊢ √(2 / √(π * (hd t 0 + hd u 0))) * √(2 / √(π * (hd t 0 + hd u 0))) ≤ …
  gcongr <;> linarith
lemma tm_pos (t) : 0 < tm t := by unfold tm; /-> ⊢ 0 < if ta t = tb t then 1 else 2 -/ positivity
lemma four (n k) (G : ℕ → ℕ → ℕ → ℕ → ℝ) : ∑ a ∈ range n, ∑ b ∈ range n, ∑ c ∈ range k, ∑ d ∈ range k, G a b c d * eri (ts a b) (ts c d) =
    ∑ t ∈ range (tri n), ∑ u ∈ range (tri k), tm t * tm u * ((G (ta t) (tb t) (ta u) (tb u) + G (tb t) (ta t) (ta u) (tb u) + G (ta t) (tb t) (tb u) (ta u) + G (tb t) (ta t) (tb u) (ta u)) / 4) *
      eri (ts (ta t) (tb t)) (ts (ta u) (tb u)) := by
  rw [sum_tri']; simp only [sum_tri' _ k]; push_sum; sc; simp only [ts_comm (tb _)]; ring
lemma abs_two {a b c d p q r s : ℝ} (h1 : |a| ≤ p * r) (h2 : |b| ≤ q * s) (h3 : |c| ≤ p * s) (h4 : |d| ≤ q * r) : |a * b + c * d| ≤ 2 * (p * q * (r * s)) :=
  (norm_add_le_of_le (norm_mul_le_of_le (α := ℝ) h1 h2) (norm_mul_le_of_le (α := ℝ) h3 h4)).trans_eq (by ring)

lemma est5 (H : Facts) : ∑ i ∈ range 21, ∑ j ∈ range 21, ∑ m ∈ range nX, ∑ n ∈ range nX, ∑ r ∈ range nX, ∑ s ∈ range nX,
    tt i m j r * tt i n j s * CB (al i m i n) (al j r j s) ≤ epp := by
  rw [← sum_tri _ fun i j => by rw [sum_22]; sc; rw [CB_comm]; /-> i j i✝³ i✝² i✝¹ i✝ : ℕ  ⊢ tt i i✝¹ j i✝³ * tt i i✝ j i✝² * (CB (al j i✝³ j i✝²)) (al i i✝¹ i i✝) = tt j i✝³ i i✝¹ * tt j i✝² i i✝ * (CB (al j i✝³ j i✝²)) (al i i✝¹ i i✝) -/ simp only [tt, ts_comm]]
  --> ⊢ ∑ t ∈ range (tri 21), tm t * ∑ m ∈ range nX, ∑ n ∈ range nX, ∑ r ∈ range nX, ∑ s ∈ range nX, tt (ta t) m (tb t) r * tt (ta t) n (tb t) s * (CB (al (ta t) m (ta t) n)) (al (tb t) r (tb t) s) ≤ epp
  refine sum_rl fun p hp => mul_le_mul_of_nonneg_left ?_ (tm_pos _).le
  --> p : ℕ;  hp : p < tri 21
  --> ⊢ ∑ m ∈ range nX, ∑ n ∈ range nX, ∑ r ∈ range nX, ∑ s ∈ range nX, tt (ta p) m (tb p) r * tt (ta p) n (tb p) s * (CB (al (ta p) m (ta p) n)) (al (tb p) r (tb p) s) ≤ ladder p
  rw [ladder]; split_ifs with c; /-> c : close p = 0  ⊢ ∑ m ∈ range nX, ∑ n ∈ range nX, ∑ r ∈ range nX, ∑ s ∈ range nX, tt (ta p) m (tb p) r * tt (ta p) n (tb p) s * (CB (al (ta p) m (ta p) n)) (al (tb p) r (tb p) s) ≤ 0 -/ simp [tt, ts_self, c]
  --> c : ¬close p = 0
  --> ⊢ … ≤ ∑ t ∈ range (tri (dn (ta p))), ∑ u ∈ range (tri (dn (tb p))), if cutL ≤ llv p 0 t + llv p 1 u then lsz p 0 t * lsz p 1 u else eub (tm t * tm u * (0.5 * (lamp p (ta t) (ta u) * lamp p (tb t) (tb u) + lamp p (ta t) (tb u) * lamp p (tb t) (ta u)))) (dp (ta p) t) (dp (tb p) u)
  have b := (f21 H).2.2.2.1.2.2 p hp
  --> b : ∀ a < dn (ta p), ∀ c < dn (tb p), |lamp p a c| ≤ lsc p 0 a * lsc p 1 c
  trans ∑ a ∈ range (dn (ta p)), ∑ b ∈ range (dn (ta p)), ∑ c ∈ range (dn (tb p)), ∑ d ∈ range (dn (tb p)), lamp p a c * lamp p b d * eri (ts (dm (ta p) a) (dm (ta p) b)) (ts (dm (tb p) c) (dm (tb p) d))
  --> ⊢ … ≤ ∑ a ∈ range (dn (ta p)), ∑ b ∈ range (dn (ta p)), ∑ c ∈ range (dn (tb p)), ∑ d ∈ range (dn (tb p)), lamp p a c * lamp p b d * eri (ts (dm (ta p) a) (dm (ta p) b)) (ts (dm (tb p) c) (dm (tb p) d))
  · have e (i m n j r s) : CB (al i m i n) (al j r j s) = ∑ a ∈ range (dn i), xc i m a * ∑ b ∈ range (dn i), xc i n b * ∑ c ∈ range (dn j), xc j r c * ∑ d ∈ range (dn j), xc j s d * eri (ts (dm i a) (dm i b)) (ts (dm j c) (dm j d)) := by
      refine (Dn_cb (CB.flip _) ..).trans ?_; /-> ⊢ ∑ a ∈ range (dn i), xc i m a * ∑ b ∈ range (dn i), xc i n b * (CB.flip (al j r j s)) ((Dn (fe (dm i a))) (fe (dm i b))) = … -/ simp only [LinearMap.flip_apply, al, Xv, Dn_cb, Dn_fe, CB_fe]
    apply le_of_eq; simp only [e, lamp, c, if_false, mul_sum]; simp only [sum_mul]
    pl 4 a; pl 4 b; pl 4 c; pl 4 d; pl 1 n; pl 2 s; /-> a b c d n s : ℕ  ⊢ ∑ x ∈ range nX, ∑ x_1 ∈ range nX, tt (ta p) x (tb p) x_1 * tt (ta p) n (tb p) s * (xc (ta p) x a * (xc (ta p) n b * (xc (tb p) x_1 c * (xc (tb p) s d * …)))) = ∑ x ∈ range nX, ∑ i ∈ range nX, xc (ta p) x a * (tt (ta p) x (tb p) i * xc (tb p) i c) * (xc (ta p) n b * (tt (ta p) n (tb p) s * xc (tb p) s d)) * eri (ts (dm (ta p) a) (dm (ta p) b)) (ts (dm (tb p) c) (dm (tb p) d)) -/ scr
  --> ⊢ ∑ a ∈ range (dn (ta p)), ∑ b ∈ range (dn (ta p)), ∑ c ∈ range (dn (tb p)), ∑ d ∈ range (dn (tb p)), lamp p a c * lamp p b d * eri (ts (dm (ta p) a) (dm (ta p) b)) (ts (dm (tb p) c) (dm (tb p) d)) ≤ …
  rw [sum_tri']; simp only [sum_tri' _ (dn (tb p))]; push_sum; refine sum_rl fun t ht => sum_rl fun u hu => ?_
  --> t : ℕ;  ht : t < tri (dn (ta p));  u : ℕ;  hu : u < tri (dn (tb p))  ⊢ (long)
  rw [← ta_lt] at ht hu; have ht' := (tb_le t).trans_lt ht; have hu' := (tb_le u).trans_lt hu; have := tm_pos t; have := tm_pos u
  --> ht : ta t < dn (ta p);  hu : ta u < dn (tb p);  ht' : tb t < dn (ta p);  hu' : tb u < dn (tb p)
  --> this✝ : 0 < tm t;  this : 0 < tm u  ⊢ (long)
  simp only [ts_comm (dm _ (tb _)), ← dp.eq_1]; split_ifs
  --> h✝ : cutL ≤ llv p 0 t + llv p 1 u
  --> ⊢ tm t * ((tm u * ((… * eri (dp (ta p) t) (dp (tb p) u) + … * eri (dp (ta p) t) (dp (tb p) u)) / 2) + tm u * ((lamp p (tb t) (ta u) * lamp p (ta t) (tb u) * eri (dp (ta p) t) (dp (tb p) u) + lamp p (tb t) (tb u) * lamp p (ta t) (ta u) * eri (dp (ta p) t) (dp (tb p) u)) / 2)) / 2) ≤ lsz p 0 t * lsz p 1 u
  · simp only [lsz, if_true, one_ne_zero, if_false]
    --> ⊢ … ≤ tm t * (lsc p 0 (ta t) * lsc p 0 (tb t)) * hz (dp (ta p) t) * (tm u * (lsc p 1 (ta u) * lsc p 1 (tb u)) * hz (dp (tb p) u))
    linear_combination tm t * tm u / 2 * eri_le (abs_two (b _ ht _ hu) (b _ ht' _ hu') (b _ ht _ hu') (b _ ht' _ hu)) (dp (ta p) t) (dp (tb p) u)
  --> h✝ : ¬cutL ≤ llv p 0 t + llv p 1 u  ⊢ (long)
  · exact le_trans (le_of_eq (by norm_num; ring)) (eub_le H ..)

lemma est6 (H : Facts) : cJ * CB rh0 rh0 + 2 * cK * ∑ j ∈ range 21, ∑ k ∈ range 21, CB (rh j k) (rh j k) ≤ ehf := by
  have b := (f21 H).2.2.2.1.2.1
  --> b : ∀ a < nD, ∀ b < nD, |dmat a b| ≤ dsc a * dsc b
  have e (i j k l) : CB (rh i j) (rh k l) = ∑ a ∈ range nD, oc i a * ∑ b ∈ range nD, oc j b * ∑ c ∈ range nD, oc k c * ∑ d ∈ range nD, oc l d * eri (ts a b) (ts c d) := by
    refine (Dn_cb (CB.flip _) ..).trans ?_; /-> ⊢ ∑ a ∈ range nD, oc i a * ∑ b ∈ range nD, oc j b * (CB.flip (rh k l)) ((Dn (fe a)) (fe b)) = … -/ simp only [LinearMap.flip_apply, rh, Oc, Dn_cb, Dn_fe, CB_fe]
  have s (a b) : dmat a b = dmat b a := by unfold dmat; /-> ⊢ ∑ j ∈ range 21, oc j a * oc j b = ∑ j ∈ range 21, oc j b * oc j a -/ scr
  obtain ⟨g, hg⟩ : ∃ g : ℕ → ℕ → ℝ, ∀ t u, g t u = tm t * tm u * (cJ * (dmat (ta t) (tb t) * dmat (ta u) (tb u)) +
    cK * (dmat (ta t) (ta u) * dmat (tb t) (tb u) + dmat (ta t) (tb u) * dmat (tb t) (ta u))) * eri t u := ⟨_, fun _ _ => rfl⟩
  have sg (t u) : g t u = g u t := by rw [hg, hg, eri_comm, s (ta u) (ta t), s (tb u) (tb t), s (ta u) (tb t), s (tb u) (ta t)]; /-> ⊢ tm t * tm u * (cJ * (dmat (ta t) (tb t) * dmat (ta u) (tb u)) + cK * (dmat (ta t) (ta u) * dmat (tb t) (tb u) + dmat (ta t) (tb u) * dmat (tb t) (ta u))) * eri u t = tm u * tm t * (cJ * (dmat (ta u) (tb u) * dmat (ta t) (tb t)) + cK * (dmat (ta t) (ta u) * dmat (tb t) (tb u) + dmat (tb t) (ta u) * dmat (ta t) (tb u))) * eri u t -/ ring
  have l (t u) (ht : t < tri nD) (hu : u < tri nD) : g t u ≤ hterm t u := by
    rw [← ta_lt] at ht hu; have ht' := (tb_le t).trans_lt ht; have hu' := (tb_le u).trans_lt hu; have := tm_pos t; have := tm_pos u
    --> ht : ta t < nD;  hu : ta u < nD;  ht' : tb t < nD;  hu' : tb u < nD;  this✝ : 0 < tm t
    --> this : 0 < tm u
    rw [hg, hterm]; split_ifs; swap; /-> h✝ : ¬cutH ≤ dlv t + dlv u  ⊢ tm t * tm u * (cJ * (dmat (ta t) (tb t) * dmat (ta u) (tb u)) + cK * (dmat (ta t) (ta u) * dmat (tb t) (tb u) + dmat (ta t) (tb u) * dmat (tb t) (ta u))) * eri t u ≤ eub (tm t * tm u * (cJ * (dmat (ta t) (tb t) * dmat (ta u) (tb u)) + cK * (dmat (ta t) (ta u) * dmat (tb t) (tb u) + dmat (ta t) (tb u) * dmat (tb t) (ta u)))) t u -/ exact eub_le H ..
    --> h✝ : cutH ≤ dlv t + dlv u
    --> ⊢ tm t * tm u * (cJ * (dmat (ta t) (tb t) * dmat (ta u) (tb u)) + cK * (dmat (ta t) (ta u) * dmat (tb t) (tb u) + dmat (ta t) (tb u) * dmat (tb t) (ta u))) * eri t u ≤ dsz t * dsz u
    have := eri_le (norm_add_le_of_le (norm_mul_le_of_le (a₁ := cJ) (le_refl |cJ|) (norm_mul_le_of_le (α := ℝ) (b _ ht _ ht') (b _ hu _ hu')))
      (norm_mul_le_of_le (a₁ := cK) (le_refl |cK|) (abs_two (b _ ht _ hu) (b _ ht' _ hu') (b _ ht _ hu') (b _ ht' _ hu)))) t u
    --> this : (cJ * (dmat (ta t) (tb t) * dmat (ta u) (tb u)) + cK * (dmat (ta t) (ta u) * dmat (tb t) (tb u) + dmat (ta t) (tb u) * dmat (tb t) (ta u))) * eri t u ≤ (|cJ| * (dsc (ta t) * dsc (tb t) * (dsc (ta u) * dsc (tb u))) + |cK| * (2 * (dsc (ta t) * dsc (tb t) * (dsc (ta u) * dsc (tb u))))) * (hz t * hz u)
    rw [dsz, dsz]; /-> ⊢ … ≤ tm t * (√(|cJ| + 2 * |cK|) * (dsc (ta t) * dsc (tb t))) * hz t * (tm u * (√(|cJ| + 2 * |cK|) * (dsc (ta u) * dsc (tb u))) * hz u) -/ linear_combination tm t * tm u * (this - dsc (ta t) * dsc (tb t) * dsc (ta u) * dsc (tb u) * hz t * hz u * mul_self_sqrt (show 0 ≤ |cJ| + 2 * |cK| by positivity))
  calc _ = ∑ a ∈ range nD, ∑ b ∈ range nD, ∑ c ∈ range nD, ∑ d ∈ range nD, (cJ * (dmat a b * dmat c d) + 2 * cK * (dmat a c * dmat b d)) * eri (ts a b) (ts c d) := by
        simp only [rh0, bil_sum, e, dmat, sum_mul_sum]; push_sum; pl 2 a; pl 2 b; pl 2 c; pl 2 d; /-> a b c d : ℕ  ⊢ ∑ x ∈ range 21, ∑ x_1 ∈ range 21, (cJ * (oc x a * (oc x b * (oc x_1 c * (oc x_1 d * eri (ts a b) (ts c d))))) + 2 * cK * (oc x a * (oc x_1 b * (oc x c * (oc x_1 d * eri (ts a b) (ts c d)))))) = ∑ x ∈ range 21, ∑ i ∈ range 21, (cJ * (oc x a * oc x b * (oc i c * oc i d)) + 2 * cK * (oc x a * oc x c * (oc i b * oc i d))) * eri (ts a b) (ts c d) -/ scr
    _ = ∑ t ∈ range (tri nD), ∑ u ∈ range (tri nD), g t u := by
        rw [four]; refine sum_cg fun t => sum_cg fun u => ?_; rw [hg, ts_self, ts_self, s (tb t) (ta t), s (tb u) (ta u)]; /-> t u : ℕ  ⊢ (long) -/ ring
    _ = ∑ t ∈ range (tri nD), (2 * ∑ u ∈ range t, g t u + g t t) := by
        induction tri nD with
        --> ⊢ ∑ t ∈ range 0, ∑ u ∈ range 0, g t u = ∑ t ∈ range 0, (2 * ∑ u ∈ range t, g t u + g t t)
        | zero => rfl
        --> n : ℕ;  ih : ∑ t ∈ range n, ∑ u ∈ range n, g t u = ∑ t ∈ range n, (2 * ∑ u ∈ range t, g t u + g t t)
        --> ⊢ ∑ t ∈ range (n + 1), ∑ u ∈ range (n + 1), g t u = ∑ t ∈ range (n + 1), (2 * ∑ u ∈ range t, g t u + g t t)
        | succ n ih => rw [sum_range_succ _ n, sum_range_succ (fun t => 2 * _ + _), ← ih]; simp only [sum_range_succ, sum_add_distrib, sg _ n]; /-> ⊢ ∑ x ∈ range n, ∑ u ∈ range n, g x u + ∑ x ∈ range n, g n x + (∑ x ∈ range n, g n x + g n n) = ∑ x ∈ range n, ∑ u ∈ range n, g x u + (2 * ∑ x ∈ range n, g n x + g n n) -/ ring
    _ ≤ _ := sum_rl fun t h => add_le_add (mul_le_mul_of_nonneg_left (sum_rl fun u k => l t u h (k.trans h)) zero_lt_two.le) (l t t h h)

def de (i m k n : ℕ) : Vc := (if i = k then 1 else 0 : ℝ) • al i m k n - sx i m k n • rh i k

lemma sum_dl (F : ℕ → ℕ → ℕ → ℕ → ℝ) : ∑ i ∈ range 21, ∑ m ∈ range nX, ∑ k ∈ range 21, ∑ n ∈ range nX, (if i = k then 1 else 0) * F i m k n =
    ∑ i ∈ range 21, ∑ m ∈ range nX, ∑ n ∈ range nX, F i m i n := sum_rc fun i h => by simp [h]
lemma sum_hole (F : ℕ → ℕ → ℝ) : ∑ i ∈ range 21, ∑ m ∈ range nX, ∑ k ∈ range 21, ∑ n ∈ range nX, pp i m k n * sx i m k n * F i k =
    ∑ i ∈ range 21, ∑ k ∈ range 21, hole i k * F i k := by simp only [hole, sum_mul]; /-> ⊢ … = ∑ x ∈ range 21, ∑ k ∈ range 21, ∑ x_1 ∈ range nX, ∑ i ∈ range nX, pp x x_1 k i * sx x x_1 k i * F x k -/ exact sum_mid ..

lemma quad_eq : ∑ i ∈ range 21, ∑ m ∈ range nX, ∑ k ∈ range 21, ∑ n ∈ range nX, ∑ j ∈ range 21, ∑ r ∈ range nX, ∑ l ∈ range 21, ∑ s ∈ range nX,
    tt i m j r * tt k n l s * CB (de i m k n) (de j r l s) =
    ∑ i ∈ range 21, ∑ j ∈ range 21, ∑ m ∈ range nX, ∑ n ∈ range nX, ∑ r ∈ range nX, ∑ s ∈ range nX, tt i m j r * tt i n j s * CB (al i m i n) (al j r j s) -
    2 * ∑ j ∈ range 21, ∑ k ∈ range 21, ∑ i ∈ range 21, ∑ m ∈ range nX, ∑ n ∈ range nX, ww j k i m n * CB (al i m i n) (rh j k) +
    ∑ i ∈ range 21, ∑ k ∈ range 21, ∑ j ∈ range 21, ∑ l ∈ range 21, (∑ m ∈ range nX, ∑ n ∈ range nX, tu i m j l n * tu l n k i m) * CB (rh i k) (rh j l) := by
  have st (i m j r) : tt i m j r = tt j r i m := by simp only [tt, ts_comm]
  have ss (i m j r) : sx i m j r = sx j r i m := by rw [← sx_eq, hov_comm, sx_eq]
  have e (i m k n j r l s) (t : ℝ) : t * CB (de i m k n) (de j r l s) =
      (if j = l then 1 else 0) * ((if i = k then 1 else 0) * (t * CB (al i m k n) (al j r l s))) - ((if i = k then 1 else 0) * (t * sx j r l s * CB (al i m k n) (rh j l)) +
      (if j = l then 1 else 0) * (t * sx i m k n * CB (al j r l s) (rh i k))) + t * sx i m k n * sx j r l s * CB (rh i k) (rh j l) := by
    simp only [de, map_sub, map_smul, LinearMap.sub_apply, LinearMap.smul_apply, smul_eq_mul, CB_comm (rh i k) (al ..)]; /-> ⊢ t * ((if j = l then 1 else 0) * ((if i = k then 1 else 0) * (CB (al i m k n)) (al j r l s) - sx i m k n * (CB (al j r l s)) (rh i k)) - sx j r l s * ((if i = k then 1 else 0) * (CB (al i m k n)) (rh j l) - sx i m k n * (CB (rh i k)) (rh j l))) = … -/ ring
  simp only [e, sum_add_distrib, sum_sub_distrib, sum_dl]; simp only [← mul_sum _ _ (ite _ _ _)]
  have d (F : ℕ → ℕ → ℕ → ℝ) : ∑ i ∈ range 21, ∑ m ∈ range nX, ∑ k ∈ range 21, (if i = k then 1 else 0) * F i m k = ∑ i ∈ range 21, ∑ m ∈ range nX, F i m i := sum_rc fun i h => by simp [h]
  simp only [d]
  rw [two_mul]; refine congrArg₂ _ (congrArg₂ _ ?_ (congrArg₂ _ ?_ ?_)) ?_
  --> ⊢ ∑ i ∈ range 21, ∑ m ∈ range nX, ∑ i_1 ∈ range nX, ∑ i_2 ∈ range 21, ∑ i_3 ∈ range nX, ∑ i_4 ∈ range nX, tt i m i_2 i_3 * tt i i_1 i_2 i_4 * (CB (al i m i i_1)) (al i_2 i_3 i_2 i_4) = …
  · pl 0 i; pl 2 j; /-> i j : ℕ  ⊢ ∑ x ∈ range nX, ∑ x_1 ∈ range nX, ∑ i_1 ∈ range nX, ∑ i_2 ∈ range nX, tt i x j i_1 * tt i x_1 j i_2 * (CB (al i x i x_1)) (al j i_1 j i_2) = … -/ rfl
  --> ⊢ ∑ i ∈ range 21, ∑ m ∈ range nX, ∑ i_1 ∈ range nX, ∑ i_2 ∈ range 21, ∑ i_3 ∈ range nX, ∑ i_4 ∈ range 21, ∑ i_5 ∈ range nX, tt i m i_2 i_3 * tt i i_1 i_4 i_5 * sx i_2 i_3 i_4 i_5 * (CB (al i m i i_1)) (rh i_2 i_4) = …
  · simp only [ww, tu, sum_mul]; pl 3 j; pl 4 l; pl 0 i; pl 0 m; pl 0 n; pl 1 s; /-> j l i m n s : ℕ  ⊢ ∑ x ∈ range nX, tt i m j x * tt i n l s * sx j x l s * (CB (al i m i n)) (rh j l) = ∑ i_1 ∈ range nX, tt i m j i_1 * sx j i_1 l s * tt i n l s * (CB (al i m i n)) (rh j l) -/ scr
  --> ⊢ ∑ x ∈ range 21, ∑ x_1 ∈ range nX, ∑ x_2 ∈ range 21, ∑ x_3 ∈ range nX, ∑ i ∈ range 21, ∑ m ∈ range nX, ∑ n ∈ range nX, tt x x_1 i m * tt x_2 x_3 i n * sx x x_1 x_2 x_3 * (CB (al i m i n)) (rh x x_2) = …
  · simp only [ww, tu, sum_mul]; pl 0 i; pl 1 k; pl 2 j; pl 2 r; pl 2 s; pl 1 n; sc; rw [st i, st k]; /-> i k j r s n i✝ : ℕ  ⊢ tt j r i i✝ * tt j s k n * sx i i✝ k n * (CB (al j r j s)) (rh i k) = tt j r i i✝ * sx i i✝ k n * tt j s k n * (CB (al j r j s)) (rh i k) -/ ring
  --> ⊢ ∑ x ∈ range 21, ∑ x_1 ∈ range nX, ∑ x_2 ∈ range 21, ∑ x_3 ∈ range nX, ∑ x_4 ∈ range 21, ∑ x_5 ∈ range nX, ∑ x_6 ∈ range 21, ∑ x_7 ∈ range nX, tt x x_1 x_4 x_5 * tt x_2 x_3 x_6 x_7 * sx x x_1 x_2 x_3 * sx x_4 x_5 x_6 x_7 * (CB (rh x x_2)) (rh x_4 x_6) = …
  · simp only [tu, sum_mul_sum]; simp only [sum_mul]; pl 0 i; pl 1 k; pl 2 j; pl 3 l; pl 0 m; pl 2 s; pl 1 r; sc; rw [st k, ss i]; /-> i k j l m s r i✝ : ℕ  ⊢ tt i m j r * tt l s k i✝ * sx k i✝ i m * sx j r l s * (CB (rh i k)) (rh j l) = tt i m j r * sx j r l s * (tt l s k i✝ * sx k i✝ i m) * (CB (rh i k)) (rh j l) -/ ring

theorem upper_bound (H : Facts) (E : ℝ) (hE : ∀ ψ, (molecule 42 21 nuclei).IsState ψ → E ≤ (molecule 42 21 nuclei).energy ψ) : E ≤ upper := by
  have p := (f21 H).2.2.2.1.1
  --> p : 0 < tnorm
  have R (F : ℕ → ℕ → ℝ) : ∑ i ∈ range 21, ∑ m ∈ range nX, F i m = ∑ x : Fin 21 × Fin nX, F x.1 x.2 := by simp only [sum_range, Fintype.sum_prod_type]
  have T (F : Vc → Vc → ℝ) : trc (fun k : Fin 21 => Oc k) F = ∑ k ∈ range 21, F (Oc k) (Oc k) := by rw [sum_range, trc]
  obtain ⟨Fk, hF⟩ : ∃ Fk : Vc → Vc → ℝ, ∀ a b, Fk a b = fb hcore a b + 2 * CB (Dn a b) rh0 - ∑ j ∈ range 21, CB (Dn a (Oc j)) (Dn b (Oc j)) := ⟨_, fun _ _ => rfl⟩
  have ho (i j) : fb hcore (Oc i) (Oc j) = hoo i j := by rw [Oc, bil_cb]; simp only [Oc, lin_cb, fb_fe]; /-> ⊢ ∑ x ∈ range nD, oc i x * ∑ x_1 ∈ range nD, oc j x_1 * hcore x x_1 = hoo i j -/ rfl
  have hx (i m n) : fb hcore (Xv i m) (Xv i n) = hxx i m n := by rw [Xv, bil_cb]; simp only [Xv, lin_cb, fb_fe]; /-> ⊢ ∑ x ∈ range (dn i), xc i m x * ∑ x_1 ∈ range (dn i), xc i n x_1 * hcore (dm i x) (dm i x_1) = hxx i m n -/ rfl
  have C : (E - enn - (2 * ∑ i ∈ range 21, hoo i i + 2 * CB rh0 rh0 - ∑ j ∈ range 21, ∑ k ∈ range 21, CB (rh j k) (rh j k))) * tnorm ≤
      2 * ∑ i ∈ range 21, ∑ m ∈ range nX, ∑ k ∈ range 21, ∑ n ∈ range nX, ((tt i m k n + pp i m k n) * CB (sig i m i) (sig k n k) +
        (if i = k then 1 else 0) * (pp i m k n * Fk (Xv i m) (Xv k n)) - pp i m k n * sx i m k n * Fk (Oc k) (Oc i) - pp i m k n * CB (al i m k n) (rh i k)) +
      ∑ i ∈ range 21, ∑ m ∈ range nX, ∑ k ∈ range 21, ∑ n ∈ range nX, ∑ j ∈ range 21, ∑ r ∈ range nX, ∑ l ∈ range 21, ∑ s ∈ range nX,
        tt i m j r * tt k n l s * CB (de i m k n) (de j r l s) := by
    refine le_trans (le_of_eq ?_) ((ci_le orb (fb hov · ·) (fb hcore · ·) (fun a b c d => CB (Dn a b) (Dn c d)) nuclei E ip_orb int_U int_V (n := 21) (by norm_num)
      (fun _ _ _ _ => CB_comm ..) (fun a b c d => by rw [Dn_comm a, Dn_comm c]) hE (fun k => Oc k) (fun k l => by simp only [oc_on H k.2 l.2, Fin.ext_iff])
      (ι := Fin 21 × Fin nX) Prod.fst (fun x => Xv x.1 x.2) (fun x k => (hov_comm ..).trans (oc_xv H k.2 ..)) (fun x k => oc_xv H k.2 ..)
      (fun x y => tt x.1 x.2 y.1 y.2) (fun x y => pp x.1 x.2 y.1 y.2) (fun x y => if x.1.1 = y.1.1 then 1 else 0) (fun x y => by simp only [tt, ts_comm])
      (fun x y => by simp only [Fin.ext_iff]) (fun x z => ?_) _ (fun _ _ _ => rfl) tnorm ?_ p).trans_eq ?_)
    --> ⊢ … = (E - nuclearRepulsion nuclei - ((2 * trc (fun k => Oc ↑k) fun x1 x2 => ((fb hcore) x1) x2) + trc (fun k => Oc ↑k) (fock (fun a b c d => (CB ((Dn a) b)) ((Dn c) d)) fun k => Oc ↑k) + trc (fun k => Oc ↑k) fun p q => trc (fun k => Oc ↑k) fun c d => (CB ((Dn p) q)) ((Dn c) d))) * tnorm
    · simp only [enn_eq, fock, T, XX, ho, sum_sub_distrib, rh0, bil_sum, rh, fun i j => Dn_comm (Oc i) (Oc j)]; ring
    --> x z : Fin 21 × Fin nX
    --> ⊢ pp ↑x.1 ↑x.2 ↑z.1 ↑z.2 = ∑ y, ∑ w, tt ↑x.1 ↑x.2 ↑y.1 ↑y.2 * tt ↑z.1 ↑z.2 ↑w.1 ↑w.2 * ((if ↑y.1 = ↑w.1 then 1 else 0) * ((fb hov) (Xv ↑y.1 ↑y.2)) (Xv ↑w.1 ↑w.2))
    · trans ∑ j ∈ range 21, ∑ r ∈ range nX, ∑ l ∈ range 21, ∑ s ∈ range nX, (if j = l then 1 else 0) * (tt x.1 x.2 j r * tt z.1 z.2 l s * sx j r l s)
      --> ⊢ pp ↑x.1 ↑x.2 ↑z.1 ↑z.2 = ∑ j ∈ range 21, ∑ r ∈ range nX, ∑ l ∈ range 21, ∑ s ∈ range nX, (if j = l then 1 else 0) * (tt (↑x.1) (↑x.2) j r * tt (↑z.1) (↑z.2) l s * sx j r l s)
      · simp only [sum_dl, pp, tu, sum_mul]; rw [sum_mid]; /-> ⊢ ∑ a ∈ range 21, ∑ c ∈ range nX, ∑ b ∈ range nX, tt (↑x.1) (↑x.2) a c * sx a c a b * tt (↑z.1) (↑z.2) a b = ∑ i ∈ range 21, ∑ m ∈ range nX, ∑ n ∈ range nX, tt (↑x.1) (↑x.2) i m * tt (↑z.1) (↑z.2) i n * sx i m i n -/ scr
      --> ⊢ ∑ j ∈ range 21, ∑ r ∈ range nX, ∑ l ∈ range 21, ∑ s ∈ range nX, (if j = l then 1 else 0) * (tt (↑x.1) (↑x.2) j r * tt (↑z.1) (↑z.2) l s * sx j r l s) = …
      · simp only [R, sx_eq]; /-> ⊢ ∑ x_1, ∑ x_2, (if ↑x_1.1 = ↑x_2.1 then 1 else 0) * (tt ↑x.1 ↑x.2 ↑x_1.1 ↑x_1.2 * tt ↑z.1 ↑z.2 ↑x_2.1 ↑x_2.2 * sx ↑x_1.1 ↑x_1.2 ↑x_2.1 ↑x_2.2) = ∑ x_1, ∑ x_2, tt ↑x.1 ↑x.2 ↑x_1.1 ↑x_1.2 * tt ↑z.1 ↑z.2 ↑x_2.1 ↑x_2.2 * ((if ↑x_1.1 = ↑x_2.1 then 1 else 0) * sx ↑x_1.1 ↑x_1.2 ↑x_2.1 ↑x_2.2) -/ scr
    --> ⊢ tnorm = 1 + ∑ x, ∑ z, pp ↑x.1 ↑x.2 ↑z.1 ↑z.2 * ((if ↑x.1 = ↑z.1 then 1 else 0) * ((fb hov) (Xv ↑x.1 ↑x.2)) (Xv ↑z.1 ↑z.2))
    · rw [tnorm]; congr 1
      --> ⊢ ∑ i ∈ range 21, hole i i = …
      trans ∑ j ∈ range 21, ∑ r ∈ range nX, ∑ l ∈ range 21, ∑ s ∈ range nX, (if j = l then 1 else 0) * (pp j r l s * sx j r l s)
      --> ⊢ ∑ i ∈ range 21, hole i i = ∑ j ∈ range 21, ∑ r ∈ range nX, ∑ l ∈ range 21, ∑ s ∈ range nX, (if j = l then 1 else 0) * (pp j r l s * sx j r l s)
      · simp only [sum_dl, hole]
      --> ⊢ ∑ j ∈ range 21, ∑ r ∈ range nX, ∑ l ∈ range 21, ∑ s ∈ range nX, (if j = l then 1 else 0) * (pp j r l s * sx j r l s) = …
      · simp only [R, sx_eq]; /-> ⊢ ∑ x, ∑ x_1, (if ↑x.1 = ↑x_1.1 then 1 else 0) * (pp ↑x.1 ↑x.2 ↑x_1.1 ↑x_1.2 * sx ↑x.1 ↑x.2 ↑x_1.1 ↑x_1.2) = ∑ x, ∑ x_1, pp ↑x.1 ↑x.2 ↑x_1.1 ↑x_1.2 * ((if ↑x.1 = ↑x_1.1 then 1 else 0) * sx ↑x.1 ↑x.2 ↑x_1.1 ↑x_1.2) -/ scr
    simp only [R, sx_eq]; congr 1
    · rw [← mul_add]; congr 1; simp only [← sum_add_distrib]; refine sum_cg fun x => sum_cg fun z => ?_
      --> x z : Fin 21 × Fin nX  ⊢ (long)
      simp only [hF, fock, T, XX, sum_sub_distrib, rh0, map_sum, rh, sig, al, fun i k n => Dn_comm (Oc i) (Xv k n), Dn_comm (Oc _) (Oc x.1)]; ring
    · sc; simp only [de, map_sub, map_smul, LinearMap.sub_apply, LinearMap.smul_apply, smul_eq_mul, al, rh, fun i j => Dn_comm (Oc i) (Oc j)]; /-> i✝³ i✝² i✝¹ i✝ : Fin 21 × Fin nX  ⊢ (long) -/ ring
  rw [quad_eq] at C; simp only [sum_add_distrib, sum_sub_distrib, sum_dl, sum_hole] at C
  simp only [hF, ho, hx, mul_sub (pp ..), mul_add (pp ..), mul_sub (hole ..), mul_add (hole ..), mul_left_comm _ (2 : ℝ), sum_add_distrib, sum_sub_distrib, ← mul_sum _ _ (2 : ℝ),
    ← al.eq_1, ← sig.eq_1, ← rh.eq_1] at C
  have e3 := est3 H
  --> e3 : ∑ j ∈ range 21, ∑ k ∈ range 21, -2 * (∑ m ∈ range nX, ∑ n ∈ range nX, pp j m k n * (CB (al j m k n)) (rh j k) + ∑ i ∈ range 21, ∑ m ∈ range nX, ∑ n ∈ range nX, ww j k i m n * (CB (al i m i n)) (rh j k)) ≤ eph + wK * EK
  simp only [← mul_sum _ _ (-2 : ℝ), sum_add_distrib] at e3; rw [sum_mid] at e3
  --> e3 : -2 * (∑ a ∈ range 21, ∑ c ∈ range nX, ∑ b ∈ range 21, ∑ n ∈ range nX, pp a c b n * (CB (al a c b n)) (rh a b) + ∑ x ∈ range 21, ∑ x_1 ∈ range 21, ∑ i ∈ range 21, ∑ m ∈ range nX, ∑ n ∈ range nX, ww x x_1 i m n * (CB (al i m i n)) (rh x x_1)) ≤ eph + wK * EK
  have e4 := est4 H
  --> e4 : ∑ i ∈ range 21, ∑ k ∈ range 21, ∑ j ∈ range 21, ∑ l ∈ range 21, oo i k j l * (CB (rh i k)) (rh j l) ≤ ehh + wO * EK
  have sr (i j) : rh i j = rh j i := Dn_comm ..
  have a1 : ∑ i ∈ range 21, ∑ k ∈ range 21, ∑ j ∈ range 21, ∑ l ∈ range 21, (if j = l then 4 * hole i k else 0) * CB (rh i k) (rh j l) =
      4 * ∑ i ∈ range 21, ∑ k ∈ range 21, hole i k * CB (rh k i) rh0 := by
    simp only [rh0, map_sum, mul_sum]; /-> ⊢ … = ∑ x ∈ range 21, ∑ x_1 ∈ range 21, ∑ i ∈ range 21, 4 * (hole x x_1 * (CB (rh x_1 x)) (rh i i)) -/ exact sum_cg fun i => sum_cg fun k => sum_rc fun j h => by simp [h, sr i k, mul_assoc]
  have a2 : ∑ i ∈ range 21, ∑ k ∈ range 21, ∑ j ∈ range 21, ∑ l ∈ range 21, (if i = j then 2 * hole k l else 0) * CB (rh i k) (rh j l) =
      2 * ∑ i ∈ range 21, ∑ k ∈ range 21, hole i k * ∑ j ∈ range 21, CB (rh k j) (rh i j) := by
    simp only [mul_sum]; pl 1 k; pl 2 l; /-> k l : ℕ  ⊢ ∑ x ∈ range 21, ∑ x_1 ∈ range 21, (if x = x_1 then 2 * hole k l else 0) * (CB (rh x k)) (rh x_1 l) = ∑ i ∈ range 21, 2 * (hole k l * (CB (rh l i)) (rh k i)) -/ exact sum_rc fun j h => by simp [h, sr j, mul_assoc, CB_comm (rh l j)]
  simp only [oo, add_mul, sub_mul, sum_add_distrib, sum_sub_distrib, a1, a2] at e4
  --> e4 : ∑ x ∈ range 21, ∑ x_1 ∈ range 21, ∑ x_2 ∈ range 21, ∑ x_3 ∈ range 21, (∑ m ∈ range nX, ∑ n ∈ range nX, tu x m x_2 x_3 n * tu x_3 n x_1 x m) * (CB (rh x x_1)) (rh x_2 x_3) - 4 * ∑ i ∈ range 21, ∑ k ∈ range 21, hole i k * (CB (rh k i)) rh0 + 2 * ∑ i ∈ range 21, ∑ k ∈ range 21, hole i k * ∑ j ∈ range 21, (CB (rh k j)) (rh i j) ≤ ehh + wO * EK
  have e6 := mul_le_mul_of_nonneg_right (est6 H) p.le
  --> e6 : (cJ * (CB rh0) rh0 + 2 * cK * ∑ j ∈ range 21, ∑ k ∈ range 21, (CB (rh j k)) (rh j k)) * tnorm ≤ ehf * tnorm
  have cj : cJ * tnorm = 2 * tnorm + wJ := by rw [cJ]; /-> ⊢ (2 + wJ / tnorm) * tnorm = 2 * tnorm + wJ -/ field_simp
  have ck : 2 * cK * tnorm = wK + wO - tnorm := by rw [cK]; /-> ⊢ 2 * (((wK + wO) / tnorm - 1) / 2) * tnorm = wK + wO - tnorm -/ field_simp
  rw [add_mul, mul_right_comm, cj, mul_right_comm, ck] at e6
  --> e6 : (2 * tnorm + wJ) * (CB rh0) rh0 + (wK + wO - tnorm) * … ≤ ehf * tnorm
  rw [EK_eq] at e3 e4; rw [upper, ← sub_le_iff_le_add', le_div_iff₀ p, eone]
  --> e3 : … ≤ eph + wK * (∑ j ∈ range 21, ∑ k ∈ range 21, (CB (rh j k)) (rh j k) - kfit)
  --> e4 : … ≤ ehh + wO * (∑ j ∈ range 21, ∑ k ∈ range 21, (CB (rh j k)) (rh j k) - kfit)
  --> ⊢ (E - (enn + 2 * ∑ i ∈ range 21, hoo i i + ehf)) * tnorm ≤ 2 * ∑ i ∈ range 21, ∑ m ∈ range nX, ∑ n ∈ range nX, pp i m i n * hxx i m n - 2 * ∑ i ∈ range 21, ∑ k ∈ range 21, hole i k * hoo k i - 2 * eov - 2 * eex + emf + eph + ehh + epp - wJ * jfit - (wK + wO) * kfit
  linear_combination C + 2 * est1 H + est2 H + e3 + e4 + est5 H + e6

end Pf
end

theorem main : Facts → Claim (-240.3044) ∧ ¬Claim (-232.829) := by
  intro H
  --> H : Facts
  obtain ⟨hl, hu⟩ := (Pf.f21 H).2.2.2.2.1
  --> hl : -240.3044 ≤ Numerics.lower;  hu : Numerics.upper < -232.829
  have lb : Numerics.lower ∈ lowerBounds ((molecule 42 21 nuclei).energy '' {ψ | (molecule 42 21 nuclei).IsState ψ}) := by
    rintro _ ⟨ψ, h, rfl⟩; /-> ψ : (Fin 42 → Space) → ℝ;  h : ψ ∈ {ψ | (molecule 42 21 nuclei).IsState ψ}  ⊢ Numerics.lower ≤ (molecule 42 21 nuclei).energy ψ -/ exact Pf.lower_bound H ψ h
  have ne : ((molecule 42 21 nuclei).energy '' {ψ | (molecule 42 21 nuclei).IsState ψ}).Nonempty := by
    by_contra n
    --> n : ¬((molecule 42 21 nuclei).energy '' {ψ | (molecule 42 21 nuclei).IsState ψ}).Nonempty  ⊢ False
    have := Pf.upper_bound H (Numerics.upper + 1) fun ψ h => (n ⟨_, ψ, h, rfl⟩).elim
    --> this : Numerics.upper + 1 ≤ Numerics.upper
    linarith
  have a : Numerics.lower ≤ quantity := le_csInf ne lb
  have b : quantity ≤ Numerics.upper := Pf.upper_bound H _ fun ψ h => csInf_le ⟨_, lb⟩ ⟨ψ, h, rfl⟩
  exact ⟨hl.trans a, not_le.2 (b.trans_lt hu)⟩
```
